# The two-dimensional Wigner crystal: bounds proved in Lean

## Problem

I want rigorous lower and upper bounds on the ground-state energy of the two-dimensional electron gas at a density low enough that it forms a Wigner crystal, in hartree per electron. There is one electron for each 60° rhombus of side 76.18 bohr, so the Wigner–Seitz radius is 40 bohr. You may not assume that the electrons form a lattice. The electrons are nonrelativistic, have spin 1/2 and repel as 1/r, and a rigid, uniform positive background makes the system neutral. The energy includes the background's own. The n² electrons move in a plane, and the background covers n × n cells of it, in the limit of large n.

## Result

The exact value is between -0.025375289 and -0.024195670. The bounds differ by 4.6% of the size of the lower one.

## The claim in Lean 4

```lean
import Mathlib

open MeasureTheory

abbrev Space := EuclideanSpace ℝ (Fin 2)

/-- `ψ` is a normalised state of `N` electrons, of which the first `up` have spin up. -/
def IsState (N up : ℕ) (ψ : (Fin N → Space) → ℝ) : Prop :=
  ContDiff ℝ (⊤ : ℕ∞) ψ ∧ HasCompactSupport ψ ∧
    (∀ i j : Fin N, i ≠ j → (i.val < up ↔ j.val < up) → ∀ x, ψ (x ∘ Equiv.swap i j) = -ψ x) ∧
    ∫ x, ψ x ^ 2 = 1

noncomputable def kinetic {N : ℕ} (ψ : (Fin N → Space) → ℝ) : ℝ :=
  1 / 2 * ∫ x, ∑ i, ∑ k, fderiv ℝ ψ x (Pi.single i (EuclideanSpace.single k 1)) ^ 2

/-- The mean energy of `ψ`, if particles at `x` have the potential energy `V x`. -/
noncomputable def energy {N : ℕ} (V ψ : (Fin N → Space) → ℝ) : ℝ :=
  kinetic ψ + ∫ x, V x * ψ x ^ 2

/-- The edges of a cell, which has one electron and a unit of uniform positive charge. -/
noncomputable def edge : Fin 2 → Space :=
  ![!₂[76.18, 0], !₂[38.09, 38.09 * √3]]

/-- The electric potential at `r` of the positive charge in `n` cells along each edge. -/
noncomputable def background (n : ℕ) (r : Space) : ℝ :=
  ∫ t in Set.Icc (0 : Fin 2 → ℝ) (fun _ => n), 1 / ‖r - ∑ k, t k • edge k‖

/-- The Coulomb energy of electrons at `x` and of that positive charge. -/
noncomputable def coulomb {N : ℕ} (n : ℕ) (x : Fin N → Space) : ℝ :=
  (∑ i, ∑ j ∈ Finset.Iio i, 1 / ‖x i - x j‖) - (∑ i, background n (x i)) +
    (∫ t in Set.Icc (0 : Fin 2 → ℝ) (fun _ => n), background n (∑ k, t k • edge k)) / 2

/-- At every large enough size, every state's energy per electron is at least `bound`. -/
def Claim (bound : ℝ) : Prop :=
  ∀ᶠ n : ℕ in Filter.atTop, ∀ ψ, IsState (n ^ 2) (n ^ 2 / 2) ψ →
    n ^ 2 * bound ≤ energy (coulomb n) ψ
```

## Numerical facts

These assertions were checked in ball arithmetic. The proof assumes them, as the proposition `Facts` about exact real numbers, with their definitions in the namespace `Numerics`. A body of `...` stands for an array in the certificate.

```python
bits = 128

# ---------------------------------------------------------------- Lower bound
# A chain of pair potentials v_0 = 0, v_1, ..., v_NT, each a sum of Gaussians exp(-ex(0, j) r^2).
def NT() -> Nat: ...
def NB() -> Nat: ...
def NO() -> Nat: ...
def NI() -> Nat: ...
def NJ() -> Nat: ...
def NF() -> Nat: ...
def NK() -> Nat: ...
def exD(j: Nat, l: Nat) -> Real: ...
def coD(t: Nat, w: Nat, j: Nat, l: Nat) -> Real: ...
def hc(t: Nat) -> Real: ...
def hy(t: Nat) -> Real: ...
def gs(sp: Nat, i: Nat) -> Real: ...
def gy(t: Nat, i: Nat) -> Real: ...
def gk(j: Nat) -> Real: ...

dens = 1 / (76.18 * 38.09 * sqrt(3))

# sp = 0 is real space and sp = 1 is Fourier space.
@table(2, NB())
def ex(sp: Nat, j: Nat) -> Real:
    b = sum(exD(j, l) for l in range(3))
    return b if sp == 0 else 1 / (4 * b)

# w = 0: potential; 1, 2: collective noise; 3, 4: test tensor; 5: positive-definite part.
@table(NT() + 1, 6, NB())
def co(t: Nat, w: Nat, j: Nat) -> Real:
    return sum(coD(t, w, j, l) for l in range(3))

def cm(t: Nat, w: Nat, m: Nat, j: Nat) -> Real:
    return co(t, w, j) * (2 * ex(0, j)) ** m

def ch(t: Nat, w: Nat, j: Nat) -> Real:
    return co(t, w, j) / (4 * pi * ex(0, j))

@table(NT(), 6, 4)
def r0(t: Nat, w: Nat, m: Nat) -> Real:
    return sum(cm(t, w, m, j) for j in range(NB()))

def tot(t: Nat) -> Real:
    return sum(co(t, 5, j) * (pi / ex(0, j)) for j in range(NB()))

def th(t: Nat) -> Real:
    return 1 - 8 * r0(t, 1, 1) - 24 * r0(t, 2, 2) + 8 * hc(t) * hy(t)

# Function u of step t is the sum over j of (cp + cq s) exp(-ex s).
@table(NT(), 15, NB())
def cp(t: Nat, u: Nat, j: Nat) -> Real:
    return ((cm(t + 1, 0, 0, j) - th(t) * cm(t, 0, 0, j)) / 2 - cm(t, 5, 0, j) + 2 * (hc(t) + r0(t, 1, 0) + r0(t, 2, 1)) * cm(t + 1, 0, 1, j) if u == 0
        else cm(t, 1, 0, j) + cm(t, 2, 1, j) if u == 1 or u == 3
        else -cm(t + 1, 0, 1, j) if u == 2 or u == 4
        else cm(t, 3, 0, j) + cm(t, 4, 1, j) if u == 5 or u == 7
        else -(cm(t, 3, 0, j) + cm(t, 4, 1, j)) / hc(t) if u == 6 or u == 8
        else ch(t, 1, j) if u == 9 or u == 10
        else ch(t, 3, j) if u == 11 or u == 12
        else ch(t, 5, j) if u == 13
        else -cm(NT(), 0, 0, j))

@table(NT(), 15, NB())
def cq(t: Nat, u: Nat, j: Nat) -> Real:
    return (-(hc(t) + r0(t, 1, 0) + r0(t, 2, 1)) * cm(t + 1, 0, 2, j) if u == 0
        else -cm(t, 2, 2, j) if u == 1
        else cm(t + 1, 0, 2, j) if u == 2
        else -cm(t, 4, 2, j) if u == 5
        else cm(t, 4, 2, j) / hc(t) if u == 6
        else ch(t, 2, j) if u == 9
        else ch(t, 4, j) if u == 11
        else 0)

# Taylor models on [s, s + d]: coefficients 0 to NO, then a bound on the remainder.
def e0(b: Real, s: Real, d: Real, k: Nat) -> Real:
    return exp(-b * s) * ((-b * d) ** k / factorial(k))

def gd(sp: Nat, i: Nat) -> Real:
    return gs(sp, i + 1) - gs(sp, i)

@table(2, NI(), NO() + 2, NB())
def E0(sp: Nat, i: Nat, k: Nat, j: Nat) -> Real:
    return e0(ex(sp, j), gs(sp, i), gd(sp, i), k)

@table(2, NI(), NO() + 2, NB())
def E1(sp: Nat, i: Nat, k: Nat, j: Nat) -> Real:
    return (gs(sp, i) * E0(sp, i, k, j) + gd(sp, i) * (0 if k == 0 else E0(sp, i, k - 1, j)) if k <= NO()
        else (abs(gs(sp, i)) + abs(gd(sp, i))) * abs(E0(sp, i, k, j)) + abs(gd(sp, i)) * abs(E0(sp, i, NO(), j)))

def ty(t: Nat, u: Nat, sp: Nat, i: Nat, k: Nat) -> Real:
    return (sum(cp(t, u, j) * E0(sp, i, k, j) + cq(t, u, j) * E1(sp, i, k, j) for j in range(NB())) if k <= NO()
        else sum(abs(cp(t, u, j) * E0(sp, i, k, j)) + abs(cq(t, u, j) * E1(sp, i, k, j)) for j in range(NB())))

# Beyond the grid, term l dominates.
def tb(t: Nat, u: Nat, sp: Nat, l: Nat) -> Real:
    return sum(0 if j == l else (abs(cp(t, u, j)) + abs(cq(t, u, j)) * gs(sp, NI())) * exp(-(ex(sp, j) - ex(sp, l)) * gs(sp, NI())) for j in range(NB()))

def bad(t: Nat, u: Nat, sp: Nat, l: Nat) -> Nat:
    return sum(0 if j == l or 1 <= (ex(sp, j) - ex(sp, l)) * gs(sp, NI()) or (cp(t, u, j) == 0 and cq(t, u, j) == 0) else 1 for j in range(NB()))

def lead(t: Nat, u: Nat, sp: Nat, l: Nat) -> Real:
    return cp(t, u, l) + cq(t, u, l) * gs(sp, NI()) - tb(t, u, sp, l)

assert 0 < NT() and 2 < NB() and 5 <= NO() and 0 < NJ() and 0 < NF() and 0 < gk(0)
assert all(0 < ex(0, j) and 0 < ex(1, j) for j in range(NB()))
assert all(gs(sp, 0) == 0 and 0 < gs(sp, NI()) and all(0 < gd(sp, i) and 0 <= gs(sp, i) for i in range(NI())) for sp in range(2))
assert all(co(0, 0, j) == 0 for j in range(NB())) and all(gk(j) < gk(j + 1) for j in range(NK()))
assert all(0 < hc(t) and 0 <= tot(t) and 0 <= th(t) for t in range(NT()))
assert all(bad(t, 0, 0, 1) == 0 and 0 <= cq(t, 0, 1)
    and all(bad(t, u + 1, 0, 1) == 0 and cp(t, u + 1, 1) == 0 and cq(t, u + 1, 1) == 0 for u in range(8))
    and sum(tb(t, 2 * u + 1, 0, 1) * tb(t, 2 * u + 2, 0, 1) for u in range(4)) <= lead(t, 0, 0, 1) for t in range(NT()))
assert all(bad(t, u + 9, 1, 0) == 0 and 0 <= cq(t, u + 9, 0) and 0 <= lead(t, u + 9, 1, 0) for t in range(NT()) for u in range(5))
assert bad(0, 14, 0, 2) == 0 and 0 <= cq(0, 14, 2) and 0 <= lead(0, 14, 0, 2)

# The last potential lies below the short-range part of 1/r.
def kw(j: Nat) -> Real:
    return 2 / sqrt(pi) * (gk(j + 1) - gk(j))

def kb(j: Nat) -> Real:
    return (gk(j) ** 2 + gk(j) * gk(j + 1) + gk(j + 1) ** 2) / 3

@table(NI(), NO() + 2)
def fy(i: Nat, k: Nat) -> Real:
    return (ty(0, 14, 0, i, k) + sum(kw(j) * e0(kb(j), gs(0, i), gd(0, i), k) for j in range(NK())) if k <= NO()
        else abs(ty(0, 14, 0, i, k)) + sum(abs(kw(j) * e0(kb(j), gs(0, i), gd(0, i), k)) for j in range(NK())))

assert all(sum(abs(fy(i, k)) * (k / NF() if k < NO() + 1 else 1) for k in range(NO() + 2))
    <= sum(fy(i, k) * (j / NF()) ** k for k in range(NO() + 1)) for i in range(NI()) for j in range(NF()))

# The Fourier-space inequality of each step, and a lower bound on its integral.
@table(NJ(), 6)
def xp(j: Nat, k: Nat) -> Real:
    return (j / NJ()) ** k

def gam(b: Real, bT: Real, z: Real, zT: Real, f: Real, s: Real, guess: Real) -> Real:
    y = max(guess, 0.000000000001 - z / b)
    return (min(2 * sqrt((b * y + z) * f * s) - b * y ** 2, 1000000000000)
        if 0 < b and 0 <= bT and 0 <= zT and 0 <= f and y ** 2 <= 1000000000000 else -(real(10) ** 60))

@table(NT(), NI())
def gi(t: Nat, i: Nat) -> Real:
    @table(5, NO() + 2)
    def T(u: Nat, k: Nat) -> Real:
        return ty(t, u + 9, 1, i, k)
    @table(5)
    def slack(u: Nat) -> Real:
        return sum(abs(T(u, k)) * (k / NJ() if k < 6 else 1) for k in range(NO() + 2))
    def lo(u: Nat, j: Nat) -> Real:
        return sum(T(u, k) * xp(j, k) for k in range(6)) - slack(u)
    return sum(gam(lo(0, j), lo(1, j), lo(2, j), lo(3, j), lo(4, j), gs(1, i) + gd(1, i) * xp(j, 1), gy(t, i) + (gy(t, i + 1) - gy(t, i)) * xp(j, 1)) for j in range(NJ()))

assert all(NJ() * real(1000000000000) - real(10) ** 60 < gi(t, i) for t in range(NT()) for i in range(NI()))

def gain(t: Nat) -> Real:
    return (sum(pi * (gd(1, i) / NJ()) * gi(t, i) for i in range(NI())) - 2 * r0(t, 3, 1) - 8 * r0(t, 4, 2) - 2 * r0(t, 1, 2) - 12 * r0(t, 2, 3)
        - 2 * hc(t) * ((r0(t, 3, 0) + r0(t, 4, 1)) / hc(t) + hy(t)) ** 2 - r0(t, 5, 0) + dens * tot(t))

@table(NT() + 1)
def en(t: Nat) -> Real:
    return 0 if t == 0 else th(t - 1) * en(t - 1) + gain(t - 1)

@table(NT() + 1)
def mu(t: Nat) -> Real:
    return 0 if t == 0 else th(t - 1) * mu(t - 1) + 2 * dens * tot(t - 1)

assert mu(NT()) <= dens * (2 * sqrt(pi) / gk(0))
assert -0.025375289 < show(en(NT()) - dens * (2 * sqrt(pi) / gk(0)) / 2 - gk(0) / sqrt(pi))

# The real-space inequality of each step.
def res(t: Nat, i: Nat) -> Real:
    @table(9, NO() + 2)
    def T(u: Nat, k: Nat) -> Real:
        return ty(t, u, 0, i, k)
    @table(9, NO() + 2)
    def A(u: Nat, m: Nat) -> Real:
        return sum(abs(T(u, m + l)) for l in range(NO() + 2 - m))
    def P(k: Nat) -> Real:
        return (T(0, k) + sum(T(2 * u + 1, l) * T(2 * u + 2, k - l) for u in range(4) for l in range(k + 1)) if k <= NO()
            else abs(T(0, k)) + sum(abs(T(2 * u + 1, l)) * A(2 * u + 2, NO() + 1 - l) for u in range(4) for l in range(NO() + 2)))
    return P(0) - sum(abs(P(1 + l)) for l in range(NO() + 1))

assert all(0 <= res(t, i) for t in range(NT()) for i in range(NI()))

# ---------------------------------------------------------------- Upper bound
# Each electron is displaced by ww(a) u_a along axis a, where the tt(a, u_a) form a stationary Gaussian field.
def NE() -> Nat: ...
def NU() -> Nat: ...
def ND() -> Nat: ...
def NM() -> Nat: ...
def NQ() -> Nat: ...
def NL() -> Nat: ...
def NG(l: Nat, a: Nat) -> Nat: ...
def NH(l: Nat, a: Nat) -> Nat: ...
def lev(i: Nat, j: Nat) -> Nat: ...
def deg(i: Nat, j: Nat) -> Nat: ...
def te(j: Nat) -> Nat: ...
def tl(a: Nat) -> Real: ...
def tc(a: Nat, j: Nat) -> Real: ...
def ec(a: Nat) -> Real: ...
def eA(a: Nat) -> Real: ...
def LL(a: Nat, c: Nat, i: Nat, j: Nat) -> Real: ...
def eta(a: Nat, c: Nat, i: Nat, j: Nat) -> Real: ...
def eps(a: Nat) -> Real: ...
def alpha() -> Real: ...
def core() -> Real: ...

def wd(a: Nat) -> Real:
    return 38.09 if a == 0 else 38.09 * sqrt(3)

def tt0(a: Nat, u: Real) -> Real:
    return tl(a) * u + sum(tc(a, j) * u ** (2 * te(j) + 3) for j in range(NE())) + 0.0002 * (u / (1 - u ** 2))

def tt1(a: Nat, u: Real) -> Real:
    return tl(a) + sum(tc(a, j) * ((2 * te(j) + 3) * u ** (2 * te(j) + 2)) for j in range(NE())) + 0.0002 * ((1 + u ** 2) / (1 - u ** 2) ** 2)

def tt2(a: Nat, u: Real) -> Real:
    return sum(tc(a, j) * ((2 * te(j) + 3) * ((2 * te(j) + 2) * u ** (2 * te(j) + 1))) for j in range(NE())) + 0.0002 * ((6 * u + 2 * u ** 3) / (1 - u ** 2) ** 3)

assert 1000000 <= NU() and 0 < NL() and 1 <= NM() and 0 < alpha() and alpha() <= 0.0075 and 0 < core()
assert all(1 <= tl(a) and all(0 <= tc(a, j) for j in range(NE())) and tl(a) + sum(tc(a, j) * ((2 * te(j) + 3) * real(2 * te(j) + 2)) for j in range(NE())) <= 100000
    and 0 < ec(a) and exp(ec(a)) <= 1000000000 * eA(a) and 0 < eps(a) and all(NG(l, a) * NH(l, a) == NU() for l in range(2)) for a in range(2))

# Coefficients of the Hermite polynomials, and their Gaussian integrals over NU bins of u.
@table(ND(), ND() + 2)
def hcf(m: Nat, k: Nat) -> Real:
    return 0 if m < k else 1 if m == 0 else (0 if k == 0 else hcf(m - 1, k - 1)) - (k + 1) * hcf(m - 1, k + 1)

@table(2, NU())
def tv(a: Nat, b: Nat) -> Real:
    return tt0(a, 2 * real(b) / NU() - 1)

def cdf(m: Nat, x: Real) -> Real:
    return (1 + erf(x / sqrt(2))) / 2 if m == 0 else -sum(hcf(m - 1, k) * x ** k for k in range(m)) * (exp(-x ** 2 / 2) / sqrt(2 * pi))

@table(2, NU() + 1, ND())
def CD(a: Nat, b: Nat, m: Nat) -> Real:
    return 0 if b == 0 else cdf(m, tv(a, b)) if b < NU() else real(1) if m == 0 else 0

def BM(a: Nat, b: Nat, m: Nat) -> Real:
    return CD(a, b + 1, m) - CD(a, b, m)

def ulo(b: Nat) -> Real:
    return max(0, abs((2 * real(b) + 1) / NU() - 1) - 1 / NU())

def uhi(b: Nat) -> Real:
    return abs((2 * real(b) + 1) / NU() - 1) + 1 / NU()

def sco(a: Nat, u: Real, v: Real) -> Real:
    return tt2(a, u) / tt1(a, v) - tt1(a, v) * tt0(a, v)

assert all(b == 0 or NU() <= b + 1 or exp(ec(a) * uhi(b) ** 2) * tt1(a, uhi(b)) <= eA(a) * exp(3 / 8 * tt0(a, ulo(b)) ** 2) for a in range(2) for b in range(NU()))

def kA(a: Nat) -> Real:
    return sum((0 if b == 0 or NU() <= b + 1 else tt1(a, uhi(b))) ** 2 * BM(a, b, 0) for b in range(NU())) + 0.000000002

def kB(a: Nat) -> Real:
    return sum((0 if b == 0 or NU() <= b + 1 else max(abs(sco(a, ulo(b), uhi(b))), abs(sco(a, uhi(b), ulo(b))))) ** 2 * BM(a, b, 0) for b in range(NU())) + 0.000000002

# The covariance is eps + LL LL^T, and eta certifies a bound on the diagonal of its inverse.
def Ls(a: Nat, c: Nat, K: Nat, i: Nat, j: Nat) -> Real:
    return LL(a, c, i - 2 * K, j - 2 * K) if 2 * K <= i and i <= 2 * K + 2 * NM() and 2 * K <= j and j <= 2 * K + 2 * NM() else 0

@table(4 * NM() + 1, 4 * NM() + 1, 2, 2)
def cv(i: Nat, j: Nat, a: Nat, b: Nat) -> Real:
    return sum(Ls(a, c, NM(), i + k, j + l) * LL(b, c, k, l) for c in range(2) for k in range(2 * NM() + 1) for l in range(2 * NM() + 1))

def rsd(a: Nat, b: Nat, i: Nat, j: Nat) -> Real:
    return ((real(1) if b == a and i == NM() + NQ() and j == NM() + NQ() else 0)
        - sum(Ls(b, c, NQ(), i + k, j + l) * eta(a, c, k, l) for c in range(2) for k in range(2 * NQ() + 1) for l in range(2 * NQ() + 1)))

def qq(a: Nat) -> Real:
    return (sum(eta(a, c, k, l) ** 2 for c in range(2) for k in range(2 * NQ() + 1) for l in range(2 * NQ() + 1))
        + sum(sum(rsd(a, b, i, j) ** 2 for i in range(2 * (NM() + NQ()) + 1) for j in range(2 * (NM() + NQ()) + 1)) / eps(b) for b in range(2)))

NC = NM() + NM()

def frob(i: Nat, j: Nat) -> Real:
    return cv(i, j, 0, 0) ** 2 + cv(i, j, 0, 1) ** 2 + cv(i, j, 1, 0) ** 2 + cv(i, j, 1, 1) ** 2

assert all(cv(NC, NC, a, b) == (1 - eps(a) if a == b else 0) for a in range(2) for b in range(2))
assert all((i == NC and j == NC) or (frob(i, j) <= 1 / 9 and lev(i, j) < 2) for i in range(2 * NC + 1) for j in range(2 * NC + 1))

# Random rounding to a grid, of one electron and of the difference of two.
def frac(j: Nat, H: Nat) -> Real:
    return (j + 1 / 2) / H

@table(2, 2, NG(0, 1) + 1, ND())
def WW(l: Nat, a: Nat, g: Nat, m: Nat) -> Real:
    return sum((sum((1 - frac(j, NH(l, a))) * BM(a, h * NH(l, a) + j, m) for j in range(NH(l, a))) if g == h else 0)
        + (sum(frac(j, NH(l, a)) * BM(a, h * NH(l, a) + j, m) for j in range(NH(l, a))) if g == h + 1 else 0) for h in range(NG(l, a)))

@table(2, 2, ND(), ND(), 2 * NG(0, 1) + 1)
def XD(l: Nat, a: Nat, m: Nat, n: Nat, d: Nat) -> Real:
    return sum(WW(l, a, g, m) * WW(l, a, g + NG(l, a) - d, n) if g <= d and d <= g + NG(l, a) else 0 for g in range(NG(l, a) + 1))

@table(2, 2, 2 * NG(0, 1) + 1)
def node(l: Nat, a: Nat, d: Nat) -> Real:
    return wd(a) * (2 * real(d) / NG(l, a) - 2)

def rvar(l: Nat, a: Nat) -> Real:
    return 2 * (wd(a) / NG(l, a)) ** 2

def rerr(a: Nat) -> Real:
    return 2 * wd(a) / NU()

def shift(l: Nat) -> Real:
    return rvar(l, 0) + rvar(l, 1) + 1000001 * (rerr(0) ** 2 + rerr(1) ** 2)

def phi(c: Real, p: Real) -> Real:
    r = sqrt(max(p, c / 2))
    return (3 * r ** 2 - p) / (2 * r ** 3) + 2 * max(0, c - p) / (c * core())

@table(2, 6 * NC + 1)
def site(a: Nat, m: Nat) -> Real:
    return wd(a) * (m - 3 * real(NC))

# Hermite moments of the four Gaussian variables of two sites.
@table(2 * NC + 1, 2 * NC + 1, ND(), ND(), ND(), ND())
def hm(i: Nat, j: Nat, a: Nat, b: Nat, c: Nat, d: Nat) -> Real:
    return (0 if deg(i, j) <= a or deg(i, j) <= b
        else cv(i, j, 0, 0) * c * hm(i, j, a - 1, b, c - 1, d) + cv(i, j, 0, 1) * d * hm(i, j, a - 1, b, c, d - 1) if 0 < a
        else cv(i, j, 1, 0) * c * hm(i, j, a, b - 1, c - 1, d) + cv(i, j, 1, 1) * d * hm(i, j, a, b - 1, c, d - 1) if 0 < b
        else real(1) if c + d == 0 else 0)

# An upper bound on the mean repulsion of two electrons.
def shell(i: Nat, j: Nat, l: Nat, x: Real, y: Real) -> Real:
    D = deg(i, j)
    s = shift(l)
    @table(D, D, D, D)
    def cf(a: Nat, b: Nat, c: Nat, d: Nat) -> Real:
        return hm(i, j, a, b, c, d) / (factorial(a) * factorial(b) * factorial(c) * factorial(d))
    def row(p: Nat) -> Real:
        @table(2 * NG(l, 1) + 1)
        def f(q: Nat) -> Real:
            return phi(s, ((x + node(l, 0, p)) ** 2 + (y + node(l, 1, q)) ** 2 - s) / 1.000001)
        return sum(sum(cf(a, b, c, d) * XD(l, 0, a, c, p) for a in range(D) for c in range(D))
            * sum(f(q) * XD(l, 1, b, d, q) for q in range(2 * NG(l, 1) + 1)) for b in range(D) for d in range(D))
    det = 1 - frob(i, j) + (cv(i, j, 0, 0) * cv(i, j, 1, 1) - cv(i, j, 0, 1) * cv(i, j, 1, 0)) ** 2
    return (sum(row(p) for p in range(2 * NG(l, 0) + 1))
        + (3 / sqrt(s / 2) + 4 / core()) * sqrt(1 / det - sum(cf(a, b, c, d) * hm(i, j, a, b, c, d) for b in range(D) for d in range(D) for a in range(D) for c in range(D))))

def env(a: Nat, x: Real) -> Real:
    return eA(a) ** 2 * exp(-(ec(a) / 2) * (max(0, abs(x) - core()) / wd(a)) ** 2)

def sing(x: Real, y: Real) -> Real:
    return env(0, x) * env(1, y) / 32 * (8 * dens * core() * (sqrt(pi / (ec(0) / 2)) * sqrt(pi / (ec(1) / 2))))

# A lower bound on the long-range part of the repulsion of two independent electrons.
def gl(k: Nat) -> Real:
    return alpha() * k / NL()

def gsum(a: Nat, b: Real, x: Real) -> Real:
    return sum(exp(-b * (x + node(0, a, p)) ** 2) * XD(0, a, 0, 0, p) for p in range(2 * NG(0, a) + 1))

def gerr(a: Nat, b: Real) -> Real:
    return 2 * b * (rvar(0, a) + rerr(a) ** 2) + sqrt(b) * rerr(a)

def lb(k: Nat) -> Real:
    return (gl(k) ** 2 + gl(k) * gl(k + 1) + gl(k + 1) ** 2) / 3

@table(2, NL(), 6 * NC + 1)
def gg(a: Nat, k: Nat, m: Nat) -> Real:
    return gsum(a, lb(k), site(a, m))

def long(i: Nat, j: Nat) -> Real:
    return sum(2 / sqrt(pi) * (gl(k + 1) - gl(k)) * (gg(0, k, 2 * i + j) * gg(1, k, j + 2 * NC) - gerr(0, lb(k)) - gerr(1, lb(k))) for k in range(NL()))

@table(2 * NC + 1, 2 * NC + 1)
def JJ(i: Nat, j: Nat) -> Real:
    return (0 if i == NC and j == NC else shell(i, j, lev(i, j), site(0, 2 * i + j), site(1, j + 2 * NC)) + sing(site(0, 2 * i + j), site(1, j + 2 * NC))) - long(i, j)

far = 65 * (real(NC) - 1)
rest = 0.00000001 - dens * (2 * sqrt(pi) / alpha()) + exp(-0.9 * alpha() ** 2 * far ** 2) / far * (dens * pi / (alpha() ** 2 / 10) + 0.0000001)
pe = (sum(JJ(i, j) for i in range(2 * NC + 1) for j in range(2 * NC + 1)) + rest) / 2
ke = sum(1 / (2 * wd(a) ** 2) * ((kB(a) + (qq(a) - 1) * kA(a)) / real(2) ** 2) for a in range(2))

assert all(1 <= qq(a) for a in range(2))
assert show(show(ke) + show(pe)) < -0.024195670
```

The certificate's arrays, by value or by size: NT = 481; NB = 98; NO = 16; NI = 347; NJ = 600; NF = 10000; NK = 10000; exD: 98 × 3; coD: 482 × 6 × 98 × 3; hc: 481; hy: 481; gs: 2 × 348; gy: 481 × 348; gk: 10001; NE = 8; NU = 1800000; ND = 18; NM = 5; NQ = 24; NL = 1100; NG = [[720, 1200], [150, 240]]; NH = [[2500, 1500], [12000, 7500]]; lev: 21 × 21; deg: 21 × 21; te = [0, 1, 3, 6, 12, 24, 49, 99]; tl = [3.129290882815567, 4.943736647928718]; tc: 2 × 8; ec = [3.7000000000000024, 9.400000000000007]; eA = [3.3312832183426484, 5.240657882861172]; LL: 2 × 2 × 11 × 11; eta: 2 × 2 × 49 × 49; eps = [0.25000011730270444, 0.24999987228909504]; alpha = 0.0069; core = 0.006.

The calls to `show` printed:

```text
[-0.02537528875290838830456317 +/- 5.63e-28]
[-0.02614888636026184257633193 +/- 2.51e-19]
[0.001953216329226242109645844 +/- 1.70e-22]
[-0.02419567003103560046668608 +/- 2.51e-19]
```

## Proof

Comments that start with `-->` or `/->` are Lean's own output: what is new in the first goal and its hypotheses before the next tactic, apart from very long entries. In them, … is a subterm that hasn't changed since that goal or hypothesis was last shown.

```lean
/-! ## Smooth functions; approximate ground states and their second-order optimality -/
set_option maxHeartbeats 1000000
open MeasureTheory Filter Topology Real Finset
noncomputable section
namespace WC
variable {E F : Type} [NormedAddCommGroup E] [NormedSpace ℝ E] [NormedAddCommGroup F] [NormedSpace ℝ F]
variable (E) in
def sfa : Subalgebra ℝ (E → ℝ) where
  carrier := {f : E → ℝ | ContDiff ℝ ((⊤:ℕ∞) : WithTop ℕ∞) f}
  mul_mem' := by intro f g h k; simp only [Set.mem_ofPred_eq] at *; exact ContDiff.mul h k
  add_mem' := by intro f g h k; simp only [Set.mem_ofPred_eq] at *; exact ContDiff.add h k
  algebraMap_mem' c := by simp only [Set.mem_ofPred_eq]; exact contDiff_const (c := c)
variable (E) in
/-- The algebra of smooth functions. -/
def SF : Type := sfa E
instance : CommRing (SF E) := inferInstanceAs (CommRing (sfa E))
instance : Algebra ℝ (SF E) := inferInstanceAs (Algebra ℝ (sfa E))
instance : FunLike (SF E) E ℝ := ⟨fun f => f.1, Subtype.val_injective⟩
def sf (f : E → ℝ) (h : ContDiff ℝ (⊤:ℕ∞) f) : SF E := ⟨f, h⟩
section
variable (f g : SF E) (x : E)
@[ext] lemma SF.ext (h : ∀ x, f x = g x) : f = g := DFunLike.ext _ _ h
@[simp] lemma sf_ap (f h) : sf f h x = f x := rfl
@[simp] lemma add_ap : (f+g) x = f x + g x := rfl
@[simp] lemma sub_ap : (f-g) x = f x - g x := rfl
@[simp] lemma mul_ap : (f*g) x = f x * g x := rfl
@[simp] lemma neg_ap : (-f) x = -f x := rfl
@[simp] lemma pow_ap (n : ℕ) : (f^n) x = f x^n := rfl
@[simp] lemma smul_ap (c : ℝ) : (c•f) x = c*f x := rfl
@[simp] lemma zero_ap : (0 : SF E) x = 0 := rfl
@[simp] lemma one_ap : (1 : SF E) x = 1 := rfl
@[simp] lemma ite_ap (p : Prop) [Decidable p] : (if p then f else g) x = if p then f x else g x := by split_ifs <;> rfl
@[simp] lemma sum_ap {ι : Type} (s : Finset ι) (f : ι → SF E) : (∑ i ∈ s, f i) x = ∑ i ∈ s, f i x := by
  classical induction s using Finset.induction <;> simp [*]
@[fun_prop] lemma SF.sm : ContDiff ℝ (⊤:ℕ∞) f := f.2
@[fun_prop] lemma SF.cont : Continuous f := f.sm.continuous
@[fun_prop] lemma SF.df : Differentiable ℝ f := f.sm.differentiable (by simp)
end
def dd (v : E) : Derivation ℝ (SF E) (SF E) := Derivation.mk'
  { toFun := fun f => sf (fun x => fderiv ℝ f x v) ((f.sm.fderiv_right (by simp)).clm_apply contDiff_const)
    map_add' := fun f g => by ext x; /-> x : E  ⊢ (sf (fun x => (fderiv ℝ (⇑(f + g)) x) v) ⋯) x = (sf (fun x => (fderiv ℝ (⇑f) x) v) ⋯ + sf (fun x => (fderiv ℝ (⇑g) x) v) ⋯) x -/ exact congrArg (· v) (fderiv_add (f.df x) (g.df x))
    map_smul' := fun c f => by ext x; exact congrArg (· v) (fderiv_const_smul (f.df x) c) }
  fun f g => by ext x; /-> x : E  ⊢ ({ toFun := fun f => sf (fun x => (fderiv ℝ (⇑f) x) v) ⋯, map_add' := ⋯, map_smul' := ⋯ } (f * g)) x = (f • { toFun := fun f => sf (fun x => (fderiv ℝ (⇑f) x) v) ⋯, map_add' := ⋯, map_smul' := ⋯ } g + g • { toFun := fun f => sf (fun x => (fderiv ℝ (⇑f) x) v) ⋯, map_add' := ⋯, map_smul' := ⋯ } f) x -/ exact congrArg (· v) (fderiv_mul (f.df x) (g.df x))
lemma dd_ap (v : E) (f x) : dd v f x = fderiv ℝ f x v := rfl
lemma dd_eq {f : SF E} {x L} (h : HasFDerivAt (𝕜 := ℝ) f L x) (v) : dd v f x = L v := by rw [dd_ap, h.fderiv]
lemma dd_add (v w : E) (f) : dd (v+w) f = dd v f + dd w f := by ext; /-> ⊢ ((dd (v + w)) f) x✝ = ((dd v) f + (dd w) f) x✝ -/ simp [dd_ap]
lemma dd_sub (v w : E) (f) : dd (v-w) f = dd v f - dd w f := by ext; /-> ⊢ ((dd (v - w)) f) x✝ = ((dd v) f - (dd w) f) x✝ -/ simp [dd_ap]
lemma dd_smul (c : ℝ) (w : E) (f) : dd (c•w) f = c • dd w f := by ext; /-> ⊢ ((dd (c • w)) f) x✝ = (c • (dd w) f) x✝ -/ simp [dd_ap]
@[simp] lemma dd_zero (f : SF E) : dd 0 f = 0 := by ext; /-> x✝ : E  ⊢ ((dd 0) f) x✝ = 0 x✝ -/ simp [dd_ap]
@[simp] lemma dd_neg (v) (f : SF E) : dd (-v) f = -dd v f := by ext; /-> ⊢ ((dd (-v)) f) x✝ = (-(dd v) f) x✝ -/ simp [dd_ap]
lemma dd_comm (v w : E) (f) : dd v (dd w f) = dd w (dd v f) := by
  ext x
  --> x : E  ⊢ ((dd v) ((dd w) f)) x = ((dd w) ((dd v) f)) x
  have h (v w) : dd v (dd w f) x = fderiv ℝ (fderiv ℝ f) x v w := by
    have := (((f.sm.fderiv_right (m := (⊤:ℕ∞)) (by simp)).differentiable (by simp)) x).hasFDerivAt
    --> this : HasFDerivAt (fderiv ℝ ⇑f) (fderiv ℝ (fderiv ℝ ⇑f) x) x
    rw [dd_eq (f := dd w f) (this.clm_apply (hasFDerivAt_const w x))]; /-> ⊢ (fderiv ℝ (⇑f) x ∘SL 0 + (fderiv ℝ (fderiv ℝ ⇑f) x).flip w) v = ((fderiv ℝ (fderiv ℝ ⇑f) x) v) w -/ simp
  rw [h, h]
  --> ⊢ ((fderiv ℝ (fderiv ℝ ⇑f) x) v) w = ((fderiv ℝ (fderiv ℝ ⇑f) x) w) v
  exact f.sm.contDiffAt.isSymmSndFDerivAt (by simp; exact WithTop.coe_le_coe.2 le_top) v w
def pb (L : E →L[ℝ] F) : SF F →ₐ[ℝ] SF E where
  toFun f := sf (fun x => f (L x)) (by fun_prop)
  map_one' := rfl
  map_zero' := rfl
  map_mul' _ _ := rfl
  map_add' _ _ := rfl
  commutes' _ := rfl
@[simp] lemma pb_ap (L : E →L[ℝ] F) (f x) : pb L f x = f (L x) := rfl
lemma dd_pb (L : E →L[ℝ] F) (f v) : dd v (pb L f) = pb L (dd (L v) f) := by
  ext x; /-> x : E  ⊢ ((dd v) ((pb L) f)) x = ((pb L) ((dd (L v)) f)) x -/ exact dd_eq (f := pb L f) ((f.df _).hasFDerivAt.comp x L.hasFDerivAt) v
def scl (t : ℝ) (f : SF E) : SF E := pb (t • ContinuousLinearMap.id ℝ E) f
@[simp] lemma scl_ap (t) (f : SF E) (x) : scl t f x = f (t•x) := rfl
lemma dd_scl (t) (f : SF E) (v) : dd v (scl t f) = t • scl t (dd v f) := by simp [scl, dd_pb, dd_smul]
def CS (f : SF E) : Prop := HasCompactSupport f
section
variable {f g : SF E}
lemma CS.add (h : CS f) (k : CS g) : CS (f+g) := HasCompactSupport.add h k
lemma CS.sub (h : CS f) (k : CS g) : CS (f-g) := HasCompactSupport.sub h k
lemma CS.neg (h : CS f) : CS (-f) := HasCompactSupport.neg h
lemma CS.mr (h : CS f) : CS (f*g) := HasCompactSupport.mul_right h
lemma CS.ml (h : CS g) : CS (f*g) := HasCompactSupport.mul_left h
lemma CS.smul {c : ℝ} (h : CS g) : CS (c•g) := HasCompactSupport.mul_left h
lemma CS.d {v} (h : CS g) : CS (dd v g) := HasCompactSupport.fderiv_apply ℝ h v
lemma CS.zero : CS (0 : SF E) := HasCompactSupport.zero
lemma CS.sum {ι : Type} {s : Finset ι} {f : ι → SF E} (h : ∀ i, CS (f i)) : CS (∑ i ∈ s, f i) :=
  Finset.sum_induction _ _ (fun _ _ => CS.add) CS.zero fun i _ => h i
lemma CS.bd {ι : Type} [Fintype ι] {f : ι → SF E} (h : ∀ i, CS (f i)) : ∃ C, ∀ i x, |f i x| ≤ C := by
  choose C hC using fun i => (f i).cont.bounded_above_of_compact_support (h i)
  --> C : ι → ℝ;  hC : ∀ (i : ι) (x : E), ‖(f i) x‖ ≤ C i
  obtain ⟨M, hM⟩ := Finite.exists_le C
  --> M : ℝ;  hM : ∀ (i : ι), C i ≤ M
  exact ⟨M, fun i x => (hC i x).trans (hM i)⟩
end
variable {ι : Type} [Fintype ι]
def Ham (b : ι → E) (W : SF E) : SF E →ₗ[ℝ] SF E where
  toFun f := (-1/2:ℝ) • ∑ a, dd (b a) (dd (b a) f) + W*f
  map_add' f g := by simp [sum_add_distrib]; /-> ⊢ (-1 / 2) • ∑ x, (dd (b x)) ((dd (b x)) f) + (-1 / 2) • ∑ x, (dd (b x)) ((dd (b x)) g) + W * (f + g) = (-1 / 2) • ∑ x, (dd (b x)) ((dd (b x)) f) + W * f + ((-1 / 2) • ∑ x, (dd (b x)) ((dd (b x)) g) + W * g) -/ ring
  map_smul' c f := by simp [← smul_sum]; /-> ⊢ (-1 / 2) • c • ∑ x, (dd (b x)) ((dd (b x)) f) = c • (-1 / 2) • ∑ x, (dd (b x)) ((dd (b x)) f) -/ module
lemma Ham_eq (b : ι → E) (W f) : Ham b W f = (-1/2:ℝ) • ∑ a, dd (b a) (dd (b a) f) + W*f := rfl
lemma CS.ham {b : ι → E} {W f} (h : CS f) : CS (Ham b W f) := (CS.sum fun _ => h.d.d).smul.add h.ml
syntax "csup" : tactic
macro_rules | `(tactic| csup) => `(tactic| with_reducible first
  | assumption | (apply CS.add <;> csup) | (apply CS.sub <;> csup) | (apply CS.neg; csup) | (apply CS.smul; csup)
  | (apply CS.d; csup) | (apply CS.ham; csup) | (apply CS.sum; intro; csup) | (apply CS.ml; csup) | (apply CS.mr; csup))
variable [MeasureSpace E] [BorelSpace E] [FiniteDimensional ℝ E] [(volume : Measure E).IsAddHaarMeasure]
lemma CS.int {f : SF E} (h : CS f) : Integrable f := f.cont.integrable_of_hasCompactSupport h
lemma exI : ∃ I : SF E →ₗ[ℝ] ℝ, ∀ f, CS f → I f = ∫ x, f x := by
  let S : Submodule ℝ (SF E) := ⟨⟨⟨{f | CS f}, CS.add⟩, CS.zero⟩, fun _ _ => CS.smul⟩
  obtain ⟨I, h⟩ := LinearMap.exists_extend (p := S)
    ⟨⟨fun f => ∫ x, f.1 x, fun f g => integral_add (CS.int f.2) (CS.int g.2)⟩, fun c f => integral_const_mul c _⟩
  --> I : SF E →ₗ[ℝ] ℝ
  --> h : I ∘ₗ S.subtype = { toFun := fun f => ∫ (x : E), ↑f x, map_add' := ⋯, map_smul' := ⋯ }
  exact ⟨I, fun f hf => congrArg (· ⟨f, hf⟩) h⟩
/-- The integral, extended linearly from compactly supported functions. -/
def II : SF E →ₗ[ℝ] ℝ := exI.choose
def ip (f g : SF E) := II (f*g)
section
variable {f g h : SF E}
lemma II_eq (h : CS f) : II f = ∫ x, f x := exI.choose_spec f h
attribute [irreducible] II
lemma II_le (h : ∀ x, f x ≤ g x) (hf : CS f := by csup) (hg : CS g := by csup) : II f ≤ II g := by
  rw [II_eq hf, II_eq hg]; /-> ⊢ ∫ (x : E), f x ≤ ∫ (x : E), g x -/ exact integral_mono hf.int hg.int h
lemma II_d (v) (f : SF E) (h : CS f := by csup) : II (dd v f) = 0 := by
  have := integral_mul_fderiv_eq_neg_fderiv_mul_of_integrable (μ := volume) (f := fun _ => (1:ℝ)) (g := f) (v := v)
    (by simp) (by simp only [one_mul]; exact (h.d (v := v)).int) (by simpa using h.int) (by intros; fun_prop) (by intros; /-> a✝ : x✝ ∈ tsupport fun x => 1  ⊢ DifferentiableAt ℝ (⇑f) x✝ -/ fun_prop)
  --> this : ∫ (x : E), 1 * (fderiv ℝ (⇑f) x) v = -∫ (x : E), (fderiv ℝ (fun x => 1) x) v * f x
  simpa [II_eq h.d, dd_ap] using this
lemma ip_nn (f : SF E) (h : CS f := by csup) : 0 ≤ ip f f := by
  rw [ip, II_eq h.ml]; /-> ⊢ 0 ≤ ∫ (x : E), (f * f) x -/ exact integral_nonneg fun x => mul_self_nonneg (f x)
lemma ip_comm (f g : SF E) : ip f g = ip g f := by simp [ip, mul_comm]
@[simp] lemma ip1 : ip (f+g) h = ip f h + ip g h := by simp [ip, add_mul]
@[simp] lemma ip2 : ip h (f+g) = ip h f + ip h g := by simp [ip, mul_add]
@[simp] lemma ip3 : ip (f-g) h = ip f h - ip g h := by simp [ip, sub_mul]
@[simp] lemma ip4 : ip h (f-g) = ip h f - ip h g := by simp [ip, mul_sub]
@[simp] lemma ip5 (c : ℝ) : ip (c•f) h = c*ip f h := by simp [ip]
@[simp] lemma ip6 (c : ℝ) : ip h (c•f) = c*ip h f := by simp [ip]
@[simp] lemma ip7 (f : ι → SF E) : ip h (∑ i, f i) = ∑ i, ip h (f i) := by simp [ip, mul_sum]
@[simp] lemma ip8 : ip h 0 = 0 := by simp [ip]
lemma ip_d (v) (hg : CS g) : ip f (dd v g) = -ip (dd v f) g := by
  have := II_d v (f*g)
  --> this : II ((dd v) (f * g)) = 0
  simp [ip, mul_comm] at *; /-> this : II (f * (dd v) g) + II (g * (dd v) f) = 0  ⊢ II (f * (dd v) g) = -II (g * (dd v) f) -/ linarith
lemma ip_ham (b : ι → E) (W) (hg : CS g) : ip f (Ham b W g) = 1/2*∑ a, ip (dd (b a) f) (dd (b a) g) + II (W*(f*g)) := by
  simp only [Ham_eq, ip2, ip6, ip7, ip_d _ hg.d, sum_neg_distrib]
  --> ⊢ -1 / 2 * -∑ x, ip ((dd (b x)) f) ((dd (b x)) g) + ip f (W * g) = 1 / 2 * ∑ x, ip ((dd (b x)) f) ((dd (b x)) g) + II (W * (f * g))
  rw [ip, mul_left_comm]; /-> ⊢ … + II (W * (f * g)) = … -/ ring
lemma ham_symm (b : ι → E) (W) (hf : CS f) (hg : CS g) : ip f (Ham b W g) = ip g (Ham b W f) := by
  rw [ip_ham b W hf, ip_ham b W hg]; /-> ⊢ 1 / 2 * ∑ a, ip ((dd (b a)) f) ((dd (b a)) g) + II (W * (f * g)) = 1 / 2 * ∑ a, ip ((dd (b a)) g) ((dd (b a)) f) + II (W * (g * f)) -/ simp only [ip_comm, mul_comm]
lemma ip_sq_le (f g : SF E) (t : ℝ) (h : ∀ x, f x^2 ≤ t*g x^2) (hf : CS f := by csup) (hg : CS g := by csup) : ip f f ≤ t*ip g g := by
  simpa [ip] using II_le (f := f*f) (g := t•(g*g)) (by simpa [sq] using h)
end
lemma small {f : ℝ → ℝ} (h : Continuous f) {c} (h0 : f 0 < c) : ∃ t, 0 < t ∧ t < 1 ∧ f t < c := by
  have : ∀ᶠ t in 𝓝[>] (0:ℝ), t < 1 ∧ f t < c :=
    ((eventually_lt_nhds one_pos).and ((h.tendsto 0).eventually_lt_const h0)).filter_mono nhdsWithin_le_nhds
  exact (eventually_mem_nhdsWithin.and this).exists
def Solv (b : ι → E) := ∀ M : ℝ, 0 < M → ∀ u, CS u → ∃ f : SF E, Ham b 0 f + M•f = u ∧ MemLp f 2 ∧ ∀ v, MemLp (dd v f) 2
open SchwartzMap LineDeriv Laplacian in
lemma solv [DecidableEq ι] (b : ι → E) (L : E ≃L[ℝ] EuclideanSpace ℝ ι) (hL : ∀ a, L (b a) = EuclideanSpace.single a 1) : Solv b := by
  intro M hM u hu
  --> M : ℝ;  hM : 0 < M;  u : SF E;  hu : CS u
  --> ⊢ ∃ f, (Ham b 0) f + M • f = u ∧ MemLp (⇑f) 2 volume ∧ ∀ (v : E), MemLp (⇑((dd v) f)) 2 volume
  let G := EuclideanSpace ℝ ι
  let U : 𝓢(G, ℂ) := postcompCLM Complex.ofRealCLM (compCLMOfContinuousLinearEquiv ℝ L.symm (HasCompactSupport.toSchwartzMap hu u.sm))
  let g (x : G) : ℝ := M⁻¹*(1+‖√(2*π^2/M)•x‖^2)^(-1:ℝ)
  have hg : g.HasTemperateGrowth := (Function.HasTemperateGrowth.const _).mul
    ((Function.hasTemperateGrowth_one_add_norm_sq_rpow G (-1)).comp (f := fun x : G => √(2*π^2/M)•x) (by fun_prop))
  have h2 : (fun x : G => ‖x‖^2).HasTemperateGrowth := by fun_prop
  let V := fourierMultiplierCLM ℂ g U
  have hV : (-1/2:ℝ) • Δ V + M•V = U := by
    have := fourierMultiplierCLM_sum (F := ℂ) (g := ![(2*π^2)•((fun x : G => ‖x‖^2)*g), M•g]) (s := univ) (by
      --> ⊢ ∀ i ∈ univ, Function.HasTemperateGrowth (![(2 * π ^ 2) • ((fun x => ‖x‖ ^ 2) * g), M • g] i)
      intro i _; fin_cases i
      --> a✝ : (fun i => i) ⟨0, ⋯⟩ ∈ univ
      --> ⊢ Function.HasTemperateGrowth (![(2 * π ^ 2) • ((fun x => ‖x‖ ^ 2) * g), M • g] ((fun i => i) ⟨0, ⋯⟩))
      exacts [(Function.HasTemperateGrowth.const _).mul (h2.mul hg), (Function.HasTemperateGrowth.const _).mul hg])
    --> this : (fourierMultiplierCLM ℂ fun x => ∑ i, ![(2 * π ^ 2) • ((fun x => ‖x‖ ^ 2) * g), M • g] i x) = ∑ i, fourierMultiplierCLM ℂ (![(2 * π ^ 2) • ((fun x => ‖x‖ ^ 2) * g), M • g] i)
    rw [show (fun x => ∑ i, ![(2*π^2)•((fun x : G => ‖x‖^2)*g), M•g] i x) = fun _ => 1 from by
      --> ⊢ (fun x => ∑ i, ![(2 * π ^ 2) • ((fun x => ‖x‖ ^ 2) * g), M • g] i x) = fun x => 1
      ext x
      --> x : G  ⊢ ∑ i, ![(2 * π ^ 2) • ((fun x => ‖x‖ ^ 2) * g), M • g] i x = 1
      have : √(2*π^2/M)^2 = 2*π^2/M := sq_sqrt (by positivity)
      simp only [g, norm_smul, mul_pow, norm_eq_abs, sq_abs, this, rpow_neg_one]
      --> ⊢ ∑ x_1, ![(2 * π ^ 2) • ((fun x => ‖x‖ ^ 2) * fun x => M⁻¹ * (1 + 2 * π ^ 2 / M * ‖x‖ ^ 2)⁻¹), M • fun x => M⁻¹ * (1 + 2 * π ^ 2 / M * ‖x‖ ^ 2)⁻¹] x_1 x = 1
      simp; field_simp; ring] at this
    --> this : (fourierMultiplierCLM ℂ fun x => 1) = …
    have := congrArg (· U) this
    --> this : (fourierMultiplierCLM ℂ fun x => 1) U = (∑ i, …) U
    simp [fourierMultiplierCLM_smul hg, fourierMultiplierCLM_smul (h2.mul hg)] at this
    --> this : U = (2 * π ^ 2) • (fourierMultiplierCLM ℂ ((fun x => ‖x‖ ^ 2) * g)) U + M • (fourierMultiplierCLM ℂ g) U
    rw [laplacian_eq_fourierMultiplierCLM, fourierMultiplierCLM_fourierMultiplierCLM_apply h2 hg]
    --> ⊢ (-1 / 2) • -(2 * π) ^ 2 • (fourierMultiplierCLM ℂ ((fun x => ‖x‖ ^ 2) * g)) U + M • V = U
    refine Eq.trans ?_ this.symm
    --> ⊢ … = (2 * π ^ 2) • (fourierMultiplierCLM ℂ ((fun x => ‖x‖ ^ 2) * g)) U + M • (fourierMultiplierCLM ℂ g) U
    simp only [V]; /-> ⊢ … + M • (fourierMultiplierCLM ℂ g) U = … -/ module
  let R (V : 𝓢(G,ℂ)) : 𝓢(E,ℝ) := postcompCLM Complex.reCLM (compCLMOfContinuousLinearEquiv ℝ L V)
  let S (V) : SF E := sf (R V) ((R V).smooth _)
  have hS (V v) : dd v (S V) = S (∂_{L v} V) := by
    ext x
    --> x : E  ⊢ ((dd v) (S V)) x = (S (∂_{L v} V)) x
    exact dd_eq (f := S V) (Complex.reCLM.hasFDerivAt.comp x ((V.differentiableAt).hasFDerivAt.comp x L.hasFDerivAt)) v
  --> hS : ∀ (V : 𝓢(G, ℂ)) (v : E), (dd v) (S V) = S (∂_{L v} V)
  refine ⟨S V, ?_, (R V).memLp 2 volume, fun v => hS V v ▸ (R _).memLp 2 volume⟩
  --> ⊢ (Ham b 0) (S V) + M • S V = u
  ext x
  --> x : E  ⊢ ((Ham b 0) (S V) + M • S V) x = u x
  have e (V) : S V x = (V (L x)).re := rfl
  have := congrArg (fun V : 𝓢(G,ℂ) => (V (L x)).re) hV
  --> this : (((-1 / 2) • Δ V + M • V) (L x)).re = (U (L x)).re
  rw [laplacian_eq_sum (EuclideanSpace.basisFun ι ℝ)] at this
  --> this : (((-1 / 2) • ∑ i, ∂_{(EuclideanSpace.basisFun ι ℝ) i} (∂_{(EuclideanSpace.basisFun ι ℝ) i} V) + M • V) (L x)).re = (U (L x)).re
  simp [Ham_eq, hS, hL, e, U, G] at this ⊢; /-> this : -1 / 2 * ∑ i, ((∂_{EuclideanSpace.single i 1} (∂_{EuclideanSpace.single i 1} V)) (L x)).re + M * (V (L x)).re = (HasCompactSupport.toSchwartzMap hu ⋯) x  ⊢ -1 / 2 * ∑ x_1, ((∂_{EuclideanSpace.single x_1 1} (∂_{EuclideanSpace.single x_1 1} V)) (L x)).re + M * (V (L x)).re = u x -/ exact this
lemma solv2 {b : ι → E} (hb : Solv b) {M ε : ℝ} (hM : 0 < M) (hε : 0 < ε) {u} (hu : CS u) :
    ∃ f r, CS f ∧ CS r ∧ Ham b 0 f + M•f = u + r ∧ ip r r ≤ ε := by
  obtain ⟨f, hf, h0, h1⟩ := hb M hM u hu
  --> f : SF E;  hf : (Ham b 0) f + M • f = u;  h0 : MemLp (⇑f) 2 volume
  --> h1 : ∀ (v : E), MemLp (⇑((dd v) f)) 2 volume
  obtain ⟨R, hR, hu0⟩ := HasCompactSupport.exists_pos_le_norm hu
  --> R : ℝ;  hR : 0 < R;  hu0 : ∀ (x : E), R ≤ ‖x‖ → u x = 0
  let B : ContDiffBump (0:E) := ⟨R, R+1, hR, by simp⟩
  let c : SF E := sf B B.contDiff
  have hc : CS c := B.hasCompactSupport
  obtain ⟨C1, c1⟩ := CS.bd fun a => hc.d (v := b a)
  --> C1 : ℝ;  c1 : ∀ (i : ι) (x : E), |((dd (b i)) c) x| ≤ C1
  obtain ⟨C2, c2⟩ := CS.bd fun a => (hc.d (v := b a)).d (v := b a)
  --> C2 : ℝ;  c2 : ∀ (i : ι) (x : E), |((dd (b i)) ((dd (b i)) c)) x| ≤ C2
  let w x := ∑ a, (C1*|dd (b a) f x| + 1*(C2*|f x|))
  have hw : MemLp w 2 := memLp_finset_sum _ fun a _ => ((h1 _).abs.const_mul _).add ((h0.abs.const_mul _).const_mul _)
  obtain ⟨t, t0, t1, ht⟩ := small (f := fun t => t^2*∫ x, w x^2) (c := ε) (by fun_prop) (by simpa)
  --> t : ℝ;  t0 : 0 < t;  t1 : t < 1;  ht : t ^ 2 * ∫ (x : E), w x ^ 2 < ε
  have h3 : CS (scl t c) := HasCompactSupport.comp_smul hc t0.ne'
  have e : u = scl t c * u := by
    ext x
    --> x : E  ⊢ u x = (scl t c * u) x
    rcases le_total R ‖x‖ with h | h
    --> h : R ≤ ‖x‖
    · simp [hu0 x h]
    --> h : ‖x‖ ≤ R
    · have : c (t•x) = 1 := B.one_of_mem_closedBall (by simp [B, norm_smul, abs_of_pos t0]; /-> ⊢ t * ‖x‖ ≤ R -/ nlinarith)
      simp [this]
  let r := Ham b 0 (scl t c*f) + M•(scl t c*f) - u
  have hr : CS r := by unfold r; /-> ⊢ CS ((Ham b 0) (scl t c * f) + M • (scl t c * f) - u) -/ csup
  refine ⟨scl t c*f, r, by csup, hr, by simp [r], le_trans ?_ ht.le⟩
  --> ⊢ ip r r ≤ t ^ 2 * ∫ (x : E), w x ^ 2
  rw [ip, II_eq hr.ml, ← integral_const_mul]
  --> ⊢ ∫ (x : E), (r * r) x ≤ ∫ (a : E), t ^ 2 * w a ^ 2
  refine integral_mono hr.ml.int (hw.integrable_sq.const_mul _) fun x => ?_
  --> x : E  ⊢ (r * r) x ≤ t ^ 2 * w x ^ 2
  have : r x = -t*∑ a, (dd (b a) c (t•x)*dd (b a) f x + t/2*(dd (b a) (dd (b a) c) (t•x)*f x)) := by
    unfold r; rw [e, ← hf]
    --> ⊢ ((Ham b 0) (scl t c * f) + M • (scl t c * f) - scl t c * ((Ham b 0) f + M • f)) x = …
    have this (a) : dd (b a) (dd (b a) (scl t c*f)) x = c (t•x)*dd (b a) (dd (b a) f) x + 2*t*(dd (b a) c (t•x)*dd (b a) f x + t/2*(dd (b a) (dd (b a) c) (t•x)*f x)) := by
      simp [dd_scl]; /-> ⊢ … + t * (((dd (b a)) f) x * ((dd (b a)) c) (t • x)) + (t * (t * (f x * ((dd (b a)) ((dd (b a)) c)) (t • x))) + t * (((dd (b a)) c) (t • x) * ((dd (b a)) f) x)) = c (t • x) * ((dd (b a)) ((dd (b a)) f)) x + … -/ ring
    simp [Ham_eq, this, -Derivation.leibniz, sum_add_distrib, ← mul_sum]; /-> ⊢ -1 / 2 * (c (t • x) * ∑ i, ((dd (b i)) ((dd (b i)) f)) x + 2 * t * (∑ x_1, ((dd (b x_1)) c) (t • x) * ((dd (b x_1)) f) x + t / 2 * ∑ i, ((dd (b i)) ((dd (b i)) c)) (t • x) * f x)) + M * (c (t • x) * f x) - c (t • x) * (-1 / 2 * ∑ i, ((dd (b i)) ((dd (b i)) f)) x + M * f x) = -(t * (∑ x_1, ((dd (b x_1)) c) (t • x) * ((dd (b x_1)) f) x + t / 2 * ∑ i, ((dd (b i)) ((dd (b i)) c)) (t • x) * f x)) -/ ring
  have : |r x| ≤ t*w x := by
    rw [this, abs_mul, abs_neg, abs_of_pos t0]; gcongr
    --> ⊢ |∑ a, (((dd (b a)) c) (t • x) * ((dd (b a)) f) x + t / 2 * (((dd (b a)) ((dd (b a)) c)) (t • x) * f x))| ≤ w x
    refine (abs_sum_le_sum_abs _ _).trans (sum_le_sum fun a _ => (abs_add_le _ _).trans ?_)
    --> a : ι;  x✝ : a ∈ univ  ⊢ |…| + |…| ≤ C1 * |((dd (b a)) f) x| + 1 * (C2 * |f x|)
    simp only [abs_mul]; gcongr
    --> ⊢ |((dd (b a)) c) (t • x)| ≤ C1
    exacts [c1 _ _, abs_le.2 ⟨by linarith, by linarith⟩, c2 _ _]
  simpa [← sq, mul_pow] using pow_le_pow_left₀ (abs_nonneg _) this 2
lemma solv3 {b : ι → E} (hb : Solv b) {W : SF E} {M ε : ℝ} (hM : 0 < M) (hW : ∀ x, |W x| ≤ M/4) (hε : 0 < ε) {u} (hu : CS u) :
    ∃ f r, CS f ∧ CS r ∧ Ham b W f + M•f + r = u ∧ ip r r ≤ 2*ε := by
  have this (n : ℕ) : ∃ f r, CS f ∧ CS r ∧ Ham b W f + M•f + r = u ∧ ip r r ≤ ε + ip u u*(1/4)^n := by
    induction n with
    --> ⊢ ∃ f r, CS f ∧ CS r ∧ (Ham b W) f + M • f + r = u ∧ ip r r ≤ ε + ip u u * (1 / 4) ^ 0
    | zero => exact ⟨0, u, CS.zero, hu, by simp, by simp [hε.le]⟩
    | succ n ih =>
      --> ih : ∃ f r, CS f ∧ CS r ∧ (Ham b W) f + M • f + r = u ∧ ip r r ≤ ε + ip u u * (1 / 4) ^ n
      --> ⊢ ∃ f r, CS f ∧ CS r ∧ (Ham b W) f + M • f + r = u ∧ ip r r ≤ ε + ip u u * (1 / 4) ^ (n + 1)
      obtain ⟨f, r, hf, hr, e, l⟩ := ih
      --> f r : SF E;  hf : CS f;  hr : CS r;  e : (Ham b W) f + M • f + r = u
      --> l : ip r r ≤ ε + ip u u * (1 / 4) ^ n
      obtain ⟨g, s, hg, hs, e', l'⟩ := solv2 hb hM (ε := ε/4) (by positivity) hr
      --> g s : SF E;  hg : CS g;  hs : CS s;  e' : (Ham b 0) g + M • g = r + s;  l' : ip s s ≤ ε / 4
      refine ⟨f+g, (-1:ℝ)•(s+W*g), by csup, by csup, ?_, ?_⟩
      --> ⊢ (Ham b W) (f + g) + M • (f + g) + -1 • (s + W * g) = u
      · rw [map_add, neg_one_smul, smul_add]; rw [Ham_eq _ _ g] at *; /-> e' : (-1 / 2) • ∑ a, (dd (b a)) ((dd (b a)) g) + 0 * g + M • g = r + s  ⊢ (Ham b W) f + ((-1 / 2) • ∑ a, (dd (b a)) ((dd (b a)) g) + W * g) + (M • f + M • g) + -(s + W * g) = u -/ linear_combination e+e'
      --> ⊢ ip (-1 • (s + W * g)) (-1 • (s + W * g)) ≤ ε + ip u u * (1 / 4) ^ (n + 1)
      have h1 := ip_sq_le (W*g) g ((M/4)^2) (fun x => by rw [mul_ap, mul_pow, ← sq_abs]; gcongr; /-> x : E  ⊢ |W x| ≤ M / 4 -/ apply hW)
      --> h1 : ip (W * g) (W * g) ≤ (M / 4) ^ 2 * ip g g
      have h2 : 0 ≤ ip g (Ham b 0 g) := by
        rw [ip_ham _ _ hg]; simp; /-> ⊢ 0 ≤ ∑ a, ip ((dd (b a)) g) ((dd (b a)) g) -/ exact sum_nonneg fun _ _ => ip_nn _
      have h3 := congrArg (fun f => ip f f) e'
      --> h3 : ip ((Ham b 0) g + M • g) ((Ham b 0) g + M • g) = ip (r + s) (r + s)
      have h4 := ip_nn (Ham b 0 g)
      --> h4 : 0 ≤ ip ((Ham b 0) g) ((Ham b 0) g)
      have h5 := ip_nn (r-s)
      --> h5 : 0 ≤ ip (r - s) (r - s)
      have h6 := ip_nn (s-W*g)
      --> h6 : 0 ≤ ip (s - W * g) (s - W * g)
      simp only [ip1, ip2, ip3, ip4, ip5, ip6, ip_comm _ g, pow_succ] at *
      --> h1 : ip (W * g) (W * g) ≤ (M / 4) ^ 0 * (M / 4) * (M / 4) * ip g g
      --> h3 : ip ((Ham b 0) g) ((Ham b 0) g) + M * ip g ((Ham b 0) g) + M * (ip g ((Ham b 0) g) + M * ip g g) = ip r r + ip s r + (ip r s + ip s s)
      --> h5 : 0 ≤ ip r r - ip s r - (ip r s - ip s s)
      --> h6 : 0 ≤ ip s s - ip (W * g) s - (ip s (W * g) - ip (W * g) (W * g))
      --> ⊢ -1 * (-1 * (ip s s + ip (W * g) s) + -1 * (ip s (W * g) + ip (W * g) (W * g))) ≤ ε + ip u u * ((1 / 4) ^ n * (1 / 4))
      linarith [mul_nonneg hM.le h2]
  obtain ⟨n, hn⟩ := (((tendsto_pow_atTop_nhds_zero_of_lt_one (r := (1/4:ℝ)) (by norm_num) (by norm_num)).const_mul (ip u u)).eventually_lt_const (u := ε) (by simpa)).exists
  --> n : ℕ;  hn : ip u u * (1 / 4) ^ n < ε
  obtain ⟨f, r, hf, hr, e, l⟩ := this n
  --> f r : SF E;  hf : CS f;  hr : CS r;  e : (Ham b W) f + M • f + r = u
  --> l : ip r r ≤ ε + ip u u * (1 / 4) ^ n
  exact ⟨f, r, hf, hr, e, by linarith⟩
lemma normalise {f : SF E} (h : 0 < ip f f) : ∃ c : ℝ, 0 < c ∧ c*(c*ip f f) = 1 :=
  ⟨(√(ip f f))⁻¹, by positivity, by field_simp; /-> ⊢ ip f f = √(ip f f) ^ 2 -/ rw [sq_sqrt h.le]⟩
/-- The bottom of the spectrum is zero. -/
def Bot (b : ι → E) (W : SF E) := (∀ f, CS f → 0 ≤ ip f (Ham b W f)) ∧ ∀ δ : ℝ, 0 < δ → ∃ u, CS u ∧ ip u u = 1 ∧ ip u (Ham b W u) ≤ δ
lemma weyl {b : ι → E} (hb : Solv b) {W : SF E} {C} (hC : ∀ x, |W x| ≤ C) (h : Bot b W) {ε : ℝ} (hε : 0 < ε) :
    ∃ f, CS f ∧ ip f f = 1 ∧ ip (Ham b W f) (Ham b W f) ≤ ε := by
  obtain ⟨M, hM, hW⟩ : ∃ M : ℝ, 0 < M ∧ ∀ x, |W x| ≤ M/4 := ⟨4*|C|+1, by positivity, fun x => by linarith [hC x, le_abs_self C]⟩
  obtain ⟨δ, d0, -, hd⟩ := small (f := fun δ => δ*(M+4)) (c := min (M^2/6) (ε/6)) (by fun_prop) (by rw [zero_mul]; /-> ⊢ 0 < min (M ^ 2 / 6) (ε / 6) -/ positivity)
  --> δ : ℝ;  d0 : 0 < δ;  hd : δ * (M + 4) < min (M ^ 2 / 6) (ε / 6)
  rw [lt_min_iff] at hd
  --> hd : δ * (M + 4) < M ^ 2 / 6 ∧ δ * (M + 4) < ε / 6
  obtain ⟨u, hu, u1, qu⟩ := h.2 δ d0
  --> u : SF E;  hu : CS u;  u1 : ip u u = 1;  qu : ip u ((Ham b W) u) ≤ δ
  obtain ⟨f, r, hf, hr, e, l⟩ := solv3 hb hM hW d0 (hu.smul (c := M))
  --> f r : SF E;  hf : CS f;  hr : CS r;  e : (Ham b W) f + M • f + r = M • u;  l : ip r r ≤ 2 * δ
  have h1 := h.1 (u-(2:ℝ)•f) (by csup)
  --> h1 : 0 ≤ ip (u - 2 • f) ((Ham b W) (u - 2 • f))
  simp only [map_sub, map_smul, ip3, ip4, ip5, ip6, ham_symm b W hf hu] at h1
  --> h1 : 0 ≤ ip u ((Ham b W) u) - 2 * ip u ((Ham b W) f) - 2 * (ip u ((Ham b W) f) - 2 * ip f ((Ham b W) f))
  have h2 := congrArg (ip · (Ham b W f)) e
  --> h2 : ip ((Ham b W) f + M • f + r) ((Ham b W) f) = ip (M • u) ((Ham b W) f)
  have h3 := congrArg (fun f => ip f f) e
  --> h3 : ip ((Ham b W) f + M • f + r) ((Ham b W) f + M • f + r) = ip (M • u) (M • u)
  have h4 := ip_nn (Ham b W f + r)
  --> h4 : 0 ≤ ip ((Ham b W) f + r) ((Ham b W) f + r)
  have h5 := ip_nn (Ham b W f - r)
  --> h5 : 0 ≤ ip ((Ham b W) f - r) ((Ham b W) f - r)
  have h6 := ip_nn (Ham b W f - M•f)
  --> h6 : 0 ≤ ip ((Ham b W) f - M • f) ((Ham b W) f - M • f)
  have h7 := ip_nn (r - M•f)
  --> h7 : 0 ≤ ip (r - M • f) (r - M • f)
  simp only [ip1, ip2, ip3, ip4, ip5, ip6, u1, ip_comm _ r] at h2 h3 h4 h5 h6 h7
  --> h2 : ip ((Ham b W) f) ((Ham b W) f) + M * ip f ((Ham b W) f) + ip r ((Ham b W) f) = M * ip u ((Ham b W) f)
  --> h3 : ip ((Ham b W) f) ((Ham b W) f) + M * ip f ((Ham b W) f) + ip r ((Ham b W) f) + M * (ip ((Ham b W) f) f + M * ip f f + ip r f) + (ip r ((Ham b W) f) + M * ip r f + ip r r) = M * (M * 1)
  --> h4 : 0 ≤ ip ((Ham b W) f) ((Ham b W) f) + ip r ((Ham b W) f) + (ip r ((Ham b W) f) + ip r r)
  --> h5 : 0 ≤ ip ((Ham b W) f) ((Ham b W) f) - ip r ((Ham b W) f) - (ip r ((Ham b W) f) - ip r r)
  --> h6 : 0 ≤ ip ((Ham b W) f) ((Ham b W) f) - M * ip f ((Ham b W) f) - M * (ip ((Ham b W) f) f - M * ip f f)
  --> h7 : 0 ≤ ip r r - M * ip r f - M * (ip r f - M * ip f f)
  have a1 : ip (Ham b W f) (Ham b W f) ≤ δ*(M+2) := by
    linarith [mul_nonneg hM.le h1, mul_le_mul_of_nonneg_left qu hM.le, mul_pos d0 hM]
  have a2 : 1/6 ≤ ip f f := le_of_mul_le_mul_left (a := M^2) (by linarith [hd.1]) (by positivity)
  obtain ⟨c, c0, hc⟩ := normalise (f := f) (by linarith)
  --> c : ℝ;  c0 : 0 < c;  hc : c * (c * ip f f) = 1
  refine ⟨c•f, by csup, by simpa, ?_⟩
  --> ⊢ ip ((Ham b W) (c • f)) ((Ham b W) (c • f)) ≤ ε
  have a3 : ip (Ham b W f) (Ham b W f) ≤ ε*ip f f := by linarith [hd.2, mul_le_mul_of_nonneg_left a2 hε.le]
  simp; /-> ⊢ c * (c * ip ((Ham b W) f) ((Ham b W) f)) ≤ ε -/ linear_combination c^2*a3+ε*hc
lemma ham_shift (b : ι → E) (W f) (e : ℝ) : Ham b (W-e•1) f = Ham b W f - e•f := by
  simp [Ham_eq, sub_mul]; /-> ⊢ (-1 / 2) • ∑ a, (dd (b a)) ((dd (b a)) f) + (W * f - e • f) = (-1 / 2) • ∑ a, (dd (b a)) ((dd (b a)) f) + W * f - e • f -/ ring
lemma lower_of_bot (b : ι → E) {W : SF E} {C} (hC : ∀ x, |W x| ≤ C) {e0 : ℝ} (h : ∀ e, Bot b (W-e•1) → e0 ≤ e)
    (f) (hf : CS f) (f1 : ip f f = 1) : e0 ≤ ip f (Ham b W f) := by
  let S := (fun f => ip f (Ham b W f)) '' {f | CS f ∧ ip f f = 1}
  have lb (f) (hf : CS f) : -C*ip f f ≤ ip f (Ham b W f) := by
    have := II_le (f := (-C)•(f*f)) (g := W*(f*f)) (fun x => mul_le_mul_of_nonneg_right (abs_le.1 (hC x)).1 (mul_self_nonneg (f x)))
    --> this : II (-C • (f * f)) ≤ II (W * (f * f))
    rw [ip_ham _ _ hf, ip]; simp at this
    --> this : -(C * II (f * f)) ≤ II (W * (f * f))
    --> ⊢ -C * II (f * f) ≤ 1 / 2 * ∑ a, ip ((dd (b a)) f) ((dd (b a)) f) + II (W * (f * f))
    linarith [sum_nonneg (s := univ) fun a _ => ip_nn (dd (b a) f)]
  have bd : BddBelow S := ⟨-C, by rintro _ ⟨f, h, rfl⟩; /-> hf : CS f✝;  f1 : ip f✝ f✝ = 1;  h : f ∈ {f | CS f ∧ ip f f = 1}  ⊢ -C ≤ (fun f => ip f ((Ham b W) f)) f -/ simpa [h.2] using lb f h.1⟩
  have le (f) (hf : CS f) (f1 : ip f f = 1) : sInf S ≤ ip f (Ham b W f) := csInf_le bd ⟨f, ⟨hf, f1⟩, rfl⟩
  refine (h _ ⟨fun g hg => ?_, fun δ d0 => ?_⟩).trans (le f hf f1)
  --> g : SF E;  hg : CS g  ⊢ 0 ≤ ip g ((Ham b (W - sInf S • 1)) g)
  · simp only [ham_shift, ip4, ip6]
    --> ⊢ 0 ≤ ip g ((Ham b W) g) - sInf S * ip g g
    rcases (ip_nn g).eq_or_lt with h | h
    --> h : 0 = ip g g
    · simpa [← h] using lb g hg
    --> h : 0 < ip g g
    obtain ⟨c, c0, hc⟩ := normalise h
    --> c : ℝ;  c0 : 0 < c;  hc : c * (c * ip g g) = 1
    have := le (c•g) (by csup) (by simpa)
    --> this : sInf S ≤ ip (c • g) ((Ham b W) (c • g))
    simp at this
    --> this : sInf S ≤ c * (c * ip g ((Ham b W) g))
    linear_combination ip g g*this + ip g (Ham b W g)*hc
  --> δ : ℝ;  d0 : 0 < δ  ⊢ ∃ u, CS u ∧ ip u u = 1 ∧ ip u ((Ham b (W - sInf S • 1)) u) ≤ δ
  · obtain ⟨_, ⟨g, hg, rfl⟩, l⟩ := exists_lt_of_csInf_lt (s := S) ⟨_, f, ⟨hf, f1⟩, rfl⟩ (lt_add_of_pos_right _ d0)
    --> g : SF E;  hg : g ∈ {f | CS f ∧ ip f f = 1};  l : (fun f => ip f ((Ham b W) f)) g < sInf S + δ
    exact ⟨g, hg.1, hg.2, by simp only [ham_shift, ip4, ip6, hg.2] at *; /-> l : ip g ((Ham b W) g) < sInf S + δ  ⊢ ip g ((Ham b W) g) - sInf S * 1 ≤ δ -/ linarith⟩
lemma diamag {b : ι → E} {W : SF E} (h : ∀ f, CS f → 0 ≤ ip f (Ham b W f)) {f g} (hf : CS f) (hg : CS g) (Y : ι → SF E) :
    0 ≤ 1/2*∑ a, II ((dd (b a) f + Y a*g)*(dd (b a) f + Y a*g) + (dd (b a) g - Y a*f)*(dd (b a) g - Y a*f)) + II (W*(f*f+g*g)) := by
  have hs : CS (f*f+g*g) := by csup
  have s0 (x) : 0 ≤ (f*f+g*g) x := add_nonneg (mul_self_nonneg (f x)) (mul_self_nonneg (g x))
  set s := f*f+g*g with es
  --> ⊢ 0 ≤ … + II (W * s)
  by_contra! H
  --> H : 1 / 2 * ∑ a, II (((dd (b a)) f + Y a * g) * ((dd (b a)) f + Y a * g) + ((dd (b a)) g - Y a * f) * ((dd (b a)) g - Y a * f)) + II (W * s) < 0
  --> ⊢ False
  let U (t : ℝ) x := √(s x+t^2) - |t|
  have U0 (t x) (h : x ∉ tsupport s) : U t x = 0 := by simp [U, image_eq_zero_of_notMem_tsupport h, sqrt_sq_eq_abs]
  have ct : Continuous fun t => ∫ x, W x*(U t x*U t x) := by
    refine (continuous_parametric_integral_of_continuous (μ := volume) (f := fun t x => W x*(U t x*U t x)) (by unfold U; fun_prop) hs).congr fun t => ?_
    --> t : ℝ  ⊢ ∫ (y : E) in tsupport ⇑s, W y * (U t y * U t y) = ∫ (x : E), W x * (U t x * U t x)
    exact setIntegral_eq_integral_of_forall_compl_eq_zero fun x hx => by simp [U0 t x hx]
  rw [← lt_neg_iff_add_neg'] at H
  --> H : II (W * s) < -(1 / 2 * …)
  obtain ⟨t, t0, -, ht⟩ := small ct (lt_of_eq_of_lt (by simp [II_eq hs.ml, U, mul_self_sqrt (s0 _)]) H)
  --> t : ℝ;  t0 : 0 < t
  --> ht : ∫ (x : E), W x * (U t x * U t x) < -(1 / 2 * ∑ a, II (((dd (b a)) f + Y a * g) * ((dd (b a)) f + Y a * g) + ((dd (b a)) g - Y a * f) * ((dd (b a)) g - Y a * f)))
  have p (x) : 0 < s x+t^2 := by have := s0 x; /-> this : 0 ≤ s x -/ positivity
  let u := sf (U t) (((s.sm.add contDiff_const).sqrt fun x => (p x).ne').sub contDiff_const)
  have hu : CS u := HasCompactSupport.intro hs (U0 t)
  have h1 := h u hu
  --> h1 : 0 ≤ ip u ((Ham b W) u)
  rw [ip_ham _ _ hu, II_eq hu.ml.ml] at h1
  --> h1 : 0 ≤ 1 / 2 * ∑ a, ip ((dd (b a)) u) ((dd (b a)) u) + ∫ (x : E), (W * (u * u)) x
  have this (a) : ip (dd (b a) u) (dd (b a) u) ≤ II ((dd (b a) f + Y a*g)*(dd (b a) f + Y a*g) + (dd (b a) g - Y a*f)*(dd (b a) g - Y a*f)) := by
    refine II_le fun x => ?_
    --> x : E  ⊢ ((dd (b a)) u * (dd (b a)) u) x ≤ … x
    have q := sqrt_pos.2 (p x)
    --> q : 0 < √(s x + t ^ 2)
    have : dd (b a) u x = (f x*dd (b a) f x+g x*dd (b a) g x)/√(s x+t^2) := by
      rw [dd_eq (f := u) ((((s.df x).hasFDerivAt.add_const _).sqrt (p x).ne').sub_const _)]
      --> ⊢ ((1 / (2 * √(s x + t ^ 2))) • fderiv ℝ (⇑s) x) (b a) = …
      simp [← dd_ap]; field_simp; simp [es]; /-> ⊢ f x * ((dd (b a)) f) x + f x * ((dd (b a)) f) x + (g x * ((dd (b a)) g) x + g x * ((dd (b a)) g) x) = 2 * … -/ ring
    rw [mul_ap, ← sq, this, div_pow, sq_sqrt (p x).le, div_le_iff₀ (p x)]
    --> ⊢ (f x * ((dd (b a)) f) x + g x * ((dd (b a)) g) x) ^ 2 ≤ … * (s x + t ^ 2)
    simp [es]
    --> ⊢ … ≤ ((((dd (b a)) f) x + (Y a) x * g x) * (((dd (b a)) f) x + (Y a) x * g x) + (((dd (b a)) g) x - (Y a) x * f x) * (((dd (b a)) g) x - (Y a) x * f x)) * (f x * f x + g x * g x + t ^ 2)
    linarith [sq_nonneg (t*(dd (b a) f x+Y a x*g x)), sq_nonneg (t*(dd (b a) g x-Y a x*f x)), sq_nonneg (g x*(dd (b a) f x+Y a x*g x)-f x*(dd (b a) g x-Y a x*f x))]
  have := sum_le_sum (s := univ) fun a _ => this a
  --> this : ∑ i, ip ((dd (b i)) u) ((dd (b i)) u) ≤ ∑ i, II (((dd (b i)) f + Y i * g) * ((dd (b i)) f + Y i * g) + ((dd (b i)) g - Y i * f) * ((dd (b i)) g - Y i * f))
  change 0 ≤ _ + ∫ x, W x*(U t x*U t x) at h1
  --> h1 : 0 ≤ 1 / 2 * ∑ a, ip ((dd (b a)) u) ((dd (b a)) u) + ∫ (x : E), W x * (U t x * U t x)
  linarith
/-- Second-order optimality of an approximate ground state. -/
structure Near (b : ι → E) (W f : SF E) (w : E → ℝ) (δ K : ℝ) : Prop where
  cs : CS f
  one : ip f f = 1
  en : ip f (Ham b W f) ≤ δ
  b0 : ∀ x, |f x| ≤ w x
  b1 : ∀ a x, |dd (b a) f x| ≤ w x
  b2 : ∀ a c x, |dd (b a) (dd (b c) f) x| ≤ w x
  ineq : ∀ (g h : SF E) (Y : ι → SF E) (t : ℝ), CS g → CS h → 1 ≤ t → (∀ x, |g x| ≤ t*w x) → (∀ x, |h x| ≤ t^2*w x) → (∀ x, ∑ a, Y a x^2 ≤ K) →
    2*∑ a, II (Y a*(f*dd (b a) g-g*dd (b a) f)) - ∑ a, II (Y a^2*(f*f)) ≤ 2*(ip g (Ham b W g) + ip h (Ham b W f)) + δ*t^2
lemma near {b : ι → E} (hb : Solv b) {W : SF E} {C} (hC : ∀ x, |W x| ≤ C) (B : Bot b W) {δ K : ℝ} (d0 : 0 < δ) (K0 : 0 ≤ K) :
    ∃ f w, Near b W f w δ K := by
  let O := 12+2*C+8*C^2
  obtain ⟨e, e0, e1, he⟩ := small (f := fun e => 3*e+e^2*K*O+e*O) (c := δ) (by fun_prop) (by simpa)
  --> e : ℝ;  e0 : 0 < e;  e1 : e < 1;  he : 3 * e + e ^ 2 * K * O + e * O < δ
  have C0 : 0 ≤ C := (abs_nonneg _).trans (hC 0)
  have O0 : 0 ≤ e^2*K*O+e*O := by positivity
  obtain ⟨f, hf, f1, l⟩ := weyl hb hC B (pow_pos e0 6)
  --> f : SF E;  hf : CS f;  f1 : ip f f = 1;  l : ip ((Ham b W) f) ((Ham b W) f) ≤ e ^ 6
  have e3 : e^3 ≤ e := pow_le_of_le_one e0.le e1.le (by simp)
  have e6 : e^6 ≤ e^2 := pow_le_pow_of_le_one e0.le e1.le (by simp)
  have e2 : e^2 ≤ 1 := by nlinarith
  have q : ip f (Ham b W f) ≤ e^3 := by
    have := ip_nn (Ham b W f-e^3•f)
    --> this : 0 ≤ ip ((Ham b W) f - e ^ 3 • f) ((Ham b W) f - e ^ 3 • f)
    simp only [ip3, ip4, ip5, ip6, f1, ip_comm _ f] at this
    --> this : 0 ≤ ip ((Ham b W) f) ((Ham b W) f) - e ^ 3 * ip f ((Ham b W) f) - e ^ 3 * (ip f ((Ham b W) f) - e ^ 3 * 1)
    exact le_of_mul_le_mul_left (a := e^3) (by linarith) (by positivity)
  let S := f*f+∑ a, dd (b a) f*dd (b a) f+∑ a, ∑ c, dd (b a) (dd (b c) f)*dd (b a) (dd (b c) f)
  have hS : CS S := by unfold S; /-> ⊢ CS (f * f + ∑ a, (dd (b a)) f * (dd (b a)) f + ∑ a, ∑ c, (dd (b a)) ((dd (b c)) f) * (dd (b a)) ((dd (b c)) f)) -/ csup
  have IS : II S ≤ O := by
    have h1 := II_le (f := (-C)•(f*f)) (g := W*(f*f)) (fun x => mul_le_mul_of_nonneg_right (abs_le.1 (hC x)).1 (mul_self_nonneg (f x)))
    --> h1 : II (-C • (f * f)) ≤ II (W * (f * f))
    rw [map_smul, ← ip, f1, smul_eq_mul] at h1
    --> h1 : -C * 1 ≤ II (W * (f * f))
    have h2 := ip_sq_le (W*f) f (C^2) (fun x => by rw [mul_ap, mul_pow, ← sq_abs]; gcongr; /-> x : E  ⊢ |W x| ≤ C -/ apply hC)
    --> h2 : ip (W * f) (W * f) ≤ C ^ 2 * ip f f
    have h3 : ∑ a, ∑ c, ip (dd (b a) (dd (b c) f)) (dd (b a) (dd (b c) f)) = 4*ip (Ham b W f-W*f) (Ham b W f-W*f) := by
      rw [Ham_eq, add_sub_cancel_right, ip5, ip6, ip7]
      --> ⊢ … = 4 * (-1 / 2 * (-1 / 2 * ∑ i, ip (∑ a, (dd (b a)) ((dd (b a)) f)) ((dd (b i)) ((dd (b i)) f))))
      simp only [ip_comm (∑ _, _), ip7, mul_sum]
      --> ⊢ … = ∑ x, ∑ i, 4 * (-1 / 2 * (-1 / 2 * ip ((dd (b x)) ((dd (b x)) f)) ((dd (b i)) ((dd (b i)) f))))
      refine sum_congr rfl fun a _ => sum_congr rfl fun c _ => ?_
      --> a : ι;  x✝¹ : a ∈ univ;  c : ι;  x✝ : c ∈ univ
      --> ⊢ … = 4 * (-1 / 2 * (-1 / 2 * ip ((dd (b a)) ((dd (b a)) f)) ((dd (b c)) ((dd (b c)) f))))
      rw [ip_d (b a) hf.d, ip_d (b c) hf.d]; simp only [dd_comm (b a) (b c)]; /-> ⊢ -ip ((dd (b c)) ((dd (b a)) ((dd (b a)) f))) ((dd (b c)) f) = 4 * (-1 / 2 * (-1 / 2 * -ip ((dd (b c)) ((dd (b a)) ((dd (b a)) f))) ((dd (b c)) f))) -/ ring
    have h4 := ip_nn (Ham b W f+W*f)
    --> h4 : 0 ≤ ip ((Ham b W) f + W * f) ((Ham b W) f + W * f)
    rw [ip_ham _ _ hf] at q
    --> q : 1 / 2 * ∑ a, ip ((dd (b a)) f) ((dd (b a)) f) + II (W * (f * f)) ≤ e ^ 3
    have : II S = ip f f+∑ a, ip (dd (b a) f) (dd (b a) f)+∑ a, ∑ c, ip (dd (b a) (dd (b c) f)) (dd (b a) (dd (b c) f)) := by simp [S, ip]
    simp only [ip1, ip2, ip3, ip4, f1, O] at h2 h3 h4 ⊢
    --> h2 : ip (W * f) (W * f) ≤ C ^ 2 * 1
    --> h3 : … = 4 * (ip ((Ham b W) f) ((Ham b W) f) - ip (W * f) ((Ham b W) f) - (ip ((Ham b W) f) (W * f) - ip (W * f) (W * f)))
    --> h4 : 0 ≤ ip ((Ham b W) f) ((Ham b W) f) + ip (W * f) ((Ham b W) f) + (ip ((Ham b W) f) (W * f) + ip (W * f) (W * f))
    --> ⊢ II S ≤ 12 + 2 * C + 8 * C ^ 2
    linarith
  have n1 (u : ι → ℝ) : 0 ≤ ∑ a, u a^2 := by positivity
  have n2 (u : ι → ι → ℝ) : 0 ≤ ∑ a, ∑ c, u a c^2 := by positivity
  have s1 (u : ι → ℝ) (a) : u a^2 ≤ ∑ a, u a^2 := single_le_sum (fun a _ => sq_nonneg (u a)) (mem_univ a)
  have eS (x) : S x = f x^2+∑ a, dd (b a) f x^2+∑ a, ∑ c, dd (b a) (dd (b c) f) x^2 := by simp [S, sq]
  refine ⟨f, fun x => √(S x), hf, f1, by linarith, fun x => abs_le_sqrt ?_, fun a x => abs_le_sqrt ?_, fun a c x => abs_le_sqrt ?_, ?_⟩
  --> x : E  ⊢ f x ^ 2 ≤ S x
  · grw [eS, ← n2, ← n1]; /-> ⊢ f x ^ 2 ≤ f x ^ 2 + 0 + 0 -/ simp
  --> a : ι;  x : E  ⊢ ((dd (b a)) f) x ^ 2 ≤ S x
  · grw [eS, ← n2, ← s1 _ a, ← sq_nonneg (f x)]; /-> ⊢ ((dd (b a)) f) x ^ 2 ≤ 0 + ((dd (b a)) f) x ^ 2 + 0 -/ simp
  --> a c : ι;  x : E  ⊢ ((dd (b a)) ((dd (b c)) f)) x ^ 2 ≤ S x
  · rw [eS]; refine le_add_of_nonneg_of_le (by positivity) (le_trans ?_ (single_le_sum (fun _ _ => n1 _) (mem_univ a)))
    --> ⊢ ((dd (b a)) ((dd (b c)) f)) x ^ 2 ≤ ∑ a_1, ((dd (b a)) ((dd (b a_1)) f)) x ^ 2
    grw [← s1 _ c]
  --> ⊢ ∀ (g h : SF E) (Y : ι → SF E) (t : ℝ), CS g → CS h → 1 ≤ t → (∀ (x : E), |g x| ≤ t * √(S x)) → (∀ (x : E), |h x| ≤ t ^ 2 * √(S x)) → (∀ (x : E), ∑ a, (Y a) x ^ 2 ≤ K) → 2 * ∑ a, II (Y a * (f * (dd (b a)) g - g * (dd (b a)) f)) - ∑ a, II (Y a ^ 2 * (f * f)) ≤ 2 * (ip g ((Ham b W) g) + ip h ((Ham b W) f)) + δ * t ^ 2
  intro g h Y t hg hh t1 bg bh bY
  --> g h : SF E;  Y : ι → SF E;  t : ℝ;  hg : CS g;  hh : CS h;  t1 : 1 ≤ t
  --> bg : ∀ (x : E), |g x| ≤ t * √(S x);  bh : ∀ (x : E), |h x| ≤ t ^ 2 * √(S x)
  --> bY : ∀ (x : E), ∑ a, (Y a) x ^ 2 ≤ K
  have bd (g : SF E) (hg : CS g) (t) (H : ∀ x, |g x| ≤ t*√(S x)) : ip g g ≤ t^2*O := by
    grw [← IS, ← smul_eq_mul, ← map_smul]
    --> ⊢ ip g g ≤ II (t ^ 2 • S)
    refine II_le fun x => ?_
    --> x : E  ⊢ (g * g) x ≤ (t ^ 2 • S) x
    have := pow_le_pow_left₀ (abs_nonneg _) (H x) 2
    --> this : |g x| ^ 2 ≤ (t * √(S x)) ^ 2
    rwa [sq_abs, mul_pow, sq_sqrt (by rw [eS]; positivity), sq] at this
  have h1 := diamag B.1 hf (hg.smul (c := e)) (fun a => e•Y a)
  --> h1 : 0 ≤ 1 / 2 * ∑ a, II (((dd (b a)) f + e • Y a * e • g) * ((dd (b a)) f + e • Y a * e • g) + ((dd (b a)) (e • g) - e • Y a * f) * ((dd (b a)) (e • g) - e • Y a * f)) + II (W * (f * f + e • g * e • g))
  have this (a) : (dd (b a) f + e•Y a*e•g)*(dd (b a) f + e•Y a*e•g) + (dd (b a) (e•g) - e•Y a*f)*(dd (b a) (e•g) - e•Y a*f)
     = dd (b a) f*dd (b a) f + e^2•(dd (b a) g*dd (b a) g + Y a^2*(f*f) - (2:ℝ)•(Y a*(f*dd (b a) g-g*dd (b a) f))) + e^4•(Y a^2*(g*g)) := by
    ext; simp; /-> x✝ : E  ⊢ (long) -/ ring
  simp only [this] at h1
  --> h1 : 0 ≤ 1 / 2 * ∑ x, II ((dd (b x)) f * (dd (b x)) f + e ^ 2 • ((dd (b x)) g * (dd (b x)) g + Y x ^ 2 * (f * f) - 2 • (Y x * (f * (dd (b x)) g - g * (dd (b x)) f))) + e ^ 4 • (Y x ^ 2 * (g * g))) + II (W * (f * f + e • g * e • g))
  simp only [mul_add W, smul_mul_assoc, mul_smul_comm, map_add, map_sub, map_smul, smul_eq_mul, sum_add_distrib, sum_sub_distrib, ← mul_sum] at h1
  --> h1 : 0 ≤ 1 / 2 * (∑ x, II ((dd (b x)) f * (dd (b x)) f) + e ^ 2 * (∑ x, II ((dd (b x)) g * (dd (b x)) g) + ∑ x, II (Y x ^ 2 * (f * f)) - 2 * ∑ i, II (Y i * (f * (dd (b i)) g - g * (dd (b i)) f))) + e ^ 4 * ∑ i, II (Y i ^ 2 * (g * g))) + (II (W * (f * f)) + e * (e * II (W * (g * g))))
  have h2 : ∑ a, II (Y a^2*(g*g)) ≤ K*(t^2*O) := by
    grw [← bd g hg t bg, ← map_sum, ← sum_mul, ip, ← smul_eq_mul K, ← map_smul]
    --> ⊢ II ((∑ i, Y i ^ 2) * (g * g)) ≤ II (K • (g * g))
    exact II_le fun x => mul_le_mul_of_nonneg_right (by simpa using bY x : (∑ a, Y a^2) x ≤ K) (mul_self_nonneg (g x))
  have h3 : -2*ip h (Ham b W f) ≤ (e+e*O)*t^2 := by
    have := ip_nn (e•h+t^2•Ham b W f)
    --> this : 0 ≤ ip (e • h + t ^ 2 • (Ham b W) f) (e • h + t ^ 2 • (Ham b W) f)
    simp only [ip1, ip2, ip5, ip6, ip_comm _ h] at this
    --> this : 0 ≤ e * (e * ip h h + t ^ 2 * ip h ((Ham b W) f)) + t ^ 2 * (e * ip h ((Ham b W) f) + t ^ 2 * ip ((Ham b W) f) ((Ham b W) f))
    refine le_of_mul_le_mul_left (a := e*t^2) ?_ (by positivity)
    --> ⊢ e * t ^ 2 * (-2 * ip h ((Ham b W) f)) ≤ e * t ^ 2 * ((e + e * O) * t ^ 2)
    linear_combination this + e^2*bd h hh _ bh + t^4*(l.trans e6)
  have t2 : 1 ≤ t^2 := one_le_pow₀ t1
  rw [ip_ham _ _ hf] at q
  --> q : 1 / 2 * ∑ a, ip ((dd (b a)) f) ((dd (b a)) f) + II (W * (f * f)) ≤ e ^ 3
  rw [ip_ham _ _ hg]
  --> ⊢ … ≤ 2 * (1 / 2 * ∑ a, ip ((dd (b a)) g) ((dd (b a)) g) + II (W * (g * g)) + ip h ((Ham b W) f)) + δ * t ^ 2
  unfold ip at *
  --> f1 : II (f * f) = 1;  l : II ((Ham b W) f * (Ham b W) f) ≤ e ^ 6
  --> q : 1 / 2 * ∑ a, II ((dd (b a)) f * (dd (b a)) f) + II (W * (f * f)) ≤ e ^ 3
  --> bd : ∀ (g : SF E), CS g → ∀ (t : ℝ), (∀ (x : E), |g x| ≤ t * √(S x)) → II (g * g) ≤ t ^ 2 * O
  --> h3 : -2 * II (h * (Ham b W) f) ≤ (e + e * O) * t ^ 2
  --> ⊢ … ≤ 2 * (1 / 2 * ∑ a, II ((dd (b a)) g * (dd (b a)) g) + II (W * (g * g)) + II (h * (Ham b W) f)) + δ * t ^ 2
  refine le_of_mul_le_mul_left (a := e^2) ?_ (by positivity)
  --> ⊢ e ^ 2 * (… - ∑ a, II (Y a ^ 2 * (f * f))) ≤ e ^ 2 * (… + δ * t ^ 2)
  linear_combination 2*h1+e^4*h2+e^2*h3+2*q+2*e^3*t2+e^2*t^2*he.le
end WC
end

/-! ## The Coulomb kernel and the background -/
set_option maxHeartbeats 1000000
open MeasureTheory Filter Topology Real Finset
noncomputable section
namespace WC
section
variable {T Y : Type} [MeasurableSpace T] [MeasurableSpace Y] {ν : Measure T} {μ : Measure Y} {f g : T → ℝ} {a b : ℝ}
/-- `f` is integrable with integral `a`. -/
def HI (ν : Measure T) (f : T → ℝ) (a : ℝ) := Integrable f ν ∧ ∫ t, f t ∂ν = a
lemma HI.add (h : HI ν f a) (k : HI ν g b) : HI ν (fun t => f t+g t) (a+b) := ⟨h.1.add k.1, by rw [integral_add h.1 k.1, h.2, k.2]⟩
lemma HI.sub (h : HI ν f a) (k : HI ν g b) : HI ν (fun t => f t-g t) (a-b) := ⟨h.1.sub k.1, by rw [integral_sub h.1 k.1, h.2, k.2]⟩
lemma HI.mul (h : HI ν f a) (c : ℝ) : HI ν (fun t => c*f t) (c*a) := ⟨h.1.const_mul c, by rw [integral_const_mul, h.2]⟩
lemma HI.sum {ι : Type} (s : Finset ι) {f : ι → T → ℝ} {a : ι → ℝ} (h : ∀ i ∈ s, HI ν (f i) (a i)) :
    HI ν (fun t => ∑ i ∈ s, f i t) (∑ i ∈ s, a i) := …  -- left out, as it's much like another proof
lemma HI.cg (h : HI ν f a) (e : ∀ t, f t = g t) (k : a = b) : HI ν g b := funext e ▸ k ▸ h
lemma int_bd {w : T → ℝ} {C} (hw : Integrable w ν) (m : Measurable f) (h : ∀ t, |f t| ≤ C) : Integrable (fun t => w t*f t) ν :=
  hw.mul_bdd m.aestronglyMeasurable (ae_of_all _ h)
variable [SFinite ν] [SFinite μ]
lemma fub {w : T → ℝ} {B F : Y → ℝ} {G : T → Y → ℝ} {C} (hw : Integrable w ν) (hB : Integrable B μ)
    (h : ∀ y, ∫ t, w t*G t y ∂ν = F y) (m : Measurable fun p : T×Y => G p.1 p.2) (bd : ∀ t y, |G t y| ≤ C) :
    HI ν (fun t => w t*∫ y, B y*G t y ∂μ) (∫ y, B y*F y ∂μ) := by
  have := int_bd (hw.mul_prod hB) m fun _ => bd _ _
  --> this : Integrable (fun t => w t.1 * B t.2 * G t.1 t.2) (ν.prod μ)
  refine HI.cg ⟨this.integral_prod_left, integral_integral_swap this⟩ (fun t => ?_) ?_
  --> t : T
  --> ⊢ ∫ (y : Y), w (t, y).1 * B (t, y).2 * G (t, y).1 (t, y).2 ∂μ = w t * ∫ (y : Y), B y * G t y ∂μ
  · simp [mul_assoc, integral_const_mul]
  --> ⊢ ∫ (y : Y), ∫ (x : T), w (x, y).1 * B (x, y).2 * G (x, y).1 (x, y).2 ∂ν ∂μ = ∫ (y : Y), B y * F y ∂μ
  · simp only [← h, ← integral_const_mul, mul_assoc, mul_left_comm]
def Qf (μ : Measure Y) (B : Y → ℝ) (L : Y → Space) {N} (x : Fin N → Space) (f : Space → ℝ) :=
  ∑ i, ∑ j, f (x i-x j) - 2*∑ i, ∫ y, B y*f (x i-L y) ∂μ + ∫ y, B y*∫ z, B z*f (L y-L z) ∂μ ∂μ
lemma Qf_int {w : T → ℝ} {B : Y → ℝ} {L} {F : Space → ℝ} {G : T → Space → ℝ} (hw : Integrable w ν) (hB : Integrable B μ) (mB : Measurable B) (hL : Measurable L)
    (h : ∀ y, ∫ t, w t*G t y ∂ν = F y) (m : Measurable (Function.uncurry G)) (bd : ∀ t y, |G t y| ≤ 1) {N} (x : Fin N → Space) :
    HI ν (fun t => w t*Qf μ B L x (G t)) (Qf μ B L x F) := by
  have h1 := HI.sum univ fun i _ => HI.sum univ fun j _ => ⟨int_bd hw (by fun_prop) fun _ => bd _ _, h (x i-x j)⟩
  --> h1 : HI ν (fun t => ∑ i, ∑ i_1, w t * G t (x i - x i_1)) (∑ i, ∑ i_1, F (x i - x i_1))
  have k (r : Space) := fub hw hB (fun y => h (r-L y)) (by fun_prop) fun _ _ => bd _ _
  --> k : ∀ (r : Space), HI ν (fun t => w t * ∫ (y : Y), B y * G t (r - L y) ∂μ) (∫ (y : Y), B y * F (r - L y) ∂μ)
  have h3 := fub (C := ∫ y, |B y| ∂μ) hw hB (fun y => (k (L y)).2)
    (StronglyMeasurable.integral_prod_right (Measurable.stronglyMeasurable (by fun_prop))).measurable
    (fun t y => norm_integral_le_of_norm_le (G := ℝ) hB.abs (ae_of_all _ fun _ => by grw [norm_eq_abs, abs_mul, bd, mul_one]))
  --> h3 : HI ν (fun t => w t * ∫ (y : Y), B y * ∫ (y_1 : Y), B y_1 * G t (L y - L y_1) ∂μ ∂μ) (∫ (y : Y), B y * ∫ (y_1 : Y), B y_1 * F (L y - L y_1) ∂μ ∂μ)
  exact ((h1.sub ((HI.sum univ fun i _ => k (x i)).mul 2)).add h3).cg (fun t => by simp only [Qf, ← mul_sum]; ring) rfl
end
def dot (k r : Space) := k 0*r 0+k 1*r 1
lemma dot_self (r : Space) : dot r r = ‖r‖^2 := by rw [EuclideanSpace.norm_sq_eq]; simp [dot, sq]
lemma dot_nn (r) : 0 ≤ dot r r := by rw [dot_self]; /-> ⊢ 0 ≤ ‖r‖ ^ 2 -/ positivity
lemma dot_sub (k r s) : dot k (r-s) = dot k r-dot k s := by simp [dot]; ring
@[simp] lemma dot_zero (k) : dot k 0 = 0 := by simp [dot]
lemma gauss2 {b : ℝ} (h : 0 < b) : HI volume (fun r : Space => exp (-b*‖r‖^2)) (π/b) := by
  have : ∫ r : Space, exp (-b*‖r‖^2) = π/b := by rw [GaussianFourier.integral_rexp_neg_mul_sq_norm h]; /-> ⊢ (π / b) ^ (↑(Module.finrank ℝ Space) / 2) = π / b -/ simp
  exact ⟨.of_integral_ne_zero (by rw [this]; positivity), this⟩
def Gt (t : ℝ) (r : Space) := 2/√π*exp (-‖r‖^2*t^2)
def Lk (a : ℝ) (r : Space) := ∫ t in Set.Ioc 0 a, Gt t r
def Kk (a : ℝ) (r : Space) := 1/‖r‖ - Lk a r
lemma Gt_pos (t r) : 0 < Gt t r := by unfold Gt; /-> ⊢ 0 < 2 / √π * rexp (-‖r‖ ^ 2 * t ^ 2) -/ positivity
lemma Gt_ioc (r a b) : IntegrableOn (Gt · r) (Set.Ioc a b) := Continuous.integrableOn_Ioc (by unfold Gt; /-> ⊢ Continuous fun x => 2 / √π * rexp (-‖r‖ ^ 2 * x ^ 2) -/ fun_prop)
lemma Gt_int {r} (h : r ≠ 0) : Integrable (Gt · r) := (integrable_exp_neg_mul_sq (by positivity)).const_mul _
@[fun_prop] lemma Lk_cont (a) : Continuous (Lk a) := by
  unfold Lk; simp only [← integral_Icc_eq_integral_Ioc]
  --> ⊢ Continuous fun r => ∫ (t : ℝ) in Set.Icc 0 a, Gt t r
  exact continuous_parametric_integral_of_continuous (by unfold Gt; fun_prop) isCompact_Icc
@[fun_prop] lemma Kk_meas (a) : Measurable (Kk a) := by unfold Kk; /-> ⊢ Measurable fun r => 1 / ‖r‖ - Lk a r -/ fun_prop
lemma Kk_eq {a r} (ha : 0 ≤ a) (h : r ≠ 0) : Kk a r = ∫ t in Set.Ioi a, Gt t r := by
  have : ∫ t in Set.Ioi 0, Gt t r = 1/‖r‖ := by
    simp only [Gt, integral_const_mul, integral_gaussian_Ioi]; simp; /-> ⊢ √π / ‖r‖ / √π = ‖r‖⁻¹ -/ field_simp
  rw [Kk, ← this, ← Set.Ioc_union_Ioi_eq_Ioi ha, setIntegral_union Set.Ioc_disjoint_Ioi_same measurableSet_Ioi (Gt_ioc ..) (Gt_int h).integrableOn, Lk]; /-> ⊢ ((∫ (x : ℝ) in Set.Ioc 0 a, Gt x r) + ∫ (x : ℝ) in Set.Ioi a, Gt x r) - ∫ (t : ℝ) in Set.Ioc 0 a, Gt t r = ∫ (t : ℝ) in Set.Ioi a, Gt t r -/ ring
lemma Kk_nn {a r} (ha : 0 ≤ a) (h : r ≠ 0) : 0 ≤ Kk a r := Kk_eq ha h ▸ integral_nonneg fun _ => (Gt_pos ..).le
lemma inv_sq_int {a : ℝ} (ha : 0 < a) : HI (volume.restrict (Set.Ioi a)) (fun t => 1/t^2) (1/a) := by
  refine HI.cg ⟨integrableOn_Ioi_rpow_of_lt (a := -2) (by norm_num) ha, integral_Ioi_rpow_of_lt (by norm_num) ha⟩ (fun t => ?_) ?_ <;> norm_num [rpow_neg_one]
lemma Kk_int {a} (ha : 0 < a) : HI volume (Kk a) (2*√π/a) := by
  have h : ∀ᵐ t ∂volume.restrict (Set.Ioi a), HI volume (Gt t) (2*√π*(1/t^2)) := by
    filter_upwards [ae_restrict_mem measurableSet_Ioi] with t ht
    --> t : ℝ;  ht : t ∈ Set.Ioi a
    have := ha.trans ht
    --> this : 0 < t
    exact ((gauss2 (pow_pos this 2)).mul (2/√π)).cg (fun _ => by unfold Gt; ring_nf) (by field_simp; /-> ⊢ π = √π ^ 2 -/ rw [sq_sqrt pi_pos.le])
  have k := (inv_sq_int ha).mul (2*√π)
  --> k : HI (volume.restrict (Set.Ioi a)) (fun t => 2 * √π * (1 / t ^ 2)) (2 * √π * (1 / a))
  have i : Integrable (Function.uncurry Gt) ((volume.restrict (Set.Ioi a)).prod volume) := by
    refine (integrable_prod_iff (Continuous.aestronglyMeasurable (by unfold Gt; fun_prop))).2 ⟨h.mono fun _ h => h.1, k.1.congr (h.mono fun t h => ?_)⟩
    --> t : ℝ;  h : HI volume (Gt t) (2 * √π * (1 / t ^ 2))
    --> ⊢ (fun t => 2 * √π * (1 / t ^ 2)) t = (fun x => ∫ (y : Space), ‖Function.uncurry Gt (x, y)‖) t
    simp [abs_of_pos (Gt_pos _ _), h.2]
  have e : Kk a =ᵐ[volume] _ := (Measure.ae_ne volume 0).mono fun r hr => Kk_eq ha.le hr
  --> e : Kk a =ᵐ[volume] fun r => ∫ (t : ℝ) in Set.Ioi a, Gt t r
  refine ⟨i.integral_prod_right.congr e.symm, ?_⟩
  --> ⊢ ∫ (t : Space), Kk a t = 2 * √π / a
  rw [integral_congr_ae e, ← integral_integral_swap i, integral_congr_ae (h.mono fun _ h => h.2), k.2]; /-> ⊢ 2 * √π * (1 / a) = 2 * √π / a -/ ring
abbrev R2 := Fin 2 → ℝ
def rho : ℝ := 1/(76.18*38.09*√3)
lemma rho_pos : 0 < rho := by unfold rho; positivity
def lat : R2 ≃L[ℝ] Space := LinearEquiv.toContinuousLinearEquiv
  { toFun := fun t => ∑ k, t k • edge k
    invFun := fun r => ![(r 0-r 1/√3)/76.18, r 1/√3/38.09]
    map_add' := fun _ _ => by simp; /-> ⊢ (x✝¹ 0 + x✝ 0) • edge 0 + (x✝¹ 1 + x✝ 1) • edge 1 = x✝¹ 0 • edge 0 + x✝¹ 1 • edge 1 + (x✝ 0 • edge 0 + x✝ 1 • edge 1) -/ module
    map_smul' := fun _ _ => by simp; /-> ⊢ (x✝¹ * x✝ 0) • edge 0 + (x✝¹ * x✝ 1) • edge 1 = x✝¹ • x✝ 0 • edge 0 + x✝¹ • x✝ 1 • edge 1 -/ module
    left_inv := fun _ => by ext i; fin_cases i <;> simp [edge] <;> field_simp; /-> ⊢ x✝ 0 * 76.18 + x✝ 1 * 38.09 - x✝ 1 * 38.09 = x✝ 0 * 76.18 -/ ring
    right_inv := fun _ => by ext i; fin_cases i <;> simp [edge] <;> field_simp; ring }
lemma lat_eq (t) : lat t = ∑ k, t k • edge k := rfl
lemma lat0 (t) : lat t 0 = 76.18*t 0+38.09*t 1 := by simp [lat_eq, edge]; /-> ⊢ t 0 * 76.18 + t 1 * 38.09 = 76.18 * t 0 + 38.09 * t 1 -/ ring
lemma lat1 (t) : lat t 1 = 38.09*√3*t 1 := by simp [lat_eq, edge]; /-> ⊢ t 1 * (38.09 * √3) = 38.09 * √3 * t 1 -/ ring
lemma lat_int (f : Space → ℝ) : ∫ t, f (lat t) = rho*∫ r, f r := by
  let M : Matrix (Fin 2) (Fin 2) ℝ := !![76.18,38.09;0,38.09*√3]
  have d : M.det = rho⁻¹ := by simp only [M, Matrix.det_fin_two_of, rho, one_div, inv_inv]; /-> ⊢ 76.18 * (38.09 * √3) - 38.09 * 0 = 76.18 * 38.09 * √3 -/ ring
  have e : ⇑lat = WithLp.toLp 2 ∘ Matrix.toLin' M := by
    ext t i; /-> t : R2;  i : Fin 2  ⊢ (lat t).ofLp i = ((WithLp.toLp 2 ∘ ⇑(Matrix.toLin' M)) t).ofLp i -/ fin_cases i <;> simp [lat0, lat1, M, Matrix.mulVec, dotProduct]
  have : volume.map lat = ENNReal.ofReal rho • volume := by
    rw [e, ← Measure.map_map (by fun_prop) (LinearMap.continuous_on_pi _).measurable, map_matrix_volume_pi_eq_smul_volume_pi (by simp [d, rho_pos.ne']),
      Measure.map_smul, (PiLp.volume_preserving_toLp _).map_eq, d, inv_inv, abs_of_pos rho_pos]
  have m : MeasurableEmbedding lat := lat.toHomeomorph.measurableEmbedding
  rw [← m.integral_map, this]; /-> ⊢ ∫ (y : Space), f y ∂ENNReal.ofReal rho • volume = rho * ∫ (r : Space), f r -/ simp [rho_pos.le]
def k0 (a : ℝ) := rho*(2*√π/a)
lemma k0_pos {a} (ha : 0 < a) : 0 < k0 a := by unfold k0 rho; /-> ⊢ 0 < 1 / (76.18 * 38.09 * √3) * (2 * √π / a) -/ positivity
lemma Kl_int {a} (ha : 0 < a) : HI volume (fun t => Kk a (lat t)) (k0 a) := by
  have : ∫ t, Kk a (lat t) = k0 a := by rw [lat_int, (Kk_int ha).2, k0]
  exact ⟨.of_integral_ne_zero (this ▸ (k0_pos ha).ne'), this⟩
lemma Kl_nn {a} (ha : 0 < a) : 0 ≤ᵐ[volume] fun t => Kk a (lat t) :=
  (Measure.ae_ne volume 0).mono fun r hr => Kk_nn ha.le (by simpa using hr)
abbrev Sq (n : ℕ) := Set.Icc (0:R2) fun _ => n
lemma Sq_vol (n) : volume.real (Sq n) = n^2 := by simp [Measure.real, volume_Icc_pi]
instance (n) : IsFiniteMeasure (volume.restrict (Sq n)) := isFiniteMeasure_restrict.2 measure_Icc_lt_top.ne
def pot (a n r) := ∫ t in Sq n, Kk a (r-lat t)
lemma pot_eq (a n p) : pot a n (lat p) = ∫ t in (p-·)⁻¹' Sq n, Kk a (lat t) := by
  rw [pot, ← (Measure.measurePreserving_sub_left volume p).setIntegral_preimage_emb (measurableEmbedding_subLeft p)]; /-> ⊢ ∫ (x : R2) in (fun t => p - t) ⁻¹' Sq n, Kk a (lat p - lat (p - x)) = … -/ simp
@[fun_prop] lemma pot_meas (a n) : Measurable (pot a n) :=
  (StronglyMeasurable.integral_prod_right (Measurable.stronglyMeasurable (by fun_prop))).measurable
lemma pot_bd {a} (ha : 0 < a) (n r) : 0 ≤ pot a n r ∧ pot a n r ≤ k0 a := by
  obtain ⟨p, rfl⟩ := lat.surjective r
  --> p : R2  ⊢ 0 ≤ pot a n (lat p) ∧ pot a n (lat p) ≤ k0 a
  rw [pot_eq, ← (Kl_int ha).2]
  --> ⊢ 0 ≤ ∫ (t : R2) in (fun x => p - x) ⁻¹' Sq n, Kk a (lat t) ∧ ∫ (t : R2) in (fun x => p - x) ⁻¹' Sq n, Kk a (lat t) ≤ ∫ (t : R2), (fun t => Kk a (lat t)) t
  exact ⟨setIntegral_nonneg_of_ae (Kl_nn ha), setIntegral_le_integral (Kl_int ha).1 (Kl_nn ha)⟩
lemma pot_abs {a} (ha : 0 < a) (n r) : |pot a n r| ≤ k0 a := (abs_of_nonneg (pot_bd ha n r).1).trans_le (pot_bd ha n r).2
lemma pot_int {a} (ha : 0 < a) (n) : IntegrableOn (fun t => pot a n (lat t)) (Sq n) :=
  Integrable.of_bound (Measurable.aestronglyMeasurable (by fun_prop)) _ (ae_of_all _ fun _ => pot_abs ha _ _)
lemma pot_far {a ε : ℝ} (ha : 0 < a) (he : 0 < ε) : ∃ R : ℕ, ∀ (n : ℕ) (p : R2),
    ((∀ i, R ≤ p i ∧ p i+R ≤ n) → k0 a-ε ≤ pot a n (lat p)) ∧ ((∃ i, n/2+R < |p i-n/2|) → pot a n (lat p) ≤ ε) := by
  have K := Kl_int ha
  --> K : HI volume (fun t => Kk a (lat t)) (k0 a)
  obtain ⟨R, h⟩ := (((aecover_closedBall (x := (0:R2)) tendsto_natCast_atTop_atTop).integral_tendsto_of_countably_generated K.1).eventually_const_lt (u := k0 a-ε) (by linarith [K.2])).exists
  --> R : ℕ;  h : k0 a - ε < ∫ (x : R2) in Metric.closedBall 0 ↑R, Kk a (lat x) ∂volume
  refine ⟨R, fun n p => ?_⟩
  --> n : ℕ;  p : R2
  have m (t : R2) (ht : t ∈ Metric.closedBall 0 R) (i) : -(R:ℝ) ≤ t i ∧ t i ≤ R := abs_le.1 ((norm_le_pi_norm t i).trans (by simpa using ht))
  rw [pot_eq]; constructor
  --> ⊢ (∀ (i : Fin 2), ↑R ≤ p i ∧ p i + ↑R ≤ ↑n) → k0 a - ε ≤ ∫ (t : R2) in (fun x => p - x) ⁻¹' Sq n, Kk a (lat t)
  · refine fun H => h.le.trans (setIntegral_mono_set K.1.integrableOn (ae_restrict_of_ae (Kl_nn ha)) (ae_of_all _ fun t ht => ?_))
    --> H : ∀ (i : Fin 2), ↑R ≤ p i ∧ p i + ↑R ≤ ↑n;  t : R2;  ht : Metric.closedBall 0 (↑R) t
    --> ⊢ ((fun x => p - x) ⁻¹' Sq n) t
    constructor <;> intro i <;> dsimp <;> linarith [H i, m t ht i]
  --> ⊢ (∃ i, ↑n / 2 + ↑R < |p i - ↑n / 2|) → ∫ (t : R2) in (fun x => p - x) ⁻¹' Sq n, Kk a (lat t) ≤ ε
  · rintro ⟨i, H⟩
    --> i : Fin 2;  H : ↑n / 2 + ↑R < |p i - ↑n / 2|
    refine (setIntegral_mono_set (t := (Metric.closedBall 0 R)ᶜ) K.1.integrableOn (ae_restrict_of_ae (Kl_nn ha)) (ae_of_all _ fun t k ht => ?_)).trans ?_
    --> t : R2;  k : ((fun x => p - x) ⁻¹' Sq n) t;  ht : t ∈ Metric.closedBall 0 ↑R  ⊢ False
    · have h1 := k.1 i; have h2 := k.2 i; dsimp at h1 h2
      --> h1 : 0 ≤ p i - t i;  h2 : p i - t i ≤ ↑n
      rcases lt_abs.1 H with H | H <;> linarith [m t ht i]
    --> ⊢ ∫ (x : R2) in (Metric.closedBall 0 ↑R)ᶜ, Kk a (lat x) ≤ ε
    · rw [setIntegral_compl measurableSet_closedBall K.1]; /-> ⊢ (∫ (x : R2), Kk a (lat x)) - ∫ (x : R2) in Metric.closedBall 0 ↑R, Kk a (lat x) ≤ ε -/ linarith [K.2]
lemma ev_sq (R : ℕ) {c d : ℝ} (h : d < c) : ∀ᶠ n : ℕ in atTop, 2*R < n ∧ n^2*d ≤ (n-2*R)^2*c := by
  have := ((((tendsto_const_div_atTop_nhds_zero_nat (2*R:ℝ)).const_sub 1).pow 2).mul_const c).eventually_const_lt (u := d) (by simpa)
  --> this : ∀ᶠ (a : ℕ) in atTop, d < (1 - 2 * ↑R / ↑a) ^ 2 * c
  filter_upwards [this, eventually_gt_atTop (2*R)] with n h k
  --> n : ℕ;  h : d < (1 - 2 * ↑R / ↑n) ^ 2 * c;  k : 2 * R < n
  have : 0 < n := by omega
  exact ⟨k, by grw [h]; apply le_of_eq; /-> ⊢ ↑n ^ 2 * ((1 - 2 * ↑R / ↑n) ^ 2 * c) = (↑n - 2 * ↑R) ^ 2 * c -/ field_simp⟩
def bb (a n) := ∫ t in Sq n, pot a n (lat t)
lemma bb_le {a} (ha : 0 < a) (n) : bb a n ≤ n^2*k0 a :=
  (integral_mono (pot_int ha n) (integrable_const _) fun _ => (pot_bd ha _ _).2).trans (by simp [Sq_vol])
lemma bb_ge {a ε : ℝ} (ha : 0 < a) (he : 0 < ε) : ∀ᶠ n : ℕ in atTop, n^2*(k0 a-2*ε) ≤ bb a n := by
  obtain ⟨R, h⟩ := pot_far ha he
  --> R : ℕ
  --> h : ∀ (n : ℕ) (p : R2), ((∀ (i : Fin 2), ↑R ≤ p i ∧ p i + ↑R ≤ ↑n) → k0 a - ε ≤ pot a n (lat p)) ∧ ((∃ i, ↑n / 2 + ↑R < |p i - ↑n / 2|) → pot a n (lat p) ≤ ε)
  filter_upwards [ev_sq R (by linarith : k0 a-2*ε < k0 a-ε)] with n ⟨h1, h2⟩
  --> n : ℕ;  h1 : 2 * R < n;  h2 : ↑n ^ 2 * (k0 a - 2 * ε) ≤ (↑n - 2 * ↑R) ^ 2 * (k0 a - ε)
  have h1 : (2*R:ℝ) < n := mod_cast h1
  have s : Set.Icc (α := R2) (fun _ => R) (fun _ => n-R) ⊆ Sq n := Set.Icc_subset_Icc (fun _ => by simp) fun _ => by simp
  refine le_trans (le_trans (h2.trans ?_) (setIntegral_ge_of_const_le_real measurableSet_Icc measure_Icc_lt_top.ne
    (fun p hp => (h n p).1 fun i => ⟨hp.1 i, le_sub_iff_add_le.1 (hp.2 i)⟩) ((pot_int ha n).mono_set s)))
    (setIntegral_mono_set (pot_int ha n) (ae_of_all _ fun _ => (pot_bd ha _ _).1) (ae_of_all _ s))
  --> ⊢ (↑n - 2 * ↑R) ^ 2 * (k0 a - ε) ≤ (k0 a - ε) * volume.real (Set.Icc (fun i => ↑R) fun i => ↑n - ↑R)
  rw [Measure.real, volume_Icc_pi_toReal fun _ => by linarith]; simp; /-> ⊢ (↑n - 2 * ↑R) ^ 2 * (k0 a - ε) ≤ (k0 a - ε) * (↑n - ↑R - ↑R) ^ 2 -/ linarith
abbrev XX (N : ℕ) := Fin N → Space
instance (N) : (volume : Measure (XX N)).IsAddHaarMeasure := Measure.pi.isAddHaarMeasure _
def QB (n) {N} (x : XX N) := Qf (volume.restrict (Sq n)) (fun _ => 1) lat x
lemma QB_Lk (a n) {N} (x : XX N) : QB n x (Lk a) = ∫ t in Set.Ioc 0 a, 2/√π*QB n x fun r => exp (-‖r‖^2*t^2) :=
  (Qf_int (ν := volume.restrict (Set.Ioc 0 a)) (G := fun t r => exp (-‖r‖^2*t^2)) (integrable_const (2/√π)) (integrable_const _) measurable_const (by fun_prop) (fun _ => rfl) (by fun_prop)
    (fun _ _ => by simp; positivity) x).2.symm
lemma lpot_cont (a n) : Continuous fun r => ∫ t in Sq n, Lk a (r-lat t) :=
  continuous_parametric_integral_of_continuous (by fun_prop) isCompact_Icc
lemma coulomb_eq {a} (ha : 0 < a) (n) {N} (x : XX N) : coulomb n x =
    1/2*∑ i, ∑ j ∈ univ.erase i, Kk a (x i-x j) - ∑ i, pot a n (x i) + (bb a n/2 + QB n x (Lk a)/2 - N*(a/√π)) := by
  have h1 (r) : background n r = pot a n r + ∫ t in Sq n, Lk a (r-lat t) := by
    obtain ⟨p, rfl⟩ := lat.surjective r
    --> p : R2  ⊢ background n (lat p) = pot a n (lat p) + ∫ (t : R2) in Sq n, Lk a (lat p - lat t)
    rw [pot, ← integral_add (by simpa using ((Kl_int ha).1.comp_sub_left p).restrict) (Continuous.integrableOn_Icc (by fun_prop))]
    --> ⊢ background n (lat p) = ∫ (a_1 : R2) in Set.Icc 0 fun x => ↑n, Kk a (lat p - lat a_1) + Lk a (lat p - lat a_1)
    simp only [Kk, sub_add_cancel]; /-> ⊢ background n (lat p) = ∫ (a : R2) in Set.Icc 0 fun x => ↑n, 1 / ‖lat p - lat a‖ -/ rfl
  have h2 : ∑ i, ∑ j, 1/‖x i-x j‖ = 2*∑ i, ∑ j ∈ Iio i, 1/‖x i-x j‖ := by
    simp only [← filter_gt_eq_Iio, sum_filter, two_mul]
    --> ⊢ ∑ i, ∑ j, 1 / ‖x i - x j‖ = (∑ x_1, ∑ a, if a < x_1 then 1 / ‖x x_1 - x a‖ else 0) + ∑ x_1, ∑ a, if a < x_1 then 1 / ‖x x_1 - x a‖ else 0
    conv_rhs => rhs; rw [sum_comm]
    --> ⊢ ∑ i, ∑ j, 1 / ‖x i - x j‖ = … + ∑ y, ∑ x_1, if y < x_1 then 1 / ‖x x_1 - x y‖ else 0
    simp only [← sum_add_distrib]
    --> ⊢ ∑ i, ∑ j, 1 / ‖x i - x j‖ = ∑ x_1, ∑ x_2, ((if x_2 < x_1 then 1 / ‖x x_1 - x x_2‖ else 0) + if x_1 < x_2 then 1 / ‖x x_2 - x x_1‖ else 0)
    refine sum_congr rfl fun i _ => sum_congr rfl fun j _ => ?_
    --> i : Fin N;  x✝¹ : i ∈ univ;  j : Fin N;  x✝ : j ∈ univ
    --> ⊢ 1 / ‖x i - x j‖ = (if j < i then 1 / ‖x i - x j‖ else 0) + if i < j then 1 / ‖x j - x i‖ else 0
    rcases lt_trichotomy i j with h | h | h <;> simp [h, norm_sub_rev, le_of_lt, not_lt_of_gt]
  have h3 : Lk a 0 = a*(2/√π) := by simp [Lk, Gt, ha.le]
  simp only [coulomb, h1, ← lat_eq]
  --> ⊢ ∑ i, ∑ j < i, 1 / ‖x i - x j‖ - ∑ x_1, (pot a n (x x_1) + ∫ (t : R2) in Sq n, Lk a (x x_1 - lat t)) + (∫ (t : Fin 2 → ℝ) in Set.Icc 0 fun x => ↑n, pot a n (lat t) + ∫ (t_1 : R2) in Sq n, Lk a (lat t - lat t_1)) / 2 = …
  rw [integral_add (pot_int ha n) (by exact ((lpot_cont a n).comp lat.continuous).integrableOn_Icc)]
  --> ⊢ … + ((∫ (a_1 : R2) in Sq n, pot a n (lat a_1)) + ∫ (a_1 : R2) (t : R2) in Sq n, Lk a (lat a_1 - lat t)) / 2 = …
  simp [QB, Qf, Kk, -one_div, h2, h3, sum_add_distrib, bb]; /-> ⊢ ∑ i, ∑ j < i, 1 / ‖x i - x j‖ - (∑ x_1, pot a n (x x_1) + ∑ x_1, …) + … = 1 / 2 * (2 * ∑ i, ∑ j < i, 1 / ‖x i - x j‖ - (∑ x_1, ∑ x_2, Lk a (x x_1 - x x_2) - ↑N * (a * (2 / √π)))) - ∑ x_1, pot a n (x x_1) + ((∫ (a_1 : R2) in Sq n, pot a n (lat a_1)) / 2 + ((∑ i, ∑ j, Lk a (x i - x j) - 2 * ∑ x_1, ∫ (t : R2) in Sq n, Lk a (x x_1 - lat t)) + ∫ (a_1 : R2) (t : R2) in Sq n, Lk a (lat a_1 - lat t)) / 2 - ↑N * (a / √π)) -/ ring
lemma pair_int {N} {i j : Fin N} (h : j ≠ i) {f : Space → ℝ} (hf : Integrable f) {g : XX N → ℝ} (c : Continuous g) (s : HasCompactSupport g) :
    Integrable fun x : XX N => f (x i-x j)*g x := by
  let T : XX N →ₗ[ℝ] XX N := .id - LinearMap.single ℝ _ i ∘ₗ LinearMap.proj j
  let T' : XX N →ₗ[ℝ] XX N := .id + LinearMap.single ℝ _ i ∘ₗ LinearMap.proj j
  have d : T.det ≠ 0 := left_ne_zero_of_mul_eq_one (b := T'.det) (by
    --> ⊢ LinearMap.det T * LinearMap.det T' = 1
    rw [← map_mul, show T*T' = 1 from LinearMap.ext fun x => by simp [T, T', h], map_one])
  obtain ⟨R, -, hR⟩ := s.exists_pos_le_norm
  --> R : ℝ;  hR : ∀ (x : XX N), R ≤ ‖x‖ → g x = 0
  obtain ⟨C, hC⟩ := c.bounded_above_of_compact_support s
  --> C : ℝ;  hC : ∀ (x : XX N), ‖g x‖ ≤ C
  let F (l) := if l = i then f else (Metric.ball 0 R).indicator 1
  have : Integrable (fun x : XX N => ∏ l, F l (x l)) (volume.map T) := by
    rw [Measure.map_linearMap_addHaar_eq_smul_addHaar _ d]
    --> ⊢ Integrable (fun x => ∏ l, F l (x l)) (ENNReal.ofReal |(LinearMap.det T)⁻¹| • volume)
    refine (Integrable.fintype_prod fun l => ?_).smul_measure (by simp)
    --> l : Fin N  ⊢ Integrable (F l) volume
    unfold F; split_ifs
    --> h✝ : l = i  ⊢ Integrable f volume
    exacts [hf, (integrableOn_const measure_ball_lt_top.ne).integrable_indicator measurableSet_ball]
  refine (int_bd (this.comp_measurable T.continuous_of_finiteDimensional.measurable) c.measurable hC).congr (ae_of_all _ fun x => ?_)
  --> x : XX N  ⊢ (fun t => ((fun x => ∏ l, F l (x l)) ∘ ⇑T) t * g t) x = (fun x => f (x i - x j) * g x) x
  rcases le_or_gt R ‖x‖ with k | k
  --> k : R ≤ ‖x‖
  · simp [hR x k]
  --> k : ‖x‖ < R
  dsimp; rw [Fintype.prod_eq_single i fun l hl => by simp [F, T, hl, (norm_le_pi_norm x l).trans_lt k]]
  --> ⊢ F i (T x i) * g x = f (x i - x j) * g x
  simp [F, T]
lemma ae_ne (N) : ∀ᵐ x : XX N, ∀ i j, j ≠ i → x i-x j ≠ 0 := by
  simp only [eventually_all]; intro i j h
  --> i j : Fin N;  h : j ≠ i  ⊢ ∀ᵐ (x : XX N), x i - x j ≠ 0
  have := Measure.addHaar_submodule volume (LinearMap.ker ((LinearMap.proj i : XX N →ₗ[ℝ] Space)-(LinearMap.proj j : XX N →ₗ[ℝ] Space))) (by
    --> ⊢ (LinearMap.proj i - LinearMap.proj j).ker ≠ ⊤
    obtain ⟨v, hv⟩ := exists_ne (0:Space)
    --> v : Space;  hv : v ≠ 0
    intro k
    --> k : (LinearMap.proj i - LinearMap.proj j).ker = ⊤  ⊢ False
    have this (x : XX N) : x i-x j = 0 := Submodule.eq_top_iff'.1 k x
    simpa [h, hv] using this (Pi.single i v))
  --> this : volume ↑(LinearMap.proj i - LinearMap.proj j).ker = 0
  exact measure_eq_zero_iff_ae_notMem.1 this
lemma coulomb_int (n) {N} {g : XX N → ℝ} (c : Continuous g) (s : HasCompactSupport g) : Integrable fun x => coulomb n x*g x := by
  simp only [coulomb_eq one_pos, add_mul, sub_mul (1/2*_:ℝ), mul_assoc, sum_mul]
  --> ⊢ Integrable (fun x => 1 / 2 * ∑ x_1, ∑ i ∈ univ.erase x_1, Kk 1 (x x_1 - x i) * g x - ∑ i, pot 1 n (x i) * g x + (bb 1 n / 2 + QB n x (Lk 1) / 2 - ↑N * (1 / √π)) * g x) volume
  refine .add (.sub (.const_mul (integrable_finset_sum _ fun i _ => integrable_finset_sum _ fun j h =>
    pair_int (ne_of_mem_erase h) (Kk_int one_pos).1 c s) _) (integrable_finset_sum _ fun i _ => ?_)) (Continuous.integrable_of_hasCompactSupport ?_ s.mul_left)
  --> i : Fin N;  x✝ : i ∈ univ  ⊢ Integrable (fun x => pot 1 n (x i) * g x) volume
  · exact (c.integrable_of_hasCompactSupport s).bdd_mul (Measurable.aestronglyMeasurable (by fun_prop)) (ae_of_all _ fun _ => pot_abs one_pos _ _)
  --> ⊢ Continuous fun x => (bb 1 n / 2 + QB n x (Lk 1) / 2 - ↑N * (1 / √π)) * g x
  · have : Continuous fun x : XX N => QB n x (Lk 1) := by
      simp only [QB, Qf, one_mul]
      --> ⊢ Continuous fun x => (∑ i, ∑ j, Lk 1 (x i - x j) - 2 * ∑ x_1, ∫ (y : R2) in Sq n, Lk 1 (x x_1 - lat y)) + ∫ (y : R2) (z : R2) in Sq n, Lk 1 (lat y - lat z)
      exact .add (.sub (by fun_prop) (.const_mul (continuous_finset_sum _ fun i _ => (lpot_cont 1 n).comp (continuous_apply i)) _)) continuous_const
    exact ((continuous_const.add (this.div_const _)).sub continuous_const).mul c
end WC
end

/-! ## Fourier transforms of Gaussian sums -/
set_option maxHeartbeats 400000
open MeasureTheory Filter Topology Real Finset
noncomputable section
namespace WC
def hp (b r : ℝ) : ℕ → ℂ
  | 0 => 1
  | 1 => 2*b*Complex.I*r
  | n+2 => 2*b*((n+1)*hp b r n+Complex.I*r*hp b r (n+1))
lemma ft1 {b : ℝ} (hb : 0 < b) (r : ℝ) (n : ℕ) :
    Integrable (fun x : ℝ => x^n*Complex.exp (-(1/(4*b))*x^2+Complex.I*r*x)) ∧
    ∫ x : ℝ, x^n*Complex.exp (-(1/(4*b))*x^2+Complex.I*r*x) = hp b r n*(√(4*π*b)*exp (-b*r^2):ℝ) := by
  let F (n : ℕ) (x : ℝ) := x^n*Complex.exp (-(1/(4*b))*x^2+Complex.I*r*x)
  have b0 : (b:ℂ) ≠ 0 := by simp [hb.ne']
  have i (n) : Integrable (F n) := by
    refine (integrable_rpow_mul_exp_neg_mul_sq (b := 1/(4*b)) (by positivity) (s := n) (by linarith [n.cast_nonneg (α := ℝ)])).mono
      (Continuous.aestronglyMeasurable (by unfold F; fun_prop)) (ae_of_all _ fun x => ?_)
    --> x : ℝ  ⊢ ‖F n x‖ ≤ ‖x ^ ↑n * rexp (-(1 / (4 * b)) * x ^ 2)‖
    simp [F, Complex.norm_exp, sq]
  have R (n : ℕ) : ∫ x, F (n+1) x = 2*b*(n*(∫ x, F (n-1) x)+Complex.I*r*∫ x, F n x) := by
    have j := (((i (n-1)).const_mul n).fun_add ((i n).const_mul (Complex.I*r))).const_mul (2*b)
    --> j : Integrable (fun x => 2 * ↑b * (↑n * F (n - 1) x + Complex.I * ↑r * F n x)) volume
    have := integral_eq_zero_of_hasDerivAt_of_integrable (fun x : ℝ => ?_) (j.sub (i (n+1))) ((i n).const_mul (2*b))
    --> this : ∫ (x : ℝ), ((fun x => 2 * ↑b * (↑n * F (n - 1) x + Complex.I * ↑r * F n x)) - F (n + 1)) x = 0
    · rw [integral_sub' j (i _), integral_const_mul, integral_add ((i _).const_mul _) ((i _).const_mul _)] at this
      --> this : 2 * ↑b * ((∫ (a : ℝ), ↑n * F (n - 1) a) + ∫ (a : ℝ), Complex.I * ↑r * F n a) - ∫ (a : ℝ), F (n + 1) a = 0
      simp only [integral_const_mul] at this; /-> this : 2 * ↑b * ((↑n * ∫ (a : ℝ), F (n - 1) a) + Complex.I * ↑r * ∫ (a : ℝ), F n a) - ∫ (a : ℝ), F (n + 1) a = 0 -/ linear_combination -this
    --> x : ℝ
    --> ⊢ HasDerivAt (fun x => 2 * ↑b * F n x) (((fun x => 2 * ↑b * (↑n * F (n - 1) x + Complex.I * ↑r * F n x)) - F (n + 1)) x) x
    refine (((hasDerivAt_pow n (x:ℂ)).fun_mul (((hasDerivAt_pow 2 (x:ℂ)).const_mul (-(1/(4*b:ℂ)))).fun_add
      ((hasDerivAt_id' (x:ℂ)).const_mul (Complex.I*r))).cexp).const_mul (2*b:ℂ)).comp_ofReal.congr_deriv ?_
    --> ⊢ 2 * ↑b * (↑n * ↑x ^ (n - 1) * Complex.exp (-(1 / (4 * ↑b)) * ↑x ^ 2 + Complex.I * ↑r * ↑x) + ↑x ^ n * (Complex.exp (-(1 / (4 * ↑b)) * ↑x ^ 2 + Complex.I * ↑r * ↑x) * (-(1 / (4 * ↑b)) * (↑2 * ↑x ^ (2 - 1)) + Complex.I * ↑r * 1))) = … x
    simp only [F, Pi.sub_apply]; generalize Complex.exp _ = e; field_simp; /-> e : ℂ  ⊢ 2 * e * (↑b * ↑n * ↑x ^ (n - 1) * 4 + ↑x ^ n * (-(↑2 * ↑x ^ (2 - 1)) + ↑b * 4 * Complex.I * ↑r)) = e * 4 * (2 * ↑b * (↑n * ↑x ^ (n - 1) + ↑x ^ n * Complex.I * ↑r) - ↑x ^ (n + 1)) -/ ring
  have z : ∫ x, F 0 x = (√(4*π*b)*exp (-b*r^2):ℝ) := by
    have := integral_cexp_quadratic (b := -(1/(4*b))) (by simpa) (Complex.I*r) 0
    --> this : ∫ (x : ℝ), Complex.exp (-(1 / (4 * ↑b)) * ↑x ^ 2 + Complex.I * ↑r * ↑x + 0) = (↑π / - -(1 / (4 * ↑b))) ^ (1 / 2) * Complex.exp (0 - (Complex.I * ↑r) ^ 2 / (4 * -(1 / (4 * ↑b))))
    simp only [add_zero] at this
    --> this : ∫ (x : ℝ), Complex.exp (-(1 / (4 * ↑b)) * ↑x ^ 2 + Complex.I * ↑r * ↑x) = …
    simp only [F, pow_zero, one_mul, this]
    --> ⊢ (↑π / - -(1 / (4 * ↑b))) ^ (1 / 2) * Complex.exp (0 - (Complex.I * ↑r) ^ 2 / (4 * -(1 / (4 * ↑b)))) = ↑(√(4 * π * b) * rexp (-b * r ^ 2))
    rw [sqrt_eq_rpow, Complex.ofReal_mul, Complex.ofReal_cpow (by positivity)]
    --> ⊢ … = ↑(4 * π * b) ^ ↑(1 / 2) * ↑(rexp (-b * r ^ 2))
    push_cast; congr 2 <;> field_simp; /-> ⊢ 0 - -(Complex.I ^ 2 * ↑r ^ 2 * ↑b) = -(↑r ^ 2 * ↑b) -/ simp
  refine ⟨i n, ?_⟩
  --> ⊢ ∫ (x : ℝ), ↑x ^ n * Complex.exp (-(1 / (4 * ↑b)) * ↑x ^ 2 + Complex.I * ↑r * ↑x) = hp b r n * ↑(√(4 * π * b) * rexp (-b * r ^ 2))
  change ∫ x, F n x = _
  --> ⊢ ∫ (x : ℝ), F n x = hp b r n * ↑(√(4 * π * b) * rexp (-b * r ^ 2))
  rw [← z]
  --> ⊢ ∫ (x : ℝ), F n x = hp b r n * ∫ (x : ℝ), F 0 x
  induction n using Nat.twoStepInduction with
  --> ⊢ ∫ (x : ℝ), F 0 x = hp b r 0 * ∫ (x : ℝ), F 0 x
  | zero => simp [hp]
  --> ⊢ ∫ (x : ℝ), F 1 x = hp b r 1 * ∫ (x : ℝ), F 0 x
  | one => rw [R 0, hp]; /-> ⊢ 2 * ↑b * ((↑0 * ∫ (x : ℝ), F (0 - 1) x) + Complex.I * ↑r * ∫ (x : ℝ), F 0 x) = 2 * ↑b * Complex.I * ↑r * ∫ (x : ℝ), F 0 x -/ ring
  --> h : ∫ (x : ℝ), F n x = hp b r n * ∫ (x : ℝ), F 0 x
  --> k : ∫ (x : ℝ), F (n + 1) x = hp b r (n + 1) * ∫ (x : ℝ), F 0 x
  --> ⊢ ∫ (x : ℝ), F (n + 2) x = hp b r (n + 2) * ∫ (x : ℝ), F 0 x
  | more n h k => rw [R, Nat.add_sub_cancel, h, k, hp]; push_cast; /-> ⊢ 2 * ↑b * ((↑n + 1) * (hp b r n * ∫ (x : ℝ), F 0 x) + Complex.I * ↑r * (hp b r (n + 1) * ∫ (x : ℝ), F 0 x)) = 2 * ↑b * ((↑n + 1) * hp b r n + Complex.I * ↑r * hp b r (n + 1)) * ∫ (x : ℝ), F 0 x -/ ring
lemma ft2 {b : ℝ} (hb : 0 < b) (r : Space) (m n : ℕ) :
    HI volume (fun k : Space => 1/(4*π*b)*exp (-(1/(4*b))*dot k k)*k 0^m*k 1^n*cos (dot k r)) ((hp b (r 0) m*hp b (r 1) n).re*exp (-b*dot r r)) := by
  have h (i : Fin 2) := ft1 hb (r i) (![m,n] i)
  --> h : ∀ (i : Fin 2), Integrable (fun x => ↑x ^ ![m, n] i * Complex.exp (-(1 / (4 * ↑b)) * ↑x ^ 2 + Complex.I * ↑(r.ofLp i) * ↑x)) volume ∧ ∫ (x : ℝ), ↑x ^ ![m, n] i * Complex.exp (-(1 / (4 * ↑b)) * ↑x ^ 2 + Complex.I * ↑(r.ofLp i) * ↑x) = hp b (r.ofLp i) (![m, n] i) * ↑(√(4 * π * b) * rexp (-b * r.ofLp i ^ 2))
  have P := PiLp.volume_preserving_ofLp (Fin 2)
  --> P : MeasurePreserving WithLp.ofLp volume volume
  have M : MeasurableEmbedding (WithLp.ofLp : Space → R2) := (MeasurableEquiv.toLp 2 R2).symm.measurableEmbedding
  let F (k : R2) := ∏ i, k i^(![m,n] i)*Complex.exp (-(1/(4*b))*k i^2+Complex.I*r i*k i)
  have i : Integrable F := Integrable.fintype_prod fun i => (h i).1
  have e : ∫ k, F k = _ := (integral_fintype_prod_volume_eq_prod fun i (x : ℝ) => x^(![m,n] i)*Complex.exp (-(1/(4*b))*x^2+Complex.I*r i*x)).trans (prod_congr rfl fun i _ => (h i).2)
  --> e : ∫ (k : R2), F k = ∏ i, hp b (r.ofLp i) (![m, n] i) * ↑(√(4 * π * b) * rexp (-b * r.ofLp i ^ 2))
  have : HI volume (fun k : Space => (F k).re) (∫ k, F k).re := ⟨(P.integrable_comp_emb M).2 i.re, (P.integral_comp M fun k => (F k).re).trans (integral_re i)⟩
  refine (this.mul (1/(4*π*b))).cg (fun k => ?_) ?_
  --> k : Space  ⊢ 1 / (4 * π * b) * (F k.ofLp).re = …
  · have : F k = (exp (-(1/(4*b))*dot k k)*k 0^m*k 1^n:ℝ)*Complex.exp (dot k r*Complex.I) := by
      simp [F, dot, mul_add, add_mul, Complex.exp_add]; ring_nf
    rw [this, Complex.re_ofReal_mul, Complex.exp_ofReal_mul_I_re]; /-> ⊢ 1 / (4 * π * b) * (rexp (-(1 / (4 * b)) * dot k k) * k.ofLp 0 ^ m * k.ofLp 1 ^ n * cos (dot k r)) = … -/ ring
  --> ⊢ 1 / (4 * π * b) * (∫ (k : R2), F k).re = (hp b (r.ofLp 0) m * hp b (r.ofLp 1) n).re * rexp (-b * dot r r)
  · rw [e, Fin.prod_univ_two, mul_mul_mul_comm, ← Complex.ofReal_mul, Complex.re_mul_ofReal, mul_mul_mul_comm (√_), mul_self_sqrt (by positivity), ← exp_add]
    --> ⊢ 1 / (4 * π * b) * ((hp b (r.ofLp 0) (![m, n] 0) * hp b (r.ofLp 1) (![m, n] 1)).re * (4 * π * b * rexp (-b * r.ofLp 0 ^ 2 + -b * r.ofLp 1 ^ 2))) = …
    simp [dot, -Complex.mul_re]; field_simp; /-> ⊢ … * rexp (b * (-r.ofLp 0 ^ 2 + -r.ofLp 1 ^ 2)) = (hp b (r.ofLp 0) m * hp b (r.ofLp 1) n).re * rexp (-(b * (r.ofLp 0 ^ 2 + r.ofLp 1 ^ 2))) -/ ring_nf
/-- A finite sum of Gaussians. -/
structure GS where
  n : ℕ
  c : ℕ → ℝ
  b : ℕ → ℝ
  pos : ∀ j ∈ range n, 0 < b j
def Rad (G : GS) (m : ℕ) (s : ℝ) := ∑ j ∈ range G.n, G.c j*(2*G.b j)^m*exp (-G.b j*s)
def Hat (G : GS) (s : ℝ) := ∑ j ∈ range G.n, G.c j/(4*π*G.b j)*exp (-(1/(4*G.b j))*s)
def Tot (G : GS) := ∑ j ∈ range G.n, G.c j*(π/G.b j)
lemma ft3 (G : GS) (r : Space) (m n : ℕ) : HI volume (fun k : Space => Hat G (dot k k)*k 0^m*k 1^n*cos (dot k r))
    (∑ j ∈ range G.n, G.c j*((hp (G.b j) (r 0) m*hp (G.b j) (r 1) n).re*exp (-G.b j*dot r r))) :=
  (HI.sum _ fun j h => (ft2 (G.pos j h) r m n).mul (G.c j)).cg (fun k => by simp only [Hat, sum_mul]; congr! 1; ring) rfl
macro "sums" : tactic => `(tactic| (simp only [mul_sum, sum_mul, sum_div, ← sum_add_distrib, ← sum_sub_distrib, ← sum_neg_distrib]; refine sum_congr rfl fun _ _ => ?_))
lemma ft0 (G r) : HI volume (fun k => Hat G (dot k k)*cos (dot k r)) (Rad G 0 (dot r r)) := by
  simpa [hp, Rad] using ft3 G r 0 0
def kd (a b : Fin 2) : ℝ := if a = b then 1 else 0
def TH (p q : GS) (a b) (k : Space) := kd a b*Hat p (dot k k)+Hat q (dot k k)*k a*k b
def TR (p q : GS) (a b) (r : Space) := kd a b*(Rad p 0 (dot r r)+Rad q 1 (dot r r))-r a*r b*Rad q 2 (dot r r)
lemma ftT (p q a b r) : HI volume (fun k => TH p q a b k*cos (dot k r)) (TR p q a b r) := by
  have : HI volume (fun k => Hat q (dot k k)*k a*k b*cos (dot k r)) (kd a b*Rad q 1 (dot r r)-r a*r b*Rad q 2 (dot r r)) := by
    refine (ft3 q r (2-a-b) (a+b)).cg (fun k => ?_) ?_
    --> k : Space  ⊢ Hat q (dot k k) * k.ofLp 0 ^ (2 - ↑a - ↑b) * k.ofLp 1 ^ (↑a + ↑b) * cos (dot k r) = …
    · congr 1; /-> ⊢ Hat q (dot k k) * k.ofLp 0 ^ (2 - ↑a - ↑b) * k.ofLp 1 ^ (↑a + ↑b) = Hat q (dot k k) * k.ofLp a * k.ofLp b -/ fin_cases a <;> fin_cases b <;> simp <;> ring
    --> ⊢ ∑ j ∈ range q.n, q.c j * ((hp (q.b j) (r.ofLp 0) (2 - ↑a - ↑b) * hp (q.b j) (r.ofLp 1) (↑a + ↑b)).re * rexp (-q.b j * dot r r)) = kd a b * Rad q 1 (dot r r) - …
    · unfold Rad; sums; /-> x✝¹ : ℕ;  x✝ : x✝¹ ∈ range q.n  ⊢ q.c x✝¹ * ((hp (q.b x✝¹) (r.ofLp 0) (2 - ↑a - ↑b) * hp (q.b x✝¹) (r.ofLp 1) (↑a + ↑b)).re * rexp (-q.b x✝¹ * dot r r)) = kd a b * (q.c x✝¹ * (2 * q.b x✝¹) ^ 1 * rexp (-q.b x✝¹ * dot r r)) - r.ofLp a * r.ofLp b * (q.c x✝¹ * (2 * q.b x✝¹) ^ 2 * rexp (-q.b x✝¹ * dot r r)) -/ fin_cases a <;> fin_cases b <;> simp [hp, kd] <;> ring
  exact (((ft0 p r).mul (kd a b)).add this).cg (fun _ => by unfold TH; ring) (by unfold TR; /-> ⊢ kd a b * Rad p 0 (dot r r) + (kd a b * Rad q 1 (dot r r) - r.ofLp a * r.ofLp b * Rad q 2 (dot r r)) = kd a b * (Rad p 0 (dot r r) + Rad q 1 (dot r r)) - r.ofLp a * r.ofLp b * Rad q 2 (dot r r) -/ ring)
lemma moms (G : GS) (A B C u v a0 a1 a2 a3 : ℝ) :
    HI volume (fun k : Space => Hat G (dot k k)*(a0+a1*dot k k+a2*dot k k^2+a3*dot k k^3+(A*k 0^2+B*k 0*k 1+C*k 1^2)*(u+v*dot k k)))
    (a0*Rad G 0 0+(2*a1+u*(A+C))*Rad G 1 0+(8*a2+4*v*(A+C))*Rad G 2 0+48*a3*Rad G 3 0) := by
  have h (m n c) := (ft3 G 0 m n).mul c
  --> h : ∀ (m n : ℕ) (c : ℝ), HI volume (fun t => c * (Hat G (dot t t) * t.ofLp 0 ^ m * t.ofLp 1 ^ n * cos (dot t 0))) (c * ∑ j ∈ range G.n, G.c j * ((hp (G.b j) (WithLp.ofLp 0 0) m * hp (G.b j) (WithLp.ofLp 0 1) n).re * rexp (-G.b j * dot 0 0)))
  refine ((h 0 0 a0).add <| (h 2 0 (a1+u*A)).add <| (h 1 1 (u*B)).add <| (h 0 2 (a1+u*C)).add <| (h 4 0 (a2+v*A)).add <| (h 3 1 (v*B)).add <|
    (h 2 2 (2*a2+v*A+v*C)).add <| (h 1 3 (v*B)).add <| (h 0 4 (a2+v*C)).add <| (h 6 0 a3).add <| (h 4 2 (3*a3)).add <| (h 2 4 (3*a3)).add (h 0 6 a3)).cg
    (fun k => by simp [dot]; ring) ?_
  unfold Rad; sums; simp [hp]; /-> x✝¹ : ℕ;  x✝ : x✝¹ ∈ range G.n  ⊢ (long) -/ ring
lemma Qf_cos {Y : Type} [MeasurableSpace Y] {μ : Measure Y} {B L} (hB : Integrable B μ) (hL : Measurable L) (k) :
    ∃ a b, ∀ N (x : XX N), Qf μ B L x (fun r => cos (dot k r)) = (∑ i, cos (dot k (x i))-a)^2+(∑ i, sin (dot k (x i))-b)^2 := by
  obtain ⟨a, ha⟩ : ∃ a, HI μ (fun y => B y*cos (dot k (L y))) a := ⟨_, int_bd hB (by unfold dot; fun_prop) fun _ => abs_cos_le_one _, rfl⟩
  obtain ⟨b, hb⟩ : ∃ a, HI μ (fun y => B y*sin (dot k (L y))) a := ⟨_, int_bd hB (by unfold dot; fun_prop) fun _ => abs_sin_le_one _, rfl⟩
  have h (u v) : ∫ y, B y*(u*cos (dot k (L y))+v*sin (dot k (L y))) ∂μ = a*u+b*v :=
    (((ha.mul u).add (hb.mul v)).cg (fun _ => by ring) (by ring)).2
  refine ⟨a, b, fun N x => ?_⟩
  --> N : ℕ;  x : XX N
  simp only [Qf, dot_sub, cos_sub, h, sum_add_distrib, ← mul_sum, ← sum_mul]; /-> ⊢ (∑ i, cos (dot k (x i))) * ∑ i, cos (dot k (x i)) + (∑ i, sin (dot k (x i))) * ∑ i, sin (dot k (x i)) - 2 * (a * ∑ i, cos (dot k (x i)) + b * ∑ i, sin (dot k (x i))) + (a * a + b * b) = … -/ ring
lemma QB_nn (a n) {N} (x : XX N) : 0 ≤ QB n x (Lk a) := by
  rw [QB_Lk]
  --> ⊢ 0 ≤ ∫ (t : ℝ) in Set.Ioc 0 a, 2 / √π * QB n x fun r => rexp (-‖r‖ ^ 2 * t ^ 2)
  refine setIntegral_nonneg measurableSet_Ioc fun t ⟨ht, _⟩ => mul_nonneg (by positivity) ?_
  --> t : ℝ;  x✝ : t ∈ Set.Ioc 0 a;  ht : 0 < t;  right✝ : t ≤ a
  --> ⊢ 0 ≤ QB n x fun r => rexp (-‖r‖ ^ 2 * t ^ 2)
  rw [QB, ← (Qf_int (ν := volume) (w := fun k => 1/(4*π*t^2)*exp (-(1/(4*t^2))*dot k k)) (G := fun k r => cos (dot k r))
    (by simpa using (ft2 (pow_pos ht 2) 0 0 0).1) (integrable_const _) measurable_const (by fun_prop)
    (fun r => by simpa [hp, dot_self, mul_comm] using (ft2 (pow_pos ht 2) r 0 0).2) (by unfold dot; fun_prop) (fun _ _ => abs_cos_le_one _) x).2]
  --> ⊢ 0 ≤ ∫ (t_1 : Space), (fun t_2 => 1 / (4 * π * t ^ 2) * rexp (-(1 / (4 * t ^ 2)) * dot t_2 t_2) * Qf (volume.restrict (Sq n)) (fun x => 1) (⇑lat) x fun r => cos (dot t_2 r)) t_1
  refine integral_nonneg fun k => ?_
  --> k : Space
  --> ⊢ 0 k ≤ 1 / (4 * π * t ^ 2) * rexp (-(1 / (4 * t ^ 2)) * dot k k) * Qf (volume.restrict (Sq n)) (fun x => 1) (⇑lat) x fun r => cos (dot k r)
  obtain ⟨a, b, h⟩ := Qf_cos (μ := volume.restrict (Sq n)) (integrable_const 1) lat.continuous.measurable k
  --> x✝ : t ∈ Set.Ioc 0 a✝;  right✝ : t ≤ a✝;  b : ℝ
  --> h : ∀ (N : ℕ) (x : XX N), (Qf (volume.restrict (Sq n)) (fun x => 1) (⇑lat) x fun r => cos (dot k r)) = (∑ i, cos (dot k (x i)) - a) ^ 2 + (∑ i, sin (dot k (x i)) - b) ^ 2
  simp only [h, Pi.zero_apply]; /-> ⊢ 0 ≤ … * ((∑ i, cos (dot k (x i)) - a) ^ 2 + (∑ i, sin (dot k (x i)) - b) ^ 2) -/ positivity
def lin (k : Space) : SF Space := sf (dot k) (by unfold dot; /-> ⊢ ContDiff ℝ ↑⊤ fun r => k.ofLp 0 * r.ofLp 0 + k.ofLp 1 * r.ofLp 1 -/ fun_prop)
@[simp] lemma lin_ap (k r) : lin k r = dot k r := rfl
lemma dd_lin (k u) : dd u (lin k) = dot k u•1 := by
  ext x
  --> x : Space  ⊢ ((dd u) (lin k)) x = (dot k u • 1) x
  rw [dd_eq (f := lin k) (k 0•EuclideanSpace.proj 0+k 1•EuclideanSpace.proj 1 : Space →L[ℝ] ℝ).hasFDerivAt]; /-> ⊢ (k.ofLp 0 • EuclideanSpace.proj 0 + k.ofLp 1 • EuclideanSpace.proj 1) u = (dot k u • 1) x -/ simp [dot]
def ee (a : Fin 2) : Space := EuclideanSpace.single a 1
@[simp] lemma ee_ap (a b) : ee a b = if b = a then 1 else 0 := by simp [ee]
@[simp] lemma dot_ee (k a) : dot k (ee a) = k a := by fin_cases a <;> simp [dot]
@[simp] lemma ee_dot (k a) : dot (ee a) k = k a := by fin_cases a <;> simp [dot]
lemma dd_comp {f g : SF Space} {F : ℝ → ℝ} {x d} (e : ∀ x, g x = F (f x)) (h : HasDerivAt F d (f x)) (u) : dd u g x = d*dd u f x := by
  rw [dd_ap, funext e]; /-> ⊢ (fderiv ℝ (fun x => F (f x)) x) u = d * ((dd u) f) x -/ exact congrArg (· u) (h.comp_hasFDerivAt x (f.df x).hasFDerivAt).fderiv
def RF (G : GS) (m : ℕ) : SF Space := sf (fun r => Rad G m (dot r r)) (by unfold Rad dot; /-> ⊢ ContDiff ℝ ↑⊤ fun r => ∑ j ∈ range G.n, G.c j * (2 * G.b j) ^ m * rexp (-G.b j * (r.ofLp 0 * r.ofLp 0 + r.ofLp 1 * r.ofLp 1)) -/ fun_prop)
@[simp] lemma RF_ap (G m r) : RF G m r = Rad G m (dot r r) := rfl
lemma dd_RF (G m u) : dd u (RF G m) = -(lin u*RF G (m+1)) := by
  have h (s) : HasDerivAt (Rad G m) (-Rad G (m+1) s/2) s :=
    (HasDerivAt.fun_sum fun j _ => (((hasDerivAt_id' s).const_mul _).exp).const_mul _).congr_deriv (by unfold Rad; sums; /-> s : ℝ;  x✝ : x✝¹ ∈ range G.n  ⊢ G.c x✝¹ * (2 * G.b x✝¹) ^ m * (rexp (-G.b x✝¹ * s) * (-G.b x✝¹ * 1)) = -(G.c x✝¹ * (2 * G.b x✝¹) ^ (m + 1) * rexp (-G.b x✝¹ * s)) / 2 -/ ring)
  have e (x) : (lin (ee 0)*lin (ee 0)+lin (ee 1)*lin (ee 1)) x = dot x x := by simp [dot]
  ext x
  --> x : Space  ⊢ ((dd u) (RF G m)) x = (-(lin u * RF G (m + 1))) x
  rw [dd_comp (g := RF G m) (f := lin (ee 0)*lin (ee 0)+lin (ee 1)*lin (ee 1)) (fun x => congrArg (Rad G m) (e x).symm) (h _), e]; simp [dd_lin, dot]; /-> ⊢ -Rad G (m + 1) (x.ofLp 0 * x.ofLp 0 + x.ofLp 1 * x.ofLp 1) / 2 * (u.ofLp 0 * x.ofLp 0 + u.ofLp 0 * x.ofLp 0 + (u.ofLp 1 * x.ofLp 1 + u.ofLp 1 * x.ofLp 1)) = -((u.ofLp 0 * x.ofLp 0 + u.ofLp 1 * x.ofLp 1) * Rad G (m + 1) (x.ofLp 0 * x.ofLp 0 + x.ofLp 1 * x.ofLp 1)) -/ ring
lemma Rad_bd (G r) : |Rad G 0 (dot r r)| ≤ ∑ j ∈ range G.n, |G.c j| := by
  refine (abs_sum_le_sum_abs _ _).trans (sum_le_sum fun j h => ?_)
  --> j : ℕ;  h : j ∈ range G.n  ⊢ |G.c j * (2 * G.b j) ^ 0 * rexp (-G.b j * dot r r)| ≤ |G.c j|
  simp; /-> ⊢ |G.c j| * rexp (-(G.b j * dot r r)) ≤ |G.c j| -/ exact mul_le_of_le_one_right (abs_nonneg _) (by simpa using mul_nonneg (G.pos j h).le (dot_nn r))
/-- A slowly varying profile of the background. -/
structure Adm (η : ℝ) (N : ℕ) (B : SF Space) : Prop where
  e0 : 0 < η
  e1 : η ≤ 1
  cs : CS B
  nn : ∀ x, 0 ≤ B x
  le : ∀ x, B x ≤ 1
  int : rho*∫ x, B x ≤ N*(1+η)
  lip : ∀ x y, |B x-B y| ≤ η*‖x-y‖
  d2 : ∀ a b x, |dd (ee a) (dd (ee b) B) x| ≤ η
lemma conv_bd (G) : ∃ C, 0 ≤ C ∧ ∀ η N B, Adm η N B → ∀ x, |(∫ y, B y*RF G 0 (x-y))-B x*Tot G| ≤ η*C := by
  have h : HI volume (RF G 0) (Tot G) := (HI.sum _ fun j h => (gauss2 (G.pos j h)).mul (G.c j)).cg (by simp [Rad, dot_self]) rfl
  have k : Integrable fun r => ‖r‖*RF G 0 r := by
    simp only [RF_ap, Rad, mul_sum, dot_self, mul_left_comm ‖_‖]
    --> ⊢ Integrable (fun r => ∑ x ∈ range G.n, G.c x * (2 * G.b x) ^ 0 * (‖r‖ * rexp (-G.b x * ‖r‖ ^ 2))) volume
    refine integrable_finset_sum _ fun j h => .const_mul ?_ _
    --> j : ℕ;  h : j ∈ range G.n  ⊢ Integrable (fun r => ‖r‖ * rexp (-G.b j * ‖r‖ ^ 2)) volume
    have p := G.pos j h
    --> p : 0 < G.b j
    generalize G.b j = b at p
    --> b : ℝ;  p : 0 < b  ⊢ Integrable (fun r => ‖r‖ * rexp (-b * ‖r‖ ^ 2)) volume
    refine ((gauss2 (half_pos p)).1.const_mul (1+2/b)).mono' (Continuous.aestronglyMeasurable (by fun_prop)) (ae_of_all _ fun r => ?_)
    --> r : Space  ⊢ ‖‖r‖ * rexp (-b * ‖r‖ ^ 2)‖ ≤ (1 + 2 / b) * rexp (-(b / 2) * ‖r‖ ^ 2)
    rw [norm_of_nonneg (by positivity), show -(b/2)*‖r‖^2 = b/2*‖r‖^2+-b*‖r‖^2 by ring, exp_add, ← mul_assoc]
    --> ⊢ ‖r‖ * rexp (-b * ‖r‖ ^ 2) ≤ (1 + 2 / b) * rexp (b / 2 * ‖r‖ ^ 2) * rexp (-b * ‖r‖ ^ 2)
    gcongr; grw [← add_one_le_exp]; field_simp
    --> ⊢ ‖r‖ * 2 * b ≤ (b + 2) * (‖r‖ ^ 2 * b + 2)
    nlinarith [mul_nonneg p.le (sq_nonneg (‖r‖-1/2)), sq_nonneg (b*‖r‖)]
  refine ⟨∫ r, |‖r‖*RF G 0 r|, by positivity, fun η N B A x => ?_⟩
  --> η : ℝ;  N : ℕ;  B : SF Space;  A : Adm η N B;  x : Space
  --> ⊢ |(∫ (y : Space), B y * (RF G 0) (x - y)) - B x * Tot G| ≤ η * ∫ (r : Space), |‖r‖ * (RF G 0) r|
  rw [← integral_sub_left_eq_self _ volume x]; simp only [sub_sub_cancel]
  --> ⊢ |(∫ (x_1 : Space), B (x - x_1) * (RF G 0) x_1) - B x * Tot G| ≤ η * ∫ (r : Space), |‖r‖ * (RF G 0) r|
  rw [← (h.mul _).2, ← integral_sub (h.1.bdd_mul (c := 1) (Continuous.aestronglyMeasurable (by fun_prop))
    (ae_of_all _ fun _ => by simp [abs_of_nonneg, A.nn, A.le])) (h.mul _).1, ← integral_const_mul]
  --> ⊢ |∫ (a : Space), B (x - a) * (RF G 0) a - B x * (RF G 0) a| ≤ ∫ (a : Space), η * |‖a‖ * (RF G 0) a|
  refine norm_integral_le_of_norm_le (G := ℝ) (k.abs.const_mul _) (ae_of_all _ fun y => ?_)
  --> y : Space  ⊢ ‖B (x - y) * (RF G 0) y - B x * (RF G 0) y‖ ≤ η * |‖y‖ * (RF G 0) y|
  grw [← sub_mul, norm_eq_abs, abs_mul, A.lip]; /-> ⊢ η * ‖x - y - x‖ * |(RF G 0) y| ≤ η * |‖y‖ * (RF G 0) y| -/ simp [mul_assoc]
def QS (B : SF Space) {N} (x : XX N) := Qf volume (fun y => rho*B y) id x
lemma QS_le {G} (hG : 0 ≤ Tot G) : ∃ C, ∀ η N B, Adm η N B → ∀ x : XX N,
    QS B x (RF G 0) ≤ ∑ i, ∑ j, RF G 0 (x i-x j) + 2*rho*Tot G*∑ i, (1-B (x i)) + N*(η*C-rho*Tot G) := by
  obtain ⟨C, C0, h⟩ := conv_bd G
  --> C : ℝ;  C0 : 0 ≤ C
  --> h : ∀ (η : ℝ) (N : ℕ) (B : SF Space), Adm η N B → ∀ (x : Space), |(∫ (y : Space), B y * (RF G 0) (x - y)) - B x * Tot G| ≤ η * C
  refine ⟨rho*(4*C+Tot G), fun η N B A x => ?_⟩
  --> η : ℝ;  N : ℕ;  B : SF Space;  A : Adm η N B;  x : XX N
  --> ⊢ QS B x ⇑(RF G 0) ≤ … + ↑N * (η * (rho * (4 * C + Tot G)) - rho * Tot G)
  have h (x) := abs_le.1 (h η N B A x)
  --> h : ∀ (x : Space), -(η * C) ≤ … ∧ (∫ (y : Space), B y * (RF G 0) (x - y)) - B x * Tot G ≤ η * C
  have r0 := rho_pos; have e0 := A.e0
  --> r0 : 0 < rho;  e0 : 0 < η
  simp only [QS, Qf, id, mul_assoc rho, integral_const_mul, mul_left_comm (B _), ← mul_sum]
  --> ⊢ ∑ i, ∑ j, (RF G 0) (x i - x j) - 2 * (rho * ∑ i, ∫ (a : Space), B a * (RF G 0) (x i - a)) + rho * (rho * ∫ (a : Space), B a * ∫ (a_1 : Space), B a_1 * (RF G 0) (a - a_1)) ≤ …
  have h1 : ∑ i, (Tot G*B (x i)-η*C) ≤ ∑ i, ∫ y, B y*RF G 0 (x i-y) := sum_le_sum fun i _ => by linarith [h (x i)]
  have h2 : ∫ y, B y*∫ z, B z*RF G 0 (y-z) ≤ ∫ y, B y*(Tot G+η*C) := by
    by_cases i : Integrable fun y => B y*∫ z, B z*RF G 0 (y-z)
    --> i : Integrable (fun y => B y * ∫ (z : Space), B z * (RF G 0) (y - z)) volume
    · exact integral_mono i (A.cs.int.mul_const _) fun y => mul_le_mul_of_nonneg_left (by linear_combination (h y).2+Tot G*A.le y) (A.nn y)
    --> i : ¬Integrable (fun y => B y * ∫ (z : Space), B z * (RF G 0) (y - z)) volume
    · rw [integral_undef i]; /-> ⊢ 0 ≤ ∫ (y : Space), B y * (Tot G + η * C) -/ exact integral_nonneg fun y => mul_nonneg (A.nn y) (by positivity)
  rw [integral_mul_const] at h2
  --> h2 : ∫ (y : Space), B y * ∫ (z : Space), B z * (RF G 0) (y - z) ≤ (∫ (a : Space), B a) * (Tot G + η * C)
  simp only [sum_sub_distrib, ← mul_sum, sum_const, card_univ, Fintype.card_fin, nsmul_eq_mul] at h1 ⊢
  --> h1 : Tot G * ∑ i, B (x i) - η * (↑N * C) ≤ ∑ i, ∫ (y : Space), B y * (RF G 0) (x i - y)
  --> ⊢ … ≤ ∑ i, ∑ j, (RF G 0) (x i - x j) + 2 * rho * Tot G * (↑N * 1 - ∑ x_1, B (x x_1)) + …
  linear_combination 2*rho*h1+rho^2*h2+rho*(Tot G+η*C)*A.int+rho*η*C*N*A.e1
lemma ex_adm {η : ℝ} (e0 : 0 < η) (e1 : η ≤ 1) (R : ℝ) : ∀ᶠ n : ℕ in atTop, ∃ B, Adm η (n^2) B ∧ ∀ p : R2, (∀ i, |p i-n/2| ≤ n/2+R) → B (lat p) = 1 := by
  let b : ContDiffBump (fun _ => 1/2 : R2) := ⟨1/2+η/12, 1/2+η/6, by positivity, by linarith⟩
  have bi : b.rIn = 1/2+η/12 := rfl
  have bo : b.rOut = 1/2+η/6 := rfl
  clear_value b
  have this (L : Space ≃L[ℝ] R2) : ∃ B : SF Space, CS B ∧ ∀ r, B r = b (L r) :=
    ⟨sf (b ∘ L) (b.contDiff.comp L.contDiff), b.hasCompactSupport.comp_homeomorph L.toHomeomorph, fun _ => rfl⟩
  obtain ⟨B, hB, eB⟩ := this lat.symm
  --> B : SF Space;  hB : CS B;  eB : ∀ (r : Space), B r = ↑b (lat.symm r)
  obtain ⟨C, hC⟩ := CS.bd fun a : Fin 2×Fin 2 => (hB.d (v := ee a.2)).d (v := ee a.1)
  --> C : ℝ;  hC : ∀ (i : Fin 2 × Fin 2) (x : Space), |((dd (ee i.1)) ((dd (ee i.2)) B)) x| ≤ C
  obtain ⟨K, hK⟩ := B.sm.lipschitzWith_of_hasCompactSupport hB (by simp)
  --> K : NNReal;  hK : LipschitzWith K ⇑B
  have ev (C : ℝ) := (tendsto_const_div_atTop_nhds_zero_nat C).eventually_le_const e0
  --> ev : ∀ (C : ℝ), ∀ᶠ (a : ℕ) in atTop, C / ↑a ≤ η
  filter_upwards [ev C, ev K, ev (12*R), eventually_gt_atTop 0] with n h1 h2 h3 n0
  --> n : ℕ;  h1 : C / ↑n ≤ η;  h2 : ↑K / ↑n ≤ η;  h3 : 12 * R / ↑n ≤ η;  n0 : 0 < n
  refine ⟨scl (n:ℝ)⁻¹ B, ⟨e0, e1, HasCompactSupport.comp_smul (c := (n:ℝ)⁻¹) hB (by positivity), fun _ => by rw [scl_ap, eB]; exact b.nonneg, fun _ => by rw [scl_ap, eB]; exact b.le_one, ?_, fun x y => ?_, fun a c x => ?_⟩, fun p h => ?_⟩
  --> ⊢ rho * ∫ (x : Space), (scl (↑n)⁻¹ B) x ≤ ↑(n ^ 2) * (1 + η)
  · simp only [scl_ap]
    --> ⊢ rho * ∫ (x : Space), B ((↑n)⁻¹ • x) ≤ ↑(n ^ 2) * (1 + η)
    rw [Measure.integral_comp_inv_smul volume B, smul_eq_mul, mul_left_comm, ← lat_int]
    --> ⊢ |↑n ^ Module.finrank ℝ Space| * ∫ (t : R2), B (lat t) ≤ ↑(n ^ 2) * (1 + η)
    simp [eB]; gcongr
    --> ⊢ ∫ (t : R2), ↑b t ≤ 1 + η
    refine (b.integral_le_measure_closedBall volume).trans ?_
    --> ⊢ volume.real (Metric.closedBall (fun x => 1 / 2) b.rOut) ≤ 1 + η
    rw [Measure.real, Real.volume_pi_closedBall _ b.rOut_pos.le, ENNReal.toReal_ofReal (by simp [sq_nonneg])]
    --> ⊢ (2 * b.rOut) ^ Fintype.card (Fin 2) ≤ 1 + η
    simp [bo]; /-> ⊢ (2 * (2⁻¹ + η / 6)) ^ 2 ≤ 1 + η -/ nlinarith
  --> x y : Space  ⊢ |(scl (↑n)⁻¹ B) x - (scl (↑n)⁻¹ B) y| ≤ η * ‖x - y‖
  · rw [scl_ap, scl_ap, ← dist_eq]; refine (hK.dist_le_mul _ _).trans ?_
    --> ⊢ ↑K * dist ((↑n)⁻¹ • x) ((↑n)⁻¹ • y) ≤ η * ‖x - y‖
    grw [← h2]; simp [dist_eq_norm, ← smul_sub, norm_smul]; apply le_of_eq; /-> ⊢ ↑K * ((↑n)⁻¹ * ‖x - y‖) = ↑K / ↑n * ‖x - y‖ -/ ring
  --> a c : Fin 2;  x : Space  ⊢ |((dd (ee a)) ((dd (ee c)) (scl (↑n)⁻¹ B))) x| ≤ η
  · simp [dd_scl]
    --> ⊢ (↑n)⁻¹ * ((↑n)⁻¹ * |((dd (ee a)) ((dd (ee c)) B)) ((↑n)⁻¹ • x)|) ≤ η
    grw [← h1, ← hC (a,c) ((n:ℝ)⁻¹•x), div_eq_inv_mul]
    --> ⊢ … ≤ (↑n)⁻¹ * |((dd (ee (a, c).1)) ((dd (ee (a, c).2)) B)) ((↑n)⁻¹ • x)|
    exact mul_le_of_le_one_left (by positivity) (Nat.cast_inv_le_one n)
  --> p : R2;  h : ∀ (i : Fin 2), |p i - ↑n / 2| ≤ ↑n / 2 + R  ⊢ (scl (↑n)⁻¹ B) (lat p) = 1
  · simp [eB]
    --> ⊢ ↑b ((↑n)⁻¹ • p) = 1
    refine b.one_of_mem_closedBall ((dist_pi_le_iff b.rIn_pos.le).2 fun i => ?_)
    --> i : Fin 2  ⊢ dist (((↑n)⁻¹ • p) i) (1 / 2) ≤ b.rIn
    have := abs_le.1 (h i)
    --> this : -(↑n / 2 + R) ≤ p i - ↑n / 2 ∧ p i - ↑n / 2 ≤ ↑n / 2 + R
    simp only [bi, dist_eq, abs_le, Pi.smul_apply, smul_eq_mul]
    --> ⊢ -(1 / 2 + η / 12) ≤ (↑n)⁻¹ * p i - 1 / 2 ∧ (↑n)⁻¹ * p i - 1 / 2 ≤ 1 / 2 + η / 12
    field_simp at h3
    --> h3 : 12 * R ≤ ↑n * η
    constructor <;> field_simp <;> linarith
end WC
end

/-! ## Inequalities obeyed by an approximate ground state -/
set_option maxHeartbeats 1000000
open MeasureTheory Filter Topology Real Finset
noncomputable section
namespace WC
variable {N : ℕ}
def pd (i : Fin N) (u : Space) := dd (Pi.single i u : XX N)
def bs (a : Fin N×Fin 2) : XX N := Pi.single a.1 (ee a.2)
lemma dd_bs (a : Fin N×Fin 2) : dd (bs a) = pd a.1 (ee a.2) := rfl
lemma solvX : Solv (bs (N := N)) := by
  refine solv _ (LinearEquiv.toContinuousLinearEquiv ⟨⟨⟨fun x => .toLp 2 fun a => x a.1 a.2, fun _ _ => rfl⟩, fun _ _ => rfl⟩,
    fun x i => .toLp 2 fun a => x (i,a), fun _ => rfl, fun _ => rfl⟩) fun a => ?_
  --> a : Fin N × Fin 2
  --> ⊢ { toFun := fun x => WithLp.toLp 2 fun a => (x a.1).ofLp a.2, map_add' := ⋯, map_smul' := ⋯, invFun := fun x i => WithLp.toLp 2 fun a => x.ofLp (i, a), left_inv := ⋯, right_inv := ⋯ }.toContinuousLinearEquiv (bs a) = EuclideanSpace.single a 1
  ext b
  --> b : Fin N × Fin 2  ⊢ (… (bs a)).ofLp b = (EuclideanSpace.single a 1).ofLp b
  change bs a b.1 b.2 = _
  --> ⊢ (bs a b.1).ofLp b.2 = (EuclideanSpace.single a 1).ofLp b
  by_cases h : b.1 = a.1 <;> simp [bs, Prod.ext_iff, h]
lemma ee_sum (u : Space) : u = u 0•ee 0+u 1•ee 1 := by ext i; fin_cases i <;> simp
lemma pd_ex (u) (i : Fin N) (f) : pd i u f = u 0•pd i (ee 0) f+u 1•pd i (ee 1) f := by
  simp only [pd, ← dd_smul, ← dd_add, ← Pi.single_smul, ← Pi.single_add, ← ee_sum]
lemma dd_ex (u : Space) (f) : dd u f = u 0•dd (ee 0) f+u 1•dd (ee 1) f := by
  simp only [← dd_smul, ← dd_add, ← ee_sum]
def on1 (i : Fin N) : SF Space →ₐ[ℝ] SF (XX N) := pb (.proj i)
def on2 (i j : Fin N) : SF Space →ₐ[ℝ] SF (XX N) := pb ((.proj i : XX N →L[ℝ] Space) - (.proj j : XX N →L[ℝ] Space))
@[simp] lemma on1_ap (i : Fin N) (f x) : on1 i f x = f (x i) := rfl
@[simp] lemma on2_ap (i j : Fin N) (f x) : on2 i j f x = f (x i-x j) := rfl
lemma pd_on1 (i l : Fin N) (u f) : pd i u (on1 l f) = if l = i then on1 l (dd u f) else 0 := by
  by_cases h : l = i <;> simp [pd, on1, dd_pb, h]
lemma pd_on2 (i l m : Fin N) (u f) : pd i u (on2 l m f) = ((if l = i then 1 else 0)-(if m = i then 1 else 0):ℝ)•on2 l m (dd u f) := by
  by_cases h : l = i <;> by_cases k : m = i <;> simp [pd, on2, dd_pb, h, k]
def PS : SF Space →ₗ[ℝ] SF (XX N) := ∑ i, ∑ j ∈ univ.erase i, (on2 i j).toLinearMap
lemma PS_eq (f) : PS f = ∑ i : Fin N, ∑ j ∈ univ.erase i, on2 i j f := by simp [PS]
lemma PS_ap (f) (x : XX N) : PS f x = ∑ i, ∑ j, f (x i-x j) - N*f 0 := by simp [PS_eq]
def VV (v U : SF Space) : SF (XX N) := (1/2:ℝ)•PS v+∑ i, on1 i U
lemma hess {v U : SF Space} {u} (ev : ∀ r s, dd u (dd u v) (r-s) = dd u (dd u v) (s-r)) (E : ℝ) (i j : Fin N) (x) :
    pd i u (pd j u (VV v U-E•1)) x = (if j = i then ∑ l, dd u (dd u v) (x i-x l)+dd u (dd u U) (x i) else 0)-dd u (dd u v) (x i-x j) := by
  by_cases h : j = i <;>
  simp [VV, PS_eq, pd_on2, pd_on1, sub_mul, mul_sub, ev _ (x i), h, eq_comm (a := i)] <;> ring
structure Trig (k : Space) (c s : SF Space) : Prop where
  dc : ∀ u, dd u c = -dot k u•s
  ds : ∀ u, dd u s = dot k u•c
  one : ∀ x, c x^2+s x^2 = 1
lemma Trig.rot {k c s} (h : Trig k c s) : Trig k (-s) c := ⟨by simp [h.ds], by simp [h.dc], fun x => by simp; /-> ⊢ s x ^ 2 + c x ^ 2 = 1 -/ linarith [h.one x]⟩
def ck (k : Space) := sf (fun r => cos (lin k r)) (by fun_prop)
def sk (k : Space) := sf (fun r => sin (lin k r)) (by fun_prop)
@[simp] lemma ck_ap (k r) : ck k r = cos (dot k r) := rfl
@[simp] lemma sk_ap (k r) : sk k r = sin (dot k r) := rfl
lemma trig (k) : Trig k (ck k) (sk k) := by
  refine ⟨fun u => ?_, fun u => ?_, by simp⟩ <;> ext x
  --> u x : Space  ⊢ ((dd u) (ck k)) x = (-dot k u • sk k) x
  · rw [dd_comp (g := ck k) (f := lin k) (fun _ => rfl) (hasDerivAt_cos _)]; /-> ⊢ -sin ((lin k) x) * ((dd u) (lin k)) x = (-dot k u • sk k) x -/ simp [dd_lin, mul_comm]
  --> u x : Space  ⊢ ((dd u) (sk k)) x = (dot k u • ck k) x
  · rw [dd_comp (g := sk k) (f := lin k) (fun _ => rfl) (hasDerivAt_sin _)]; /-> ⊢ cos ((lin k) x) * ((dd u) (lin k)) x = (dot k u • ck k) x -/ simp [dd_lin, mul_comm]
def Dx (c : SF Space) (e : Space) : Derivation ℝ (SF (XX N)) (SF (XX N)) := ∑ l, on1 l c•pd l e
lemma Dx_eq (c e f) : Dx c e f = ∑ l : Fin N, on1 l c*pd l e f := by
  rw [Dx, ← Derivation.coeFnAddMonoidHom_apply, map_sum]; /-> ⊢ (∑ x, Derivation.coeFnAddMonoidHom ((on1 x) c • pd x e)) f = ∑ l, (on1 l) c * (pd l e) f -/ simp
def jx (k c s e) (f : SF (XX N)) := Dx c e f-(dot k e/2)•((∑ l, on1 l s)*f)
def Kx (k c s e) (i : Fin N) (f : SF (XX N)) := on1 i s*pd i e f+(dot k e/2)•(on1 i c*f)
def Ex (f : SF (XX N)) : SF (XX N) →ₗ[ℝ] ℝ := II ∘ₗ LinearMap.mulRight ℝ (f*f)
lemma Ex_eq (f g : SF (XX N)) : Ex f g = II (g*(f*f)) := rfl
def T2 (f : SF (XX N)) (u w) := ∑ i, ip (pd i u f) (pd i w f)
section
variable {k e : Space} {c s : SF Space} {f g : SF (XX N)}
lemma CS.pd {i u} (h : CS f) : CS (pd i u f) := h.d
lemma CS.Dx (h : CS f) : CS (Dx c e f) := Dx_eq c e f ▸ CS.sum fun _ => h.pd.ml
lemma CS.jx (h : CS f) : CS (jx k c s e f) := h.Dx.sub h.ml.smul
lemma CS.Kx {i} (h : CS f) : CS (Kx k c s e i f) := h.pd.ml.add h.ml.smul
lemma Ex_le (h : CS f) {a b : SF (XX N)} (l : ∀ x, a x ≤ b x) : Ex f a ≤ Ex f b :=
  II_le (fun x => mul_le_mul_of_nonneg_right (l x) (mul_self_nonneg (f x))) h.ml.ml h.ml.ml
lemma Ex_one (h : ip f f = 1) : Ex f 1 = 1 := by rwa [Ex_eq, one_mul]
lemma Dx_on1 (i : Fin N) (g) : Dx c e (on1 i g) = on1 i c*on1 i (dd e g) := by simp [Dx_eq, pd_on1]
lemma pd_Dx (i : Fin N) (u) : pd i u (Dx c e f) = Dx c e (pd i u f)+on1 i (dd u c)*pd i e f := by
  have this (l) : pd i u (pd l e f) = pd l e (pd i u f) := dd_comm ..
  simp [Dx_eq, pd_on1, sum_add_distrib, this]; /-> ⊢ (pd i e) f * (on1 i) ((dd u) c) = (on1 i) ((dd u) c) * (pd i e) f -/ ring
lemma j_anti (h : Trig k c s) (e f) (hg : CS g) : ip (jx k c s e f) g + ip f (jx k c s e g) = 0 := by
  have this (i) : II (pd i e (on1 i c*(f*g))) = 0 := II_d _ _
  rw [← sum_eq_zero (s := univ) fun i _ => this i, ip, ip, ← map_add, ← map_sum]
  --> ⊢ II (jx k c s e f * g + f * jx k c s e g) = II (∑ x, (pd x e) ((on1 x) c * (f * g)))
  congr 1; ext x
  --> x : XX N  ⊢ (jx k c s e f * g + f * jx k c s e g) x = (∑ x, (pd x e) ((on1 x) c * (f * g))) x
  simp [jx, Dx_eq, pd_on1, h.dc]; sums; /-> x✝¹ : Fin N;  x✝ : x✝¹ ∈ univ  ⊢ (c (x x✝¹) * ((pd x✝¹ e) f) x - dot k e / 2 * (s (x x✝¹) * f x)) * g x + f x * (c (x x✝¹) * ((pd x✝¹ e) g) x - dot k e / 2 * (s (x x✝¹) * g x)) = c (x x✝¹) * (f x * ((pd x✝¹ e) g) x + g x * ((pd x✝¹ e) f) x) + -(dot k e * (f x * g x * s (x x✝¹))) -/ ring
lemma j_kin (h : Trig k c s) (e) (hf : CS f) (i u) :
    ip (pd i u (jx k c s e f)) (pd i u (jx k c s e f))+ip (pd i u (jx k c s e (jx k c s e f))) (pd i u f) =
    dot k u^2*ip (Kx k c s e i f) (Kx k c s e i f)+dot k u*dot k e*ip (pd i e f) (pd i u f) := by
  conv_rhs => rw [← add_zero (_+_), ← j_anti h e (pd i u (jx k c s e f)-dot k u•Kx k c s e i f) (hf.pd (i := i) (u := u))]
  --> ⊢ … = … + (ip (jx k c s e ((pd i u) (jx k c s e f) - dot k u • Kx k c s e i f)) ((pd i u) f) + ip ((pd i u) (jx k c s e f) - dot k u • Kx k c s e i f) (jx k c s e ((pd i u) f)))
  simp only [← ip5]; simp only [ip, ← map_add]
  --> ⊢ II ((pd i u) (jx k c s e f) * (pd i u) (jx k c s e f) + (pd i u) (jx k c s e (jx k c s e f)) * (pd i u) f) = II (dot k u ^ 2 • Kx k c s e i f * Kx k c s e i f + (dot k u * dot k e) • (pd i e) f * (pd i u) f + (jx k c s e … * (pd i u) f + … * jx k c s e ((pd i u) f)))
  congr 1; ext x
  --> x : Fin N → Space
  --> ⊢ ((pd i u) (jx k c s e f) * (pd i u) (jx k c s e f) + (pd i u) (jx k c s e (jx k c s e f)) * (pd i u) f) x = (dot k u ^ 2 • Kx k c s e i f * Kx k c s e i f + (dot k u * dot k e) • (pd i e) f * (pd i u) f + (jx k c s e ((pd i u) (jx k c s e f) - dot k u • Kx k c s e i f) * (pd i u) f + ((pd i u) (jx k c s e f) - dot k u • Kx k c s e i f) * jx k c s e ((pd i u) f))) x
  simp [jx, Kx, pd_Dx, Dx_on1, pd_on1, h.dc, h.ds, sum_add_distrib, ← smul_sum]
  linear_combination dot k u*dot k e*pd i e f x*pd i u f x*h.one (x i)
lemma j_pot (h : Trig k c s) (e) (hf : CS f) (W) :
    2*(II (W*(jx k c s e f*jx k c s e f))+II (W*(jx k c s e (jx k c s e f)*f))) = Ex f (Dx c e (Dx c e W)) := by
  have this (W f : SF (XX N)) : jx k c s e (W*f) = Dx c e W*f+W*jx k c s e f := by ext; simp [jx]; /-> x✝ : XX N  ⊢ W x✝ * ((Dx c e) f) x✝ + f x✝ * ((Dx c e) W) x✝ - dot k e / 2 * ((∑ i, s (x✝ i)) * (W x✝ * f x✝)) = ((Dx c e) W) x✝ * f x✝ + W x✝ * (((Dx c e) f) x✝ - dot k e / 2 * ((∑ i, s (x✝ i)) * f x✝)) -/ ring
  have h1 := j_anti h e (W*jx k c s e f) hf
  --> h1 : ip (jx k c s e (W * jx k c s e f)) f + ip (W * jx k c s e f) (jx k c s e f) = 0
  have h2 := j_anti h e (Dx c e W*f) hf
  --> h2 : ip (jx k c s e ((Dx c e) W * f)) f + ip ((Dx c e) W * f) (jx k c s e f) = 0
  simp only [this, ip, add_mul, map_add, mul_assoc, mul_comm f, Ex_eq] at *
  --> this : ∀ (W f : SF (XX N)), True
  --> h1 : II ((Dx c e) W * (jx k c s e f * f)) + II (W * (jx k c s e (jx k c s e f) * f)) + II (W * (jx k c s e f * jx k c s e f)) = 0
  --> h2 : II ((Dx c e) ((Dx c e) W) * (f * f)) + II ((Dx c e) W * (jx k c s e f * f)) + II ((Dx c e) W * (jx k c s e f * f)) = 0
  --> ⊢ … = II ((Dx c e) ((Dx c e) W) * (f * f))
  linarith
lemma Trig.bd (h : Trig k c s) (x) : |c x| ≤ 1 ∧ |s x| ≤ 1 := by
  constructor <;> rw [← sq_le_one_iff_abs_le_one] <;> nlinarith [h.one x]
lemma j_bd (h : Trig k c s) {m A x} (hm : |dot k e| ≤ m) (h0 : |f x| ≤ A) (h1 : ∀ i, |pd i e f x| ≤ 2*m*A) : |jx k c s e f x| ≤ N*(3*m*A) := by
  have m0 := (abs_nonneg _).trans hm
  --> m0 : 0 ≤ m
  have A0 := (abs_nonneg _).trans h0
  --> A0 : 0 ≤ A
  rw [show jx k c s e f x = ∑ i, (c (x i)*pd i e f x-dot k e*s (x i)*f x/2) by simp only [jx, Dx_eq, sub_ap, sum_ap, smul_ap, mul_ap, on1_ap]; sums; /-> x✝¹ : Fin N;  x✝ : x✝¹ ∈ univ  ⊢ c (x x✝¹) * ((pd x✝¹ e) f) x - dot k e / 2 * (s (x x✝¹) * f x) = c (x x✝¹) * ((pd x✝¹ e) f) x - dot k e * s (x x✝¹) * f x / 2 -/ ring]
  --> ⊢ |∑ i, (c (x i) * ((pd i e) f) x - dot k e * s (x i) * f x / 2)| ≤ ↑N * (3 * m * A)
  refine (abs_sum_le_sum_abs _ _).trans ((sum_le_card_nsmul _ _ (3*m*A) fun i _ => ?_).trans (by simp))
  --> i : Fin N;  x✝ : i ∈ univ  ⊢ |c (x i) * ((pd i e) f) x - dot k e * s (x i) * f x / 2| ≤ 3 * m * A
  grw [abs_sub, abs_div, abs_mul, abs_mul, abs_mul, h0, h1, (h.bd _).1, (h.bd _).2, hm]; simp; /-> ⊢ 2 * m * A + m * A / 2 ≤ 3 * m * A -/ nlinarith
lemma noise1 (h : Trig k c s) {W w δ} (H : Near bs W f w δ (N*1e24)) (N0 : 1 ≤ (N:ℝ)) (he : dot e e = 1) {y : ℝ} (hy : y^2 ≤ 1e24) :
    4*y*ip (jx k c s e f) (jx k c s e f)-y^2*Ex f (∑ i, on1 i c^2) ≤
    dot k k*∑ i, ip (Kx k c s e i f) (Kx k c s e i f)+dot k e*T2 f e k+Ex f (Dx c e (Dx c e W))+16*δ*N^2*(1+dot k k) := by
  have hf := H.cs
  --> hf : CS f
  obtain ⟨m, m1, m2⟩ : ∃ m, 1 ≤ m ∧ m^2 = 1+dot k k := ⟨_, by simp [dot_nn], sq_sqrt (by linarith [dot_nn k])⟩
  have hm : |dot k e| ≤ m := abs_le_of_sq_le_sq (by
    --> ⊢ dot k e ^ 2 ≤ m ^ 2
    rw [m2]; unfold dot at *; linear_combination sq_nonneg (k 0*e 1-k 1*e 0)+(k 0^2+k 1^2)*he) (by linarith)
  have lb (g : SF (XX N)) (i x A) (l : ∀ a, |pd i (ee a) g x| ≤ A) : |pd i e g x| ≤ 2*A := by
    have : |e 0| ≤ 1 ∧ |e 1| ≤ 1 := by unfold dot at he; /-> he : e.ofLp 0 * e.ofLp 0 + e.ofLp 1 * e.ofLp 1 = 1 -/ constructor <;> rw [← sq_le_one_iff_abs_le_one] <;> nlinarith only [he]
    grw [pd_ex, add_ap, smul_ap, smul_ap, abs_add_le, abs_mul, abs_mul, this.1, this.2, l, l]; /-> ⊢ 1 * A + 1 * A ≤ 2 * A -/ linarith
  have w0 (x) := (abs_nonneg _).trans (H.b0 x)
  --> w0 : ∀ (x : XX N), 0 ≤ w x
  have b1 (i x) := lb f i x _ fun a => H.b1 (i,a) x
  --> b1 : ∀ (i : Fin N) (x : Fin N → Space), |((pd i e) f) x| ≤ 2 * w x
  have b2 (i j x) : |pd i e (pd j e f) x| ≤ 2*(2*w x) := lb _ _ _ _ fun a => by
    --> i j : Fin N;  x : Fin N → Space;  a : Fin 2  ⊢ |((pd i (ee a)) ((pd j e) f)) x| ≤ 2 * w x
    rw [pd, pd, dd_comm]; /-> ⊢ |((dd (Pi.single j e)) ((dd (Pi.single i (ee a))) f)) x| ≤ 2 * w x -/ exact lb _ _ _ _ fun b => H.b2 (j,b) (i,a) x
  have b3 (x) := j_bd h hm (H.b0 x) fun i => (b1 i x).trans (by linear_combination 2*mul_le_mul_of_nonneg_left m1 (w0 x))
  --> b3 : ∀ (x : XX N), |(jx k c s e f) x| ≤ ↑N * (3 * m * w x)
  have p (x) : 0 ≤ N*m*w x := by have := w0 x; /-> this : 0 ≤ w x -/ positivity
  have := H.ineq (jx k c s e f) (jx k c s e (jx k c s e f)) (fun a => (-y*e a.2)•on1 a.1 c) (4*N*m) hf.jx hf.jx.jx (by nlinarith only [N0, m1])
    (fun x => by linarith [b3 x, p x]) (fun x => ?_) (fun x => ?_)
  rotate_left
  --> x : XX N  ⊢ |(jx k c s e (jx k c s e f)) x| ≤ (4 * ↑N * m) ^ 2 * w x
  · refine (j_bd h hm (A := 5*N*m*w x) (by linarith [b3 x, p x]) fun i => ?_).trans (by linear_combination N*m*p x)
    --> i : Fin N  ⊢ |((pd i e) (jx k c s e f)) x| ≤ 2 * m * (5 * ↑N * m * w x)
    have w0 := w0 x
    --> w0 : 0 ≤ w x
    have := j_bd h hm (b1 i x) fun j => (b2 j i x).trans (by linear_combination 4*w x*m1)
    --> this : |(jx k c s e ((pd i e) f)) x| ≤ ↑N * (3 * m * (2 * w x))
    rw [show pd i e (jx k c s e f) x = jx k c s e (pd i e f) x-dot k e*(s (x i)*pd i e f x+dot k e*c (x i)*f x/2) by
      simp [jx, pd_Dx, pd_on1, h.dc, h.ds]; /-> ⊢ ((Dx c e) ((pd i e) f)) x + -(dot k e * (s (x i) * ((pd i e) f) x)) - (dot k e / 2 * ((∑ i, s (x i)) * ((pd i e) f) x) + dot k e / 2 * (dot k e * (f x * c (x i)))) = ((Dx c e) ((pd i e) f)) x - dot k e / 2 * ((∑ i, s (x i)) * ((pd i e) f) x) - … -/ ring]
    --> ⊢ |(jx k c s e ((pd i e) f)) x - dot k e * (s (x i) * ((pd i e) f) x + dot k e * c (x i) * f x / 2)| ≤ 2 * m * (5 * ↑N * m * w x)
    grw [abs_sub, this, abs_mul, abs_add_le, abs_div, abs_mul, abs_mul, abs_mul, (h.bd _).1, (h.bd _).2, b1, H.b0, hm, hm, abs_two]
    --> ⊢ ↑N * (3 * m * (2 * w x)) + m * (1 * (2 * w x) + m * 1 * w x / 2) ≤ 2 * m * (5 * ↑N * m * w x)
    linear_combination 6*N*m*w x*m1+2*m*w x*m1+4*m^2*w x*N0+3/2*m^2*w0
  --> x : XX N  ⊢ ∑ a, ((-y * e.ofLp a.2) • (on1 a.1) c) x ^ 2 ≤ ↑N * 1e24
  · refine (Fintype.sum_prod_type _).trans_le ((sum_le_card_nsmul _ _ 1e24 fun i _ => ?_).trans (by simp))
    --> i : Fin N;  x✝ : i ∈ univ  ⊢ ∑ y_1, ((-y * e.ofLp (i, y_1).2) • (on1 (i, y_1).1) c) x ^ 2 ≤ 1e24
    simp; unfold dot at he; /-> he : e.ofLp 0 * e.ofLp 0 + e.ofLp 1 * e.ofLp 1 = 1  ⊢ (y * e.ofLp 0 * c (x i)) ^ 2 + (y * e.ofLp 1 * c (x i)) ^ 2 ≤ 1e24 -/ linear_combination hy+y^2*c (x i)^2*he+y^2*h.one (x i)+sq_nonneg (y*s (x i))
  --> this : 2 * ∑ a, II ((-y * e.ofLp a.2) • (on1 a.1) c * (f * (dd (bs a)) (jx k c s e f) - jx k c s e f * (dd (bs a)) f)) - ∑ a, II (((-y * e.ofLp a.2) • (on1 a.1) c) ^ 2 * (f * f)) ≤ 2 * (ip (jx k c s e f) ((Ham bs W) (jx k c s e f)) + ip (jx k c s e (jx k c s e f)) ((Ham bs W) f)) + δ * (4 * ↑N * m) ^ 2
  have e1 (g) : ∑ a : Fin N×Fin 2, (-y*e a.2)•on1 a.1 c*(f*dd (bs a) g-g*dd (bs a) f) = (-y)•(f*jx k c s e g-g*jx k c s e f) := by
    ext x; rw [Fintype.sum_prod_type]
    --> x : XX N
    --> ⊢ (∑ x, ∑ y_1, (-y * e.ofLp (x, y_1).2) • (on1 (x, y_1).1) c * (f * (dd (bs (x, y_1))) g - g * (dd (bs (x, y_1))) f)) x = (-y • …) x
    simp [jx, Dx_eq, dd_bs, pd_ex e]; sums; /-> x✝¹ : Fin N;  x✝ : x✝¹ ∈ univ  ⊢ (long) -/ ring
  have e2 : ∑ a : Fin N×Fin 2, ((-y*e a.2)•on1 a.1 c)^2 = y^2•∑ i, on1 i c^2 := by
    ext x; rw [Fintype.sum_prod_type, ← mul_one (y^2), ← he]
    --> x : XX N
    --> ⊢ (∑ x, ∑ y_1, ((-y * e.ofLp (x, y_1).2) • (on1 (x, y_1).1) c) ^ 2) x = ((y ^ 2 * dot e e) • ∑ i, (on1 i) c ^ 2) x
    simp [dot]; sums; /-> x✝¹ : Fin N;  x✝ : x✝¹ ∈ univ  ⊢ (y * e.ofLp 0 * c (x x✝¹)) ^ 2 + (y * e.ofLp 1 * c (x x✝¹)) ^ 2 = y ^ 2 * (e.ofLp 0 * e.ofLp 0 + e.ofLp 1 * e.ofLp 1) * c (x x✝¹) ^ 2 -/ ring
  rw [← map_sum, e1, ← map_sum, ← sum_mul, e2, ← Ex_eq, ip_ham _ _ hf, ip_ham _ _ hf.jx, map_smul, map_smul, map_sub, ← ip, ← ip] at this
  --> this : 2 * -y • (ip f (jx k c s e (jx k c s e f)) - ip (jx k c s e f) (jx k c s e f)) - y ^ 2 • (Ex f) (∑ i, (on1 i) c ^ 2) ≤ 2 * (1 / 2 * ∑ a, ip ((dd (bs a)) (jx k c s e f)) ((dd (bs a)) (jx k c s e f)) + II (W * (jx k c s e f * jx k c s e f)) + (1 / 2 * ∑ a, ip ((dd (bs a)) (jx k c s e (jx k c s e f))) ((dd (bs a)) f) + II (W * (jx k c s e (jx k c s e f) * f)))) + δ * (4 * ↑N * m) ^ 2
  have e3 : ∑ a, (ip (dd (bs a) (jx k c s e f)) (dd (bs a) (jx k c s e f))+ip (dd (bs a) (jx k c s e (jx k c s e f))) (dd (bs a) f))
      = dot k k*∑ i, ip (Kx k c s e i f) (Kx k c s e i f)+dot k e*T2 f e k := by
    simp only [dd_bs, j_kin h e hf, Fintype.sum_prod_type, T2]; sums; simp [pd_ex k, dot]; ring
  simp only [sum_add_distrib, smul_eq_mul] at e3 this
  --> this : 2 * (-y * …) - y ^ 2 * (Ex f) (∑ i, (on1 i) c ^ 2) ≤ …
  --> e3 : ∑ x, ip ((dd (bs x)) (jx k c s e f)) ((dd (bs x)) (jx k c s e f)) + ∑ x, ip ((dd (bs x)) (jx k c s e (jx k c s e f))) ((dd (bs x)) f) = …
  linear_combination this+e3+j_pot h e hf W+2*y*j_anti h e f (g := jx k c s e f) hf.jx+16*δ*N^2*m2
lemma DD2 (k e) (f : SF (XX N)) (x) : Dx (ck k) e (Dx (ck k) e f) x+Dx (-sk k) e (Dx (-sk k) e f) x = ∑ j, ∑ i, cos (dot k (x i-x j))*pd i e (pd j e f) x := by
  simp only [Dx_eq _ _ (Dx _ _ _), pd_Dx]
  --> ⊢ (∑ x, (on1 x) (ck k) * ((Dx (ck k) e) ((pd x e) f) + (on1 x) ((dd e) (ck k)) * (pd x e) f)) x + (∑ x, (on1 x) (-sk k) * ((Dx (-sk k) e) ((pd x e) f) + (on1 x) ((dd e) (-sk k)) * (pd x e) f)) x = …
  simp only [Dx_eq, sum_ap, ← sum_add_distrib]
  --> ⊢ ∑ x_1, (((on1 x_1) (ck k) * (∑ l, (on1 l) (ck k) * (pd l e) ((pd x_1 e) f) + (on1 x_1) ((dd e) (ck k)) * (pd x_1 e) f)) x + ((on1 x_1) (-sk k) * (∑ l, (on1 l) (-sk k) * (pd l e) ((pd x_1 e) f) + (on1 x_1) ((dd e) (-sk k)) * (pd x_1 e) f)) x) = …
  refine sum_congr rfl fun j _ => ?_
  --> j : Fin N;  x✝ : j ∈ univ
  --> ⊢ ((on1 j) (ck k) * (∑ l, (on1 l) (ck k) * (pd l e) ((pd j e) f) + (on1 j) ((dd e) (ck k)) * (pd j e) f)) x + ((on1 j) (-sk k) * (∑ l, (on1 l) (-sk k) * (pd l e) ((pd j e) f) + (on1 j) ((dd e) (-sk k)) * (pd j e) f)) x = …
  simp [(trig k).dc, (trig k).ds, dot_sub, cos_sub, add_mul, sum_add_distrib, mul_right_comm _ _ (pd _ e (pd j e f) x), ← sum_mul]; /-> ⊢ cos (dot k (x j)) * (∑ i, cos (dot k (x i)) * ((pd i e) ((pd j e) f)) x + -(dot k e * (sin (dot k (x j)) * ((pd j e) f) x))) + -(sin (dot k (x j)) * (-∑ i, sin (dot k (x i)) * ((pd i e) ((pd j e) f)) x + -(dot k e * (cos (dot k (x j)) * ((pd j e) f) x)))) = (∑ i, cos (dot k (x i)) * ((pd i e) ((pd j e) f)) x) * cos (dot k (x j)) + (∑ i, sin (dot k (x i)) * ((pd i e) ((pd j e) f)) x) * sin (dot k (x j)) -/ ring
def AA (f : SF (XX N)) (i j u w) := pd i u f*pd j w f-f*pd i u (pd j w f)
def aa (f : SF (XX N)) (z : SF Space) (u w) := ∑ j, ∑ i, II (AA f i j u w*on2 i j z)
lemma cs_one (k) : ∑ i : Fin N, on1 i (ck k)^2+∑ i, on1 i (-sk k)^2 = (N:ℝ)•1 := by ext; /-> x✝ : XX N  ⊢ (∑ i, (on1 i) (ck k) ^ 2 + ∑ i, (on1 i) (-sk k) ^ 2) x✝ = (↑N • 1) x✝ -/ simp [← sum_add_distrib]
lemma Ex_cs (k) (h : ip f f = 1) : Ex f (∑ i, on1 i (ck k)^2)+Ex f (∑ i, on1 i (-sk k)^2) = N := by
  rw [← map_add, cs_one]; /-> ⊢ (Ex f) (↑N • 1) = ↑N -/ simp [Ex_one h]
lemma jj2 (k e) (hf : CS f) (f1 : ip f f = 1) : 2*(ip (jx k (ck k) (sk k) e f) (jx k (ck k) (sk k) e f)+ip (jx k (-sk k) (ck k) e f) (jx k (-sk k) (ck k) e f))
    = aa f (ck k) e e+N*dot k e^2/2 := by
  have this {c s} (h : Trig k c s) : ip (jx k c s e f) (jx k c s e f)-ip f (jx k c s e (jx k c s e f)) =
      II (Dx c e f^2-f*Dx c e (Dx c e f))+Ex f ((dot k e^2/2)•∑ i, on1 i c^2) := by
    rw [ip, ip, Ex_eq, ← map_add, ← map_sub]; congr 1; ext
    --> x✝ : XX N
    --> ⊢ (jx k c s e f * jx k c s e f - f * jx k c s e (jx k c s e f)) x✝ = ((Dx c e) f ^ 2 - f * (Dx c e) ((Dx c e) f) + … * (f * f)) x✝
    simp [jx, Dx_on1, h.ds, ← smul_sum, ← sq]; /-> ⊢ (((Dx c e) f) x✝ - dot k e / 2 * ((∑ i, s (x✝ i)) * f x✝)) ^ 2 - f x✝ * (((Dx c e) ((Dx c e) f)) x✝ - (dot k e / 2 * ((∑ i, s (x✝ i)) * ((Dx c e) f) x✝) + dot k e / 2 * (dot k e * (f x✝ * ∑ i, c (x✝ i) ^ 2))) - dot k e / 2 * ((∑ i, s (x✝ i)) * (((Dx c e) f) x✝ - dot k e / 2 * ((∑ i, s (x✝ i)) * f x✝)))) = ((Dx c e) f) x✝ ^ 2 - f x✝ * ((Dx c e) ((Dx c e) f)) x✝ + dot k e ^ 2 / 2 * ((∑ i, c (x✝ i) ^ 2) * f x✝ ^ 2) -/ ring
  have h1 := this (trig k); have h2 := this (trig k).rot
  --> h1 : ip (jx k (ck k) (sk k) e f) (jx k (ck k) (sk k) e f) - ip f (jx k (ck k) (sk k) e (jx k (ck k) (sk k) e f)) = II ((Dx (ck k) e) f ^ 2 - f * (Dx (ck k) e) ((Dx (ck k) e) f)) + (Ex f) ((dot k e ^ 2 / 2) • ∑ i, (on1 i) (ck k) ^ 2)
  --> h2 : ip (jx k (-sk k) (ck k) e f) (jx k (-sk k) (ck k) e f) - ip f (jx k (-sk k) (ck k) e (jx k (-sk k) (ck k) e f)) = II ((Dx (-sk k) e) f ^ 2 - f * (Dx (-sk k) e) ((Dx (-sk k) e) f)) + (Ex f) ((dot k e ^ 2 / 2) • ∑ i, (on1 i) (-sk k) ^ 2)
  rw [map_smul, smul_eq_mul] at h1 h2
  --> h1 : … = … + dot k e ^ 2 / 2 * (Ex f) (∑ i, (on1 i) (ck k) ^ 2)
  --> h2 : … = … + dot k e ^ 2 / 2 * (Ex f) (∑ i, (on1 i) (-sk k) ^ 2)
  have h3 : II (Dx (ck k) e f^2-f*Dx (ck k) e (Dx (ck k) e f))+II (Dx (-sk k) e f^2-f*Dx (-sk k) e (Dx (-sk k) e f)) = aa f (ck k) e e := by
    simp only [aa, ← map_sum, ← map_add]; congr 1; ext x
    --> x : XX N
    --> ⊢ ((Dx (ck k) e) f ^ 2 - f * (Dx (ck k) e) ((Dx (ck k) e) f) + …) x = (∑ x, ∑ x_1, AA f x_1 x e e * (on2 x_1 x) (ck k)) x
    simp only [add_ap, sub_ap, mul_ap]
    --> ⊢ ((Dx (ck k) e) f ^ 2) x - f x * ((Dx (ck k) e) ((Dx (ck k) e) f)) x + (((Dx (-sk k) e) f ^ 2) x - f x * ((Dx (-sk k) e) ((Dx (-sk k) e) f)) x) = …
    rw [sub_add_sub_comm, ← mul_add, DD2]
    --> ⊢ ((Dx (ck k) e) f ^ 2) x + ((Dx (-sk k) e) f ^ 2) x - f x * ∑ j, ∑ i, cos (dot k (x i - x j)) * ((pd i e) ((pd j e) f)) x = …
    simp [Dx_eq, AA, sq, dot_sub, cos_sub]; sums; congr! 1; /-> x✝² : Fin N;  x✝¹ : x✝² ∈ univ;  x✝ : Fin N;  a✝ : x✝ ∈ univ  ⊢ (long) -/ ring
  linear_combination h1+h2+h3+dot k e^2/2*Ex_cs k f1+j_anti (trig k) e f (g := jx k (ck k) (sk k) e f) hf.jx+j_anti (trig k).rot e f (g := jx k (-sk k) (ck k) e f) hf.jx
lemma noise2 {v U w δ η} {E : ℝ} (H : Near bs (VV v U-E•1) f w δ (N*1e24)) (N0 : 1 ≤ (N:ℝ)) (he : dot e e = 1) {y : ℝ} (hy : y^2 ≤ 1e24)
    (ev : ∀ r s, dd e (dd e v) (r-s) = dd e (dd e v) (s-r)) (hU : ∀ x, dd e (dd e U) x ≤ η) (k) :
    2*y*(aa f (ck k) e e+N*dot k e^2/2)-y^2*N ≤
    dot k k*(T2 f e e+N*dot k e^2/4)+2*dot k e*T2 f e k+Ex f (PS ((1-ck k)*dd e (dd e v)))+N*η+32*δ*N^2*(1+dot k k) := by
  have h1 : ∑ i, (ip (Kx k (ck k) (sk k) e i f) (Kx k (ck k) (sk k) e i f)+ip (Kx k (-sk k) (ck k) e i f) (Kx k (-sk k) (ck k) e i f))
      = ∑ i, (ip (pd i e f) (pd i e f)+ip ((dot k e^2/4)•f) f) := by
    simp only [ip, ← map_add]; congr! 2 with i; ext x
    --> i : Fin N;  a✝ : i ∈ univ;  x : XX N
    --> ⊢ (Kx k (ck k) (sk k) e i f * Kx k (ck k) (sk k) e i f + Kx k (-sk k) (ck k) e i f * Kx k (-sk k) (ck k) e i f) x = ((pd i e) f * (pd i e) f + (dot k e ^ 2 / 4) • f * f) x
    simp [Kx]; /-> ⊢ (sin (dot k (x i)) * ((pd i e) f) x + dot k e / 2 * (cos (dot k (x i)) * f x)) * (sin (dot k (x i)) * ((pd i e) f) x + dot k e / 2 * (cos (dot k (x i)) * f x)) + (cos (dot k (x i)) * ((pd i e) f) x + -(dot k e / 2 * (sin (dot k (x i)) * f x))) * (cos (dot k (x i)) * ((pd i e) f) x + -(dot k e / 2 * (sin (dot k (x i)) * f x))) = ((pd i e) f) x * ((pd i e) f) x + dot k e ^ 2 / 4 * (f x * f x) -/ linear_combination (pd i e f x^2+dot k e^2/4*f x^2)*cos_sq_add_sin_sq (dot k (x i))
  have h2 := Ex_le H.cs (a := Dx (ck k) e (Dx (ck k) e (VV v U-E•1))+Dx (-sk k) e (Dx (-sk k) e (VV v U-E•1))) (b := PS ((1-ck k)*dd e (dd e v))+(N*η)•1) fun x => by
    --> x : XX N
    --> ⊢ ((Dx (ck k) e) ((Dx (ck k) e) (VV v U - E • 1)) + (Dx (-sk k) e) ((Dx (-sk k) e) (VV v U - E • 1))) x ≤ (PS ((1 - ck k) * (dd e) ((dd e) v)) + (↑N * η) • 1) x
    rw [add_ap, DD2, sum_comm]; simp only [hess ev]
    --> ⊢ ∑ x_1, ∑ x_2, cos (dot k (x x_1 - x x_2)) * ((if x_2 = x_1 then ∑ l, ((dd e) ((dd e) v)) (x x_1 - x l) + ((dd e) ((dd e) U)) (x x_1) else 0) - ((dd e) ((dd e) v)) (x x_1 - x x_2)) ≤ …
    have := sum_le_sum (s := univ) fun i _ => hU (x i)
    --> this : ∑ i, ((dd e) ((dd e) U)) (x i) ≤ ∑ i, η
    simp [PS_ap, mul_sub, sub_mul, sum_add_distrib] at this ⊢; /-> this : ∑ i, ((dd e) ((dd e) U)) (x i) ≤ ↑N * η  ⊢ ∑ x_1, … + ∑ x_1, ((dd e) ((dd e) U)) (x x_1) ≤ ∑ x_1, ∑ l, ((dd e) ((dd e) v)) (x x_1 - x l) - ∑ i, ∑ j, cos (dot k (x i - x j)) * ((dd e) ((dd e) v)) (x i - x j) + ↑N * η + ∑ x_1, ∑ x_2, cos (dot k (x x_1 - x x_2)) * ((dd e) ((dd e) v)) (x x_1 - x x_2) -/ linarith
  --> h2 : (Ex f) ((Dx (ck k) e) ((Dx (ck k) e) (VV v U - E • 1)) + (Dx (-sk k) e) ((Dx (-sk k) e) (VV v U - E • 1))) ≤ (Ex f) (PS ((1 - ck k) * (dd e) ((dd e) v)) + (↑N * η) • 1)
  simp [sum_add_distrib, H.one] at h1
  --> h1 : ∑ x, ip (Kx k (ck k) (sk k) e x f) (Kx k (ck k) (sk k) e x f) + ∑ x, ip (Kx k (-sk k) (ck k) e x f) (Kx k (-sk k) (ck k) e x f) = ∑ x, ip ((pd x e) f) ((pd x e) f) + ↑N * (dot k e ^ 2 / 4)
  rw [map_add, map_add, map_smul, Ex_one H.one, smul_eq_mul] at h2
  --> h2 : (Ex f) ((Dx (ck k) e) ((Dx (ck k) e) (VV v U - E • 1))) + (Ex f) ((Dx (-sk k) e) ((Dx (-sk k) e) (VV v U - E • 1))) ≤ (Ex f) (PS ((1 - ck k) * (dd e) ((dd e) v))) + ↑N * η * 1
  rw [← T2] at h1
  --> h1 : … = T2 f e e + ↑N * (dot k e ^ 2 / 4)
  linear_combination noise1 (trig k) H N0 he hy+noise1 (trig k).rot H N0 he hy+h2+dot k k*h1+y^2*Ex_cs k H.one-2*y*jj2 k e H.cs H.one
def SS (B) (f : SF (XX N)) (g) := ∫ x, (f*f) x*QS B x g
lemma cramer {B} (hB : CS B) (hf : CS f) (f1 : ip f f = 1) (k e) (y t : ℝ) :
    0 ≤ t^2*(aa f (ck k) e e+N*dot k e^2/2)/2-t*y*dot k e*N+y^2*SS B f fun r => cos (dot k r) := by
  obtain ⟨a, b, h⟩ := Qf_cos (hB.int.const_mul rho) measurable_id k
  --> a b : ℝ
  --> h : ∀ (N : ℕ) (x : XX N), (Qf volume (fun x => rho * B x) id x fun r => cos (dot k r)) = (∑ i, cos (dot k (x i)) - a) ^ 2 + (∑ i, sin (dot k (x i)) - b) ^ 2
  have this {c s} (h : Trig k c s) (a : ℝ) : 0 ≤ t^2*ip (jx k c s e f) (jx k c s e f)-t*y*dot k e*Ex f (∑ i, on1 i c^2)+y^2*Ex f ((∑ i, on1 i s-a•1)^2) := by
    refine (ip_nn (t•jx k c s e f+y•((∑ i, on1 i s-a•1)*f)) (hf.jx.smul.add hf.ml.smul)).trans_eq ?_
    --> ⊢ ip (t • jx k c s e f + y • ((∑ i, (on1 i) s - a • 1) * f)) (t • jx k c s e f + y • ((∑ i, (on1 i) s - a • 1) * f)) = …
    conv_rhs => rw [← add_zero (_+_), ← j_anti h e ((t*y)•((∑ i, on1 i s-a•1)*f)) hf]
    --> ⊢ … = … + (ip (jx k c s e ((t * y) • ((∑ i, (on1 i) s - a • 1) * f))) f + ip ((t * y) • ((∑ i, (on1 i) s - a • 1) * f)) (jx k c s e f))
    simp only [Ex_eq, ip, ← smul_eq_mul (α := ℝ), ← map_smul II, ← map_add II, ← map_sub II]
    --> ⊢ II (… * …) = II (t ^ 2 • (jx k c s e f * jx k c s e f) - ((t • y) • dot k e) • ((∑ i, (on1 i) c ^ 2) * (f * f)) + y ^ 2 • ((∑ i, (on1 i) s - a • 1) ^ 2 * (f * f)) + (jx k c s e ((t • y) • ((∑ i, (on1 i) s - a • 1) * f)) * f + (t • y) • ((∑ i, (on1 i) s - a • 1) * f) * jx k c s e f))
    congr 1; ext; simp [jx, Dx_on1, h.ds, ← smul_sum, ← sq]; /-> x✝ : XX N  ⊢ (long) -/ ring
  have h1 : (SS B f fun r => cos (dot k r)) = Ex f ((∑ i, on1 i (ck k)-a•1)^2)+Ex f ((∑ i, on1 i (sk k)-b•1)^2) := by
    rw [← map_add, Ex_eq, II_eq hf.ml.ml]; simp only [SS, QS, h]; /-> ⊢ ∫ (x : XX N), (f * f) x * ((∑ i, cos (dot k (x i)) - a) ^ 2 + (∑ i, sin (dot k (x i)) - b) ^ 2) = ∫ (x : XX N), (((∑ i, (on1 i) (ck k) - a • 1) ^ 2 + (∑ i, (on1 i) (sk k) - b • 1) ^ 2) * (f * f)) x -/ simp [mul_comm]
  linear_combination this (trig k) b+this (trig k).rot a-y^2*h1-t*y*dot k e*Ex_cs k f1+t^2/2*jj2 k e hf f1
lemma heat {v U w δ η} {E z0 y : ℝ} {Z : Fin 2 → Fin 2 → SF Space} {K} (H : Near bs (VV v U-E•1) f w δ (2*N*(K+|y|)^2))
    (ev : ∀ e r s, dd e (dd e v) (r-s) = dd e (dd e v) (s-r)) (hU : ∀ a x, dd (ee a) (dd (ee a) U) x ≤ η)
    (hK : ∀ a b x, |Z a b x| ≤ K) (Z0 : ∀ a b, Z a b 0 = kd a b*z0) (b) :
    2*∑ a, aa f (Z a b) (ee a) (ee b)+4*y*T2 f (ee b) (ee b) ≤ Ex f (PS (dd (ee b) (dd (ee b) v)+∑ a, Z a b^2))+N*(η+(z0+y)^2+δ) := by
  have hf := H.cs
  --> hf : CS f
  have hs := hess (U := U) (ev (ee b)) E (N := N)
  --> hs : ∀ (i j : Fin N) (x : Fin N → Space), ((pd i (ee b)) ((pd j (ee b)) (VV v U - E • 1))) x = (if j = i then ∑ l, ((dd (ee b)) ((dd (ee b)) v)) (x i - x l) + ((dd (ee b)) ((dd (ee b)) U)) (x i) else 0) - ((dd (ee b)) ((dd (ee b)) v)) (x i - x j)
  generalize VV v U-E•1 = W at H hs
  --> W : SF (XX N);  H : Near bs W f w δ (2 * ↑N * (K + |y|) ^ 2)
  --> hs : ∀ (i j : Fin N) (x : Fin N → Space), ((pd i (ee b)) ((pd j (ee b)) W)) x = …
  let Y (j) (a : Fin N×Fin 2) := on2 a.1 j (Z a.2 b)+if a = (j,b) then y•1 else 0
  have h1 (j) : 2*∑ a, ∑ i, II (AA f i j (ee a) (ee b)*on2 i j (Z a b))+4*y*ip (pd j (ee b) f) (pd j (ee b) f) ≤ Ex f (pd j (ee b) (pd j (ee b) W)+∑ a, Y j a^2)+δ := by
    have := H.ineq (pd j (ee b) f) (pd j (ee b) (pd j (ee b) f)) (fun a => -Y j a) 1 hf.pd hf.pd.pd le_rfl
      (by simpa [dd_bs] using H.b1 (j,b)) (by simpa [dd_bs] using H.b2 (j,b) (j,b)) fun x => by
        --> x : XX N  ⊢ ∑ a, (-Y j a) x ^ 2 ≤ 2 * ↑N * (K + |y|) ^ 2
        refine (sum_le_card_nsmul _ _ ((K+|y|)^2) fun a _ => ?_).trans (by simp [mul_comm])
        --> a : Fin N × Fin 2;  x✝ : a ∈ univ  ⊢ (-Y j a) x ^ 2 ≤ (K + |y|) ^ 2
        rw [neg_ap, neg_sq, ← sq_abs]; gcongr
        --> ⊢ |(Y j a) x| ≤ K + |y|
        refine (abs_add_le _ _).trans (add_le_add (hK _ _ _) (?_ : |(if a = (j,b) then y•1 else 0 : SF (XX N)) x| ≤ _))
        --> ⊢ |(if a = (j, b) then y • 1 else 0) x| ≤ |y|
        split_ifs <;> simp
    --> this : 2 * ∑ a, II (-Y j a * (f * (dd (bs a)) ((pd j (ee b)) f) - (pd j (ee b)) f * (dd (bs a)) f)) - ∑ a, II ((-Y j a) ^ 2 * (f * f)) ≤ 2 * (ip ((pd j (ee b)) f) ((Ham bs W) ((pd j (ee b)) f)) + ip ((pd j (ee b)) ((pd j (ee b)) f)) ((Ham bs W) f)) + δ * 1 ^ 2
    have e1 (a) : II (-Y j a*(f*dd (bs a) (pd j (ee b) f)-pd j (ee b) f*dd (bs a) f)) = II (AA f a.1 j (ee a.2) (ee b)*on2 a.1 j (Z a.2 b))+if a = (j,b) then II (y•AA f j j (ee b) (ee b)) else 0 := by
      unfold Y; split_ifs with h
      --> h : a = (j, b)  ⊢ II (-((on2 a.1 j) (Z a.2 b) + y • 1) * …) = … + II (y • AA f j j (ee b) (ee b))
      · rw [← map_add]; congr 1; ext; simp [h, AA, dd_bs]; /-> x✝ : XX N  ⊢ (-y + -(Z b b) 0) * (f x✝ * ((pd j (ee b)) ((pd j (ee b)) f)) x✝ - ((pd j (ee b)) f) x✝ * ((pd j (ee b)) f) x✝) = (((pd j (ee b)) f) x✝ * ((pd j (ee b)) f) x✝ - f x✝ * ((pd j (ee b)) ((pd j (ee b)) f)) x✝) * (Z b b) 0 + y * (((pd j (ee b)) f) x✝ * ((pd j (ee b)) f) x✝ - f x✝ * ((pd j (ee b)) ((pd j (ee b)) f)) x✝) -/ ring
      --> h : ¬a = (j, b)  ⊢ II (-((on2 a.1 j) (Z a.2 b) + 0) * …) = … + 0
      · simp only [add_zero, AA, dd_bs]; congr 1; /-> ⊢ -(on2 a.1 j) (Z a.2 b) * (f * (pd a.1 (ee a.2)) ((pd j (ee b)) f) - (pd j (ee b)) f * (pd a.1 (ee a.2)) f) = ((pd a.1 (ee a.2)) f * (pd j (ee b)) f - f * (pd a.1 (ee a.2)) ((pd j (ee b)) f)) * (on2 a.1 j) (Z a.2 b) -/ ring
    simp only [e1, sum_add_distrib, sum_ite_eq', mem_univ, if_true, neg_sq, ← Ex_eq] at this
    --> this : 2 * (∑ x, II (AA f x.1 j (ee x.2) (ee b) * (on2 x.1 j) (Z x.2 b)) + II (y • AA f j j (ee b) (ee b))) - ∑ a, (Ex f) (Y j a ^ 2) ≤ …
    rw [Fintype.sum_prod_type_right, map_smul, AA, ip_ham _ _ hf, ip_ham _ _ hf.pd] at this
    have e2 (a) : ip (dd (bs a) (pd j (ee b) (pd j (ee b) f))) (dd (bs a) f) = -ip (dd (bs a) (pd j (ee b) f)) (dd (bs a) (pd j (ee b) f)) := by
      rw [pd, ip_comm]; simp only [dd_comm (bs a)]; /-> ⊢ ip ((dd (bs a)) f) ((dd (Pi.single j (ee b))) ((dd (Pi.single j (ee b))) ((dd (bs a)) f))) = -ip ((dd (Pi.single j (ee b))) ((dd (bs a)) f)) ((dd (Pi.single j (ee b))) ((dd (bs a)) f)) -/ exact ip_d _ hf.d.d
    have e3 : II (pd j (ee b) (W*(pd j (ee b) f*f))) = 0 := II_d _ _
    have e4 : II (pd j (ee b) (pd j (ee b) W*(f*f))) = 0 := II_d _ _
    have e5 : II (pd j (ee b) (pd j (ee b) f*f)) = 0 := II_d _ _
    simp only [e2, sum_neg_distrib] at this
    simp only [Derivation.leibniz, smul_eq_mul, mul_add, map_add, map_sub, map_sum, ip, Ex_eq, mul_comm (G := SF (XX N)), mul_left_comm (G := SF (XX N)), mul_assoc] at this e3 e4 e5 ⊢
    --> e3 : II (f * (W * (pd j (ee b)) ((pd j (ee b)) f))) + II (f * ((pd j (ee b)) f * (pd j (ee b)) W)) + II (W * ((pd j (ee b)) f * (pd j (ee b)) f)) = 0
    --> e4 : II (f * (f * (pd j (ee b)) ((pd j (ee b)) W))) + II (f * ((pd j (ee b)) f * (pd j (ee b)) W)) + II (f * ((pd j (ee b)) f * (pd j (ee b)) W)) = 0
    --> e5 : II (f * (pd j (ee b)) ((pd j (ee b)) f)) + II ((pd j (ee b)) f * (pd j (ee b)) f) = 0
    --> ⊢ … + 4 * (y * II ((pd j (ee b)) f * (pd j (ee b)) f)) ≤ II (f * (f * (pd j (ee b)) ((pd j (ee b)) W))) + ∑ x, II (f * (f * Y j x ^ 2)) + δ
    linear_combination this+2*e3-e4+2*y*e5
  have h1 := sum_le_sum (s := univ) fun j _ => h1 j
  --> h1 : ∑ i, (2 * ∑ a, ∑ i_1, II (AA f i_1 i (ee a) (ee b) * (on2 i_1 i) (Z a b)) + 4 * y * ip ((pd i (ee b)) f) ((pd i (ee b)) f)) ≤ ∑ i, ((Ex f) ((pd i (ee b)) ((pd i (ee b)) W) + ∑ a, Y i a ^ 2) + δ)
  rw [sum_add_distrib, sum_add_distrib, ← map_sum, ← mul_sum, ← mul_sum, sum_comm] at h1
  --> h1 : 2 * ∑ y, ∑ x, ∑ i, II (AA f i x (ee y) (ee b) * (on2 i x) (Z y b)) + 4 * y * ∑ i, … ≤ (Ex f) (∑ x, ((pd x (ee b)) ((pd x (ee b)) W) + ∑ a, Y x a ^ 2)) + ∑ x, δ
  refine h1.trans ?_
  --> ⊢ (Ex f) (∑ x, ((pd x (ee b)) ((pd x (ee b)) W) + ∑ a, Y x a ^ 2)) + ∑ x, δ ≤ …
  grw [Ex_le hf (a := ∑ _, _) (b := PS (dd (ee b) (dd (ee b) v)+∑ a, Z a b^2)+(N*(η+(z0+y)^2))•1)]
  --> ⊢ (Ex f) (PS … + (↑N * (η + (z0 + y) ^ 2)) • 1) + ∑ x, δ ≤ (Ex f) (PS ((dd (ee b)) ((dd (ee b)) v) + ∑ a, Z a b ^ 2)) + ↑N * (η + (z0 + y) ^ 2 + δ)
  · simp [Ex_one H.one]; /-> ⊢ (Ex f) (PS ((dd (ee b)) ((dd (ee b)) v))) + ((Ex f) (PS (Z 0 b ^ 2)) + (Ex f) (PS (Z 1 b ^ 2))) + ↑N * (η + (z0 + y) ^ 2) + ↑N * δ ≤ (Ex f) (PS ((dd (ee b)) ((dd (ee b)) v))) + ((Ex f) (PS (Z 0 b ^ 2)) + (Ex f) (PS (Z 1 b ^ 2))) + ↑N * (η + (z0 + y) ^ 2 + δ) -/ linarith
  --> ⊢ ∀ (x : XX N), … x ≤ (PS … + (↑N * (η + (z0 + y) ^ 2)) • 1) x
  intro x
  --> x : XX N
  have e (j i) : ∑ a, Y j (i,a) x^2 = ∑ a, Z a b (x i-x j)^2+if i = j then (z0+y)^2-∑ a, Z a b 0^2 else 0 := by
    by_cases h : i = j <;> simp [Y, h, Z0]
    --> h : i = j
    --> ⊢ (kd 0 b * z0 + if 0 = b then y else 0) ^ 2 + (kd 1 b * z0 + if 1 = b then y else 0) ^ 2 = (z0 + y) ^ 2
    fin_cases b <;> simp [kd]
  have := sum_le_sum (s := univ) fun i _ => hU b (x i)
  --> this : ∑ i, ((dd (ee b)) ((dd (ee b)) U)) (x i) ≤ ∑ i, η
  simp only [sum_ap, add_ap, hs, pow_ap, Fintype.sum_prod_type, e, sum_add_distrib, PS_ap]
  rw [sum_comm (f := fun j i => ∑ a, Z a b (x i-x j)^2)]
  simp [sum_add_distrib] at this ⊢; /-> this : ∑ i, ((dd (ee b)) ((dd (ee b)) U)) (x i) ≤ ↑N * η  ⊢ (long) -/ linarith
end
end WC
end

/-! ## One step of the chain of potentials, and the reduction to the Coulomb problem -/
set_option maxHeartbeats 1000000
open MeasureTheory Filter Topology Real Finset
noncomputable section
namespace WC
variable {N : ℕ}
@[simp] lemma nat_ap (n : ℕ) (x : XX N) : (n : SF (XX N)) x = n := rfl
def QF (A : Fin 2 → Fin 2 → ℝ) (e : Space) := ∑ a, ∑ b, e a*e b*A a b
def KOK (bL bT zL zT f s g : ℝ) := 0 ≤ bL ∧ 0 ≤ bT ∧ 0 ≤ zT ∧ 0 ≤ f ∧ ∃ y, y^2 ≤ 1e24 ∧ 0 ≤ bL*y+zL ∧ g ≤ 2*√((bL*y+zL)*f*s)-bL*y^2
lemma per_k {A Z : Fin 2 → Fin 2 → ℝ} {k : Space} {S p q u v f g : ℝ} (N0 : 1 ≤ (N:ℝ))
    (h1 : ∀ e, dot e e = 1 → ∀ y, y^2 ≤ 1e24 → 2*y*(QF A e+N*dot k e^2/2)-y^2*N ≤ QF Z e)
    (h2 : ∀ e y t, 0 ≤ t^2*(QF A e+N*dot k e^2/2)/2-t*y*dot k e*N+y^2*S)
    (h : KOK (p+dot k k*q) p (u+dot k k*v) u f (dot k k) g) :
    N*g ≤ ∑ a, ∑ b, ((kd a b*p+q*k a*k b)*Z a b+2*((kd a b*u+v*k a*k b)*A a b))+N*dot k k*(u+dot k k*v)+f*S := by
  obtain ⟨r, e, he, rfl⟩ : ∃ (r : ℝ) (e : Space), dot e e = 1 ∧ k = r•e := by
    by_cases h : k = 0
    --> h : k = 0
    · exact ⟨0, ee 0, by simp, by simpa⟩
    --> h : ¬k = 0
    · exact ⟨‖k‖, ‖k‖⁻¹•k, by simp [dot_self, norm_smul, h], by simp [h]⟩
  --> ⊢ ↑N * g ≤ ∑ a, ∑ b, ((kd a b * p + q * (r • e).ofLp a * (r • e).ofLp b) * Z a b + 2 * ((kd a b * u + v * (r • e).ofLp a * (r • e).ofLp b) * A a b)) + ↑N * dot (r • e) (r • e) * (u + dot (r • e) (r • e) * v) + f * S
  let t : Space := !₂[-e 1, e 0]
  have d1 : dot (r•e) (r•e) = r^2 := by simp [dot] at he ⊢; /-> he : e.ofLp 0 * e.ofLp 0 + e.ofLp 1 * e.ofLp 1 = 1  ⊢ r * e.ofLp 0 * (r * e.ofLp 0) + r * e.ofLp 1 * (r * e.ofLp 1) = r ^ 2 -/ linear_combination r^2*he
  have d2 : dot (r•e) e = r := by simp [dot] at he ⊢; /-> he : e.ofLp 0 * e.ofLp 0 + e.ofLp 1 * e.ofLp 1 = 1  ⊢ r * e.ofLp 0 * e.ofLp 0 + r * e.ofLp 1 * e.ofLp 1 = r -/ linear_combination r*he
  have d3 : dot (r•e) t = 0 := by simp [dot, t]; /-> ⊢ -(r * e.ofLp 0 * e.ofLp 1) + r * e.ofLp 1 * e.ofLp 0 = 0 -/ ring
  rw [d1] at h ⊢
  --> h : KOK (p + r ^ 2 * q) p (u + r ^ 2 * v) u f (r ^ 2) g
  --> ⊢ ↑N * g ≤ … + ↑N * r ^ 2 * (u + r ^ 2 * v) + f * S
  obtain ⟨bL, bT, zT, f0, y, hy, w0, hg⟩ := h
  --> bL : 0 ≤ p + r ^ 2 * q;  bT : 0 ≤ p;  zT : 0 ≤ u;  f0 : 0 ≤ f;  y : ℝ;  hy : y ^ 2 ≤ 1e24
  --> w0 : 0 ≤ (p + r ^ 2 * q) * y + (u + r ^ 2 * v)
  --> hg : g ≤ 2 * √(((p + r ^ 2 * q) * y + (u + r ^ 2 * v)) * f * r ^ 2) - (p + r ^ 2 * q) * y ^ 2
  have a1 := h1 e he y hy
  --> a1 : 2 * y * (QF A e + ↑N * dot (r • e) e ^ 2 / 2) - y ^ 2 * ↑N ≤ QF Z e
  have a2 := h1 t (by rw [← he]; simp [dot, t]; ring) 0 (by norm_num)
  --> a2 : 2 * 0 * (QF A t + ↑N * dot (r • e) t ^ 2 / 2) - 0 ^ 2 * ↑N ≤ QF Z t
  have a3 := h2 t 0 1
  --> a3 : 0 ≤ 1 ^ 2 * (QF A t + ↑N * dot (r • e) t ^ 2 / 2) / 2 - 1 * 0 * dot (r • e) t * ↑N + 0 ^ 2 * S
  have a4 := h2 e
  --> a4 : ∀ (y t : ℝ), 0 ≤ t ^ 2 * (QF A e + ↑N * dot (r • e) e ^ 2 / 2) / 2 - t * y * dot (r • e) e * ↑N + y ^ 2 * S
  simp only [d2, d3] at a1 a2 a3 a4
  --> a1 : 2 * y * (QF A e + ↑N * r ^ 2 / 2) - y ^ 2 * ↑N ≤ QF Z e
  --> a2 : 2 * 0 * (QF A t + ↑N * 0 ^ 2 / 2) - 0 ^ 2 * ↑N ≤ QF Z t
  --> a3 : 0 ≤ 1 ^ 2 * (QF A t + ↑N * 0 ^ 2 / 2) / 2 - 1 * 0 * 0 * ↑N + 0 ^ 2 * S
  --> a4 : ∀ (y t : ℝ), 0 ≤ t ^ 2 * (QF A e + ↑N * r ^ 2 / 2) / 2 - t * y * r * ↑N + y ^ 2 * S
  set M := QF A e+N*r^2/2 with eM
  set w := (p+r^2*q)*y+(u+r^2*v)
  have M0 : 0 ≤ M := by linarith [a4 0 1]
  have S0 : 0 ≤ S := by linarith [a4 1 0]
  have a5 := discrim_le_zero (a := S) (b := -r*N) (c := M/2) fun y => by linarith [a4 y 1]
  --> a5 : discrim S (-r * ↑N) (M / 2) ≤ 0
  unfold discrim at a5
  --> a5 : (-r * ↑N) ^ 2 - 4 * S * (M / 2) ≤ 0
  have a6 : 2*N*√(w*f*r^2) ≤ 2*w*M+f*S := (abs_le_of_sq_le_sq' (by
    --> ⊢ (2 * ↑N * √(w * f * r ^ 2)) ^ 2 ≤ (2 * w * M + f * S) ^ 2
    rw [mul_pow, sq_sqrt (by positivity)]; linear_combination 4*w*f*a5+sq_nonneg (2*w*M-f*S)) (by positivity)).2
  simp only [w, eM] at a1 a6 hg
  --> hg : g ≤ 2 * √(((p + r ^ 2 * q) * y + (u + r ^ 2 * v)) * f * r ^ 2) - (p + r ^ 2 * q) * y ^ 2
  --> a1 : 2 * y * (QF A e + ↑N * r ^ 2 / 2) - y ^ 2 * ↑N ≤ QF Z e
  --> a6 : 2 * ↑N * √(((p + r ^ 2 * q) * y + (u + r ^ 2 * v)) * f * r ^ 2) ≤ 2 * ((p + r ^ 2 * q) * y + (u + r ^ 2 * v)) * (QF A e + ↑N * r ^ 2 / 2) + f * S
  generalize √_ = x at a6 hg
  --> x : ℝ
  --> a6 : 2 * ↑N * x ≤ 2 * ((p + r ^ 2 * q) * y + (u + r ^ 2 * v)) * (QF A e + ↑N * r ^ 2 / 2) + f * S
  --> hg : g ≤ 2 * x - (p + r ^ 2 * q) * y ^ 2
  simp only [QF, Fin.sum_univ_two, t, Matrix.cons_val_zero, Matrix.cons_val_one] at a1 a2 a3 a6
  --> a1 : 2 * y * (e.ofLp 0 * e.ofLp 0 * A 0 0 + e.ofLp 0 * e.ofLp 1 * A 0 1 + (e.ofLp 1 * e.ofLp 0 * A 1 0 + e.ofLp 1 * e.ofLp 1 * A 1 1) + ↑N * r ^ 2 / 2) - y ^ 2 * ↑N ≤ e.ofLp 0 * e.ofLp 0 * Z 0 0 + e.ofLp 0 * e.ofLp 1 * Z 0 1 + (e.ofLp 1 * e.ofLp 0 * Z 1 0 + e.ofLp 1 * e.ofLp 1 * Z 1 1)
  --> a2 : 2 * 0 * (-e.ofLp 1 * -e.ofLp 1 * A 0 0 + -e.ofLp 1 * e.ofLp 0 * A 0 1 + (e.ofLp 0 * -e.ofLp 1 * A 1 0 + e.ofLp 0 * e.ofLp 0 * A 1 1) + ↑N * 0 ^ 2 / 2) - 0 ^ 2 * ↑N ≤ -e.ofLp 1 * -e.ofLp 1 * Z 0 0 + -e.ofLp 1 * e.ofLp 0 * Z 0 1 + (e.ofLp 0 * -e.ofLp 1 * Z 1 0 + e.ofLp 0 * e.ofLp 0 * Z 1 1)
  --> a3 : 0 ≤ 1 ^ 2 * (-e.ofLp 1 * -e.ofLp 1 * A 0 0 + -e.ofLp 1 * e.ofLp 0 * A 0 1 + (e.ofLp 0 * -e.ofLp 1 * A 1 0 + e.ofLp 0 * e.ofLp 0 * A 1 1) + ↑N * 0 ^ 2 / 2) / 2 - 1 * 0 * 0 * ↑N + 0 ^ 2 * S
  --> a6 : 2 * ↑N * x ≤ … * (e.ofLp 0 * e.ofLp 0 * A 0 0 + e.ofLp 0 * e.ofLp 1 * A 0 1 + (e.ofLp 1 * e.ofLp 0 * A 1 0 + e.ofLp 1 * e.ofLp 1 * A 1 1) + ↑N * r ^ 2 / 2) + f * S
  simp [kd]; unfold dot at he
  --> he : e.ofLp 0 * e.ofLp 0 + e.ofLp 1 * e.ofLp 1 = 1  ⊢ (long)
  linear_combination (N:ℝ)*hg+a6+(p+r^2*q)*a1+p*a2+4*u*a3+(p*(Z 0 0+Z 1 1)+2*u*(A 0 0+A 1 1))*he
def EN (f : SF (XX N)) (v) (μ : ℝ) (B : SF Space) := (T2 f (ee 0) (ee 0)+T2 f (ee 1) (ee 1))/2+Ex f (PS (RF v 0))/2+μ*Ex f (∑ i, on1 i (1-B))
/-- The energy per particle for the pair potential `v` is at least `e`. -/
def Good (v : GS) (e μ : ℝ) := ∃ C, ∀ η N B, Adm η N B → 1 ≤ (N:ℝ) → ∀ f : SF (XX N), CS f → ip f f = 1 → N*(e-η*C) ≤ EN f v μ B
lemma good0 (v : GS) (h : ∀ j < v.n, v.c j = 0) : Good v 0 0 := by
  have : RF v 0 = 0 := by ext; rw [RF_ap, Rad, zero_ap]; /-> x✝ : Space  ⊢ ∑ j ∈ range v.n, v.c j * (2 * v.b j) ^ 0 * rexp (-v.b j * dot x✝ x✝) = 0 -/ exact sum_eq_zero fun j k => by simp [h j (mem_range.1 k)]
  refine ⟨0, fun η N B _ _ f hf _ => ?_⟩
  --> η : ℝ;  N : ℕ;  B : SF Space;  x✝² : Adm η N B;  x✝¹ : 1 ≤ ↑N;  f : SF (XX N);  hf : CS f
  --> x✝ : ip f f = 1  ⊢ ↑N * (0 - η * 0) ≤ EN f v 0 B
  have t (u) : 0 ≤ T2 f u u := sum_nonneg fun _ _ => ip_nn _ hf.pd
  simp [EN, this]; /-> ⊢ 0 ≤ (T2 f (ee 0) (ee 0) + T2 f (ee 1) (ee 1)) / 2 -/ linarith [t (ee 0), t (ee 1)]
lemma EN_eq {f : SF (XX N)} (hf : CS f) (v μ B) : EN f v μ B = ip f (Ham bs (VV (RF v 0) (μ•(1-B))) f) := by
  rw [ip_ham _ _ hf, ← Ex_eq, Fintype.sum_prod_type_right]
  --> ⊢ EN f v μ B = 1 / 2 * ∑ y, ∑ x, ip ((dd (bs (x, y))) f) ((dd (bs (x, y))) f) + (Ex f) (VV (RF v 0) (μ • (1 - B)))
  simp only [EN, VV, T2, dd_bs, map_add, map_smul, ← smul_sum, smul_eq_mul, Fin.sum_univ_two]; /-> ⊢ (∑ i, ip ((pd i (ee 0)) f) ((pd i (ee 0)) f) + ∑ i, ip ((pd i (ee 1)) f) ((pd i (ee 1)) f)) / 2 + (Ex f) (PS (RF v 0)) / 2 + μ * (Ex f) (∑ i, (on1 i) (1 - B)) = 1 / 2 * (∑ x, ip ((pd x (ee 0)) f) ((pd x (ee 0)) f) + ∑ x, ip ((pd x (ee 1)) f) ((pd x (ee 1)) f)) + (1 / 2 * (Ex f) (PS (RF v 0)) + μ * (Ex f) (∑ i, (on1 i) (1 - B))) -/ ring
def TT (p q s) := Rad p 0 s+Rad q 1 s
def RR (p q s) := Rad p 0 s+Rad q 1 s-s*Rad q 2 s
/-- Every integrable function that dominates the values allowed by `P` has integral at least `G`. -/
def Quad (P : ℝ → ℝ → Prop) (G : ℝ) := ∀ F : Space → ℝ, Integrable F → (∀ k g, P (dot k k) g → g ≤ F k) → G ≤ ∫ k, F k
def KK (p q u v f s) := KOK (Hat p s+s*Hat q s) (Hat p s) (Hat u s+s*Hat v s) (Hat u s) (Hat f s) s
def TF (p q : GS) (a b : Fin 2) : SF Space := sf (TR p q a b) (by unfold TR Rad dot; /-> ⊢ ContDiff ℝ ↑⊤ fun r => kd a b * (∑ j ∈ range p.n, p.c j * (2 * p.b j) ^ 0 * rexp (-p.b j * (r.ofLp 0 * r.ofLp 0 + r.ofLp 1 * r.ofLp 1)) + ∑ j ∈ range q.n, q.c j * (2 * q.b j) ^ 1 * rexp (-q.b j * (r.ofLp 0 * r.ofLp 0 + r.ofLp 1 * r.ofLp 1))) - r.ofLp a * r.ofLp b * ∑ j ∈ range q.n, q.c j * (2 * q.b j) ^ 2 * rexp (-q.b j * (r.ofLp 0 * r.ofLp 0 + r.ofLp 1 * r.ofLp 1)) -/ fun_prop)
lemma TH_int (p q a b) : HI volume (TH p q a b) (TR p q a b 0) := by simpa using ftT p q a b 0
lemma ft_pair (p q a b i j) {h : SF (XX N)} (hh : CS h) : HI volume (fun k => TH p q a b k*II (h*on2 i j (ck k))) (II (h*on2 i j (TF p q a b))) := by
  simp only [II_eq hh.mr, mul_ap, on2_ap, ck_ap]
  --> ⊢ HI volume (fun k => TH p q a b k * ∫ (x : XX N), h x * cos (dot k (x i - x j))) (∫ (x : XX N), h x * (TF p q a b) (x i - x j))
  exact fub (TH_int ..).1 hh.int (fun x => (ftT p q a b _).2) (by unfold dot; fun_prop) fun _ _ => abs_cos_le_one _
lemma ft_aa {f : SF (XX N)} (hf : CS f) (p q a b u w) : HI volume (fun k => TH p q a b k*aa f (ck k) u w) (aa f (TF p q a b) u w) := by
  simp only [aa, mul_sum]
  --> ⊢ HI volume (fun k => ∑ x, ∑ i, TH p q a b k * II (AA f i x u w * (on2 i x) (ck k))) (∑ j, ∑ i, II (AA f i j u w * (on2 i j) (TF p q a b)))
  exact HI.sum _ fun j _ => HI.sum _ fun i _ => ft_pair _ _ _ _ _ _ (hf.pd.ml.sub hf.mr)
lemma ft_hh {f : SF (XX N)} (hf : CS f) (p q a b v) :
    HI volume (fun k => TH p q a b k*Ex f (PS ((1-ck k)*v))) (Ex f (PS ((TR p q a b 0•1-TF p q a b)*v))) := by
  simp only [PS_eq, map_sum, mul_sum]
  --> ⊢ HI volume (fun k => ∑ x, ∑ i ∈ univ.erase x, TH p q a b k * (Ex f) ((on2 x i) ((1 - ck k) * v))) (∑ x, ∑ x_1 ∈ univ.erase x, (Ex f) ((on2 x x_1) …))
  refine HI.sum _ fun i _ => HI.sum _ fun j _ => ?_
  --> i : Fin N;  x✝¹ : i ∈ univ;  j : Fin N;  x✝ : j ∈ univ.erase i
  --> ⊢ HI volume (fun k => TH p q a b k * (Ex f) ((on2 i j) ((1 - ck k) * v))) ((Ex f) ((on2 i j) …))
  have e (g) : II (on2 i j v*(f*f)*on2 i j g) = Ex f (on2 i j (g*v)) := by rw [mul_comm, Ex_eq, map_mul (on2 i j), mul_assoc]
  refine (((TH_int p q a b).mul (Ex f (on2 i j v))).sub (ft_pair p q a b i j (h := on2 i j v*(f*f)) hf.ml.ml)).cg (fun k => ?_) ?_ <;>
    simp [e, sub_mul] <;> ring
lemma ft_SS {f : SF (XX N)} (hf : CS f) {B} (hB : CS B) (G) :
    HI volume (fun k => Hat G (dot k k)*SS B f fun r => cos (dot k r)) (SS B f (RF G 0)) := by
  have i : Integrable fun k => Hat G (dot k k) := by simpa using (ft0 G 0).1
  have iB := hB.int.const_mul rho
  --> iB : Integrable (fun x => rho * B x) volume
  obtain ⟨M, b⟩ : ∃ M, ∀ (g : Space → ℝ) C, (∀ y, |g y| ≤ C) → |∫ y, rho*B y*g y| ≤ M*C := ⟨_, fun g C h =>
    (norm_integral_le_of_norm_le (G := ℝ) (iB.abs.mul_const C) (ae_of_all _ fun _ => by grw [norm_eq_abs, abs_mul, h])).trans_eq (integral_mul_const _ _)⟩
  have s (g : Fin N → ℝ) (C) (h : ∀ i, |g i| ≤ C) : |∑ i, g i| ≤ N*C := by grw [abs_sum_le_sum_abs, h]; /-> ⊢ ∑ i, C ≤ ↑N * C -/ simp
  refine fub (C := N*(N*1)+|2| *(N*(M*1))+M*(M*1)) i hf.ml.int (fun x => (Qf_int (G := fun k r => cos (dot k r)) i iB (by fun_prop) measurable_id
    (fun r => (ft0 G r).2) (by unfold dot; fun_prop) (fun _ _ => abs_cos_le_one _) x).2) ?_ fun k x => ?_
  --> ⊢ Measurable fun p => QS B p.2 fun r => cos (dot p.1 r)
  · have m {T : Type} [MeasurableSpace T] {g : T → Space → ℝ} (h : Measurable fun p : T×Space => g p.1 p.2) : Measurable fun t => ∫ y, g t y :=
      (StronglyMeasurable.integral_prod_right h.stronglyMeasurable).measurable
    unfold QS Qf dot
    --> ⊢ Measurable fun p => (∑ i, ∑ j, (fun r => cos (p.1.ofLp 0 * r.ofLp 0 + p.1.ofLp 1 * r.ofLp 1)) (p.2 i - p.2 j) - 2 * ∑ i, ∫ (y : Space), (fun y => rho * B y) y * (fun r => cos (p.1.ofLp 0 * r.ofLp 0 + p.1.ofLp 1 * r.ofLp 1)) (p.2 i - id y)) + ∫ (y : Space), (fun y => rho * B y) y * ∫ (z : Space), (fun y => rho * B y) z * (fun r => cos (p.1.ofLp 0 * r.ofLp 0 + p.1.ofLp 1 * r.ofLp 1)) (id y - id z)
    exact .add (.sub (by fun_prop) (.const_mul (Finset.measurable_sum _ fun i _ => m (by fun_prop)) _)) (m (.mul (by fun_prop) (m (by fun_prop))))
  --> k : Space;  x : XX N
  --> ⊢ |QS B x fun r => cos (dot k r)| ≤ ↑N * (↑N * 1) + |2| * (↑N * (M * 1)) + M * (M * 1)
  · unfold QS Qf; grw [abs_add_le, abs_sub, abs_mul]
    --> ⊢ |∑ i, ∑ j, (fun r => cos (dot k r)) (x i - x j)| + |2| * |∑ i, ∫ (y : Space), (fun y => rho * B y) y * (fun r => cos (dot k r)) (x i - id y)| + |∫ (y : Space), (fun y => rho * B y) y * ∫ (z : Space), (fun y => rho * B y) z * (fun r => cos (dot k r)) (id y - id z)| ≤ …
    gcongr ?_+_*?_+?_ <;> repeat first | apply abs_cos_le_one | (with_reducible apply s; intro) | (with_reducible apply b; intro)
theorem step {u v p q zp zq F : GS} {e μ c y G θ : ℝ} (prev : Good u e μ) (c0 : 0 < c) (F0 : 0 ≤ Tot F) (t0 : 0 ≤ θ)
    (ht : θ = 1-8*Rad p 1 0-24*Rad q 2 0+8*c*y) (hQ : Quad (KK p q zp zq F) G)
    (hR : ∀ s, 0 ≤ s → (c+TT p q 0-RR p q s)*(s*Rad v 2 s-Rad v 1 s)-(c+TT p q 0-TT p q s)*Rad v 1 s
      +(RR zp zq s^2+TT zp zq s^2)/c+Rad F 0 s ≤ (Rad v 0 s-θ*Rad u 0 s)/2) :
    Good v (θ*e+(G-2*Rad zp 1 0-8*Rad zq 2 0-2*Rad p 2 0-12*Rad q 3 0-2*c*(TT zp zq 0/c+y)^2-Rad F 0 0+rho*Tot F)) (θ*μ+2*rho*Tot F) := by
  obtain ⟨C1, prev⟩ := prev
  --> C1 : ℝ
  --> prev : ∀ (η : ℝ) (N : ℕ) (B : SF Space), Adm η N B → 1 ≤ ↑N → ∀ (f : SF (XX N)), CS f → ip f f = 1 → ↑N * (e - η * C1) ≤ EN f u μ B
  obtain ⟨C2, hS⟩ := QS_le F0
  --> C2 : ℝ
  --> hS : ∀ (η : ℝ) (N : ℕ) (B : SF Space), Adm η N B → ∀ (x : XX N), QS B x ⇑(RF F 0) ≤ ∑ i, ∑ j, (RF F 0) (x i - x j) + 2 * rho * Tot F * ∑ i, (1 - B (x i)) + ↑N * (η * C2 - rho * Tot F)
  generalize hm : θ*μ+2*rho*Tot F = m
  --> m : ℝ;  hm : θ * μ + 2 * rho * Tot F = m  ⊢ Good v … m
  refine ⟨θ*C1+C2+c*(4*|m|+2)+(2*|m|+1)*(2*Rad p 0 0+4*Rad p 1 0+2*Rad q 1 0+8*Rad q 2 0)+1, fun η N B A N0 f hf f1 => ?_⟩
  --> η : ℝ;  N : ℕ;  B : SF Space;  A : Adm η N B;  N0 : 1 ≤ ↑N;  f : SF (XX N);  hf : CS f
  --> f1 : ip f f = 1
  --> ⊢ ↑N * (θ * e + … - η * (θ * C1 + C2 + c * (4 * |m| + 2) + (2 * |m| + 1) * (2 * Rad p 0 0 + 4 * Rad p 1 0 + 2 * Rad q 1 0 + 8 * Rad q 2 0) + 1)) ≤ EN f v m B
  have e0 := A.e0
  --> e0 : 0 < η
  rw [EN_eq hf]
  --> ⊢ … ≤ ip f ((Ham bs (VV (RF v 0) (m • (1 - B)))) f)
  have hC (x : XX N) : |VV (RF v 0) (m•(1-B)) x| ≤ |1/2| *∑ i : Fin N, ∑ j ∈ univ.erase i, ∑ j ∈ range v.n, |v.c j|+∑ i : Fin N, |m| *1 := by
    simp only [VV, PS_eq, add_ap, smul_ap, sum_ap, on2_ap, on1_ap, RF_ap]
    --> ⊢ |1 / 2 * ∑ i, ∑ i_1 ∈ univ.erase i, Rad v 0 (dot (x i - x i_1) (x i - x i_1)) + ∑ i, m * (1 - B) (x i)| ≤ …
    have this (x) : |(1-B) x| ≤ 1 := by simp [abs_le, A.nn]; /-> ⊢ B x ≤ 1 + 1 -/ linarith [A.le x]
    grw [abs_add_le, abs_mul]; gcongr _*?_+?_
    --> ⊢ |∑ i, ∑ i_1 ∈ univ.erase i, Rad v 0 (dot (x i - x i_1) (x i - x i_1))| ≤ ∑ i, ∑ j ∈ univ.erase i, ∑ j ∈ range v.n, |v.c j|
    · grw [abs_sum_le_sum_abs, abs_sum_le_sum_abs, Rad_bd]
    --> ⊢ |∑ i, m * (1 - B) (x i)| ≤ ∑ i, |m| * 1
    · grw [abs_sum_le_sum_abs]; gcongr; /-> i : Fin N;  a✝ : i ∈ univ  ⊢ |m * (1 - B) (x i)| ≤ |m| * 1 -/ grw [abs_mul, this]
  refine lower_of_bot bs hC (fun E bot => ?_) f hf f1
  --> E : ℝ;  bot : Bot bs (VV (RF v 0) (m • (1 - B)) - E • 1)
  --> ⊢ ↑N * (θ * e + (G - 2 * Rad zp 1 0 - 8 * Rad zq 2 0 - 2 * Rad p 2 0 - 12 * Rad q 3 0 - 2 * c * (TT zp zq 0 / c + y) ^ 2 - Rad F 0 0 + rho * Tot F) - η * (θ * C1 + C2 + c * (4 * |m| + 2) + (2 * |m| + 1) * (2 * Rad p 0 0 + 4 * Rad p 1 0 + 2 * Rad q 1 0 + 8 * Rad q 2 0) + 1)) ≤ E
  clear hf f1 f
  obtain ⟨f, w, H⟩ := near solvX (W := VV (RF v 0) (m•(1-B))-E•1) (fun x => (abs_sub _ (E*1)).trans (add_le_add (hC x) le_rfl)) bot (δ := η/(32*N)) (K := N*1e24+2*N*((∑ a : Fin 2×Fin 2, c⁻¹*∫ k, |TH zp zq a.1 a.2 k|)+|y|)^2) (by positivity) (by positivity)
  --> w : XX N → ℝ
  --> H : Near bs (VV (RF v 0) (m • (1 - B)) - E • 1) f w (η / (32 * ↑N)) (↑N * 1e24 + 2 * ↑N * ((∑ a, c⁻¹ * ∫ (k : Space), |TH zp zq a.1 a.2 k|) + |y|) ^ 2)
  have dN : 32*(η/(32*N))*N = η := by field_simp
  have d1 : η/(32*N) ≤ η := div_le_self e0.le (by linarith)
  generalize η/(32*N) = δ at H dN d1
  --> δ : ℝ;  H : Near bs (VV (RF v 0) (m • (1 - B)) - E • 1) f w δ …;  dN : 32 * δ * ↑N = η;  d1 : δ ≤ η
  have mono {K K'} {W : SF (XX N)} (H : Near bs W f w δ K) (l : K' ≤ K) : Near bs W f w δ K' :=
    {H with ineq := fun g h Y t a b c d e k => H.ineq g h Y t a b c d e fun x => (k x).trans l}
  have hf := H.cs
  have ev (e r s) : dd e (dd e (RF v 0)) (r-s) = dd e (dd e (RF v 0)) (s-r) := by
    rw [← neg_sub]; generalize s-r = x; simp [dd_RF, dd_lin, dot]; /-> x : Space  ⊢ (-(e.ofLp 0 * x.ofLp 0) + -(e.ofLp 1 * x.ofLp 1)) * ((-(e.ofLp 0 * x.ofLp 0) + -(e.ofLp 1 * x.ofLp 1)) * Rad v 2 (x.ofLp 0 * x.ofLp 0 + x.ofLp 1 * x.ofLp 1)) = (e.ofLp 0 * x.ofLp 0 + e.ofLp 1 * x.ofLp 1) * ((e.ofLp 0 * x.ofLp 0 + e.ofLp 1 * x.ofLp 1) * Rad v 2 (x.ofLp 0 * x.ofLp 0 + x.ofLp 1 * x.ofLp 1)) -/ ring
  have hU (e) (he : dot e e = 1) (x) : dd e (dd e (m•(1-B))) x ≤ 2*|m| *η := by
    have b (a b) : -(m*(e a*e b)*dd (ee a) (dd (ee b) B) x) ≤ |m| *((e a^2+e b^2)/2)*η := by
      grw [neg_le_abs, abs_mul, abs_mul, A.d2]; gcongr
      --> ⊢ |e.ofLp a * e.ofLp b| ≤ (e.ofLp a ^ 2 + e.ofLp b ^ 2) / 2
      exact abs_le.2 ⟨by linarith [sq_nonneg (e a+e b)], by linarith [sq_nonneg (e a-e b)]⟩
    simp [dd_ex e]; unfold dot at he; /-> he : e.ofLp 0 * e.ofLp 0 + e.ofLp 1 * e.ofLp 1 = 1  ⊢ -(e.ofLp 0 * (e.ofLp 0 * (m * ((dd (ee 0)) ((dd (ee 0)) B)) x))) + -(e.ofLp 0 * (e.ofLp 1 * (m * ((dd (ee 0)) ((dd (ee 1)) B)) x))) + (-(e.ofLp 1 * (e.ofLp 0 * (m * ((dd (ee 1)) ((dd (ee 0)) B)) x))) + -(e.ofLp 1 * (e.ofLp 1 * (m * ((dd (ee 1)) ((dd (ee 1)) B)) x)))) ≤ 2 * |m| * η -/ linear_combination b 0 0+b 0 1+b 1 0+b 1 1+2*|m| *η*he
  have h1 := heat (Z := fun a b => c⁻¹•TF zp zq a b) (z0 := TT zp zq 0/c) (y := y) (K := ∑ a : Fin 2×Fin 2, c⁻¹*∫ k, |TH zp zq a.1 a.2 k|) (mono H (le_add_of_nonneg_left (by positivity))) ev (fun a => hU _ (by simp))
    (fun a b x => by
      --> a b : Fin 2;  x : Space  ⊢ |(c⁻¹ • TF zp zq a b) x| ≤ ∑ a, c⁻¹ * ∫ (k : Space), |TH zp zq a.1 a.2 k|
      refine le_trans ?_ (single_le_sum (fun _ _ => by positivity) (mem_univ (a,b)))
      --> ⊢ |(c⁻¹ • TF zp zq a b) x| ≤ c⁻¹ * ∫ (k : Space), |TH zp zq (a, b).1 (a, b).2 k|
      simp [TF, abs_of_pos c0]; gcongr; rw [← (ftT ..).2]
      --> ⊢ |∫ (t : Space), (fun k => TH zp zq a b k * cos (dot k x)) t| ≤ ∫ (k : Space), |TH zp zq a b k|
      exact norm_integral_le_of_norm_le (G := ℝ) (TH_int ..).1.abs (ae_of_all _ fun _ => by grw [norm_eq_abs, abs_mul, abs_cos_le_one, mul_one]))
    (fun a b => by simp [TF, TR, TT]; /-> a b : Fin 2  ⊢ c⁻¹ * (kd a b * (Rad zp 0 0 + Rad zq 1 0)) = kd a b * ((Rad zp 0 0 + Rad zq 1 0) / c) -/ ring)
  --> h1 : ∀ (b : Fin 2), 2 * ∑ a, aa f (c⁻¹ • TF zp zq a b) (ee a) (ee b) + 4 * y * T2 f (ee b) (ee b) ≤ (Ex f) (PS ((dd (ee b)) ((dd (ee b)) (RF v 0)) + ∑ a, (c⁻¹ • TF zp zq a b) ^ 2)) + ↑N * (2 * |m| * η + (TT zp zq 0 / c + y) ^ 2 + δ)
  let T (a b) := T2 f (ee a) (ee b)
  let X := N*η*(2*|m|+1)
  have I := (((((moms p (T 0 0) (T 0 1+T 1 0) (T 1 1) 2 0 (2*X) (2*X+T 0 0+T 1 1) (N/4) 0).add (moms q (T 0 0) (T 0 1+T 1 0) (T 1 1) 0 3 0 X X (N/4))).add
    ((moms zp 0 0 0 0 0 0 N 0 0).add (moms zq 0 0 0 0 0 0 0 N 0))).add (ft_SS hf A.cs F)).add
    (HI.sum univ fun a _ => HI.sum univ fun b _ => (ft_hh hf p q a b (dd (ee a) (dd (ee b) (RF v 0)))).add ((ft_aa hf zp zq a b (ee a) (ee b)).mul 2))).mul (N:ℝ)⁻¹
  have h2 := (hQ _ I.1 fun k g hg => ?_).trans_eq I.2
  swap
  --> k : Space;  g : ℝ;  hg : KK p q zp zq F (dot k k) g  ⊢ (long)
  · rw [le_inv_mul_iff₀ (by positivity)]
    have eA (e) : QF (fun a b => aa f (ck k) (ee a) (ee b)) e = aa f (ck k) e e := by
      simp only [QF, Fin.sum_univ_two, aa]; sums; congr! 1
      --> x✝² : Fin N;  x✝¹ : x✝² ∈ univ;  x✝ : Fin N;  a✝ : x✝ ∈ univ
      --> ⊢ e.ofLp 0 * e.ofLp 0 * II (AA f x✝ x✝² (ee 0) (ee 0) * (on2 x✝ x✝²) (ck k)) + e.ofLp 0 * e.ofLp 1 * II (AA f x✝ x✝² (ee 0) (ee 1) * (on2 x✝ x✝²) (ck k)) + (e.ofLp 1 * e.ofLp 0 * II (AA f x✝ x✝² (ee 1) (ee 0) * (on2 x✝ x✝²) (ck k)) + e.ofLp 1 * e.ofLp 1 * II (AA f x✝ x✝² (ee 1) (ee 1) * (on2 x✝ x✝²) (ck k))) = II (AA f x✝ x✝² e e * (on2 x✝ x✝²) (ck k))
      simp only [← smul_eq_mul (α := ℝ), ← map_smul II, ← map_add II]; congr 1; ext; simp [AA, pd_ex e]; /-> x✝² : x✝³ ∈ univ;  a✝ : x✝¹ ∈ univ;  x✝ : Fin N → Space  ⊢ (long) -/ ring
    refine (per_k (A := fun a b => aa f (ck k) (ee a) (ee b)) (S := SS B f fun r => cos (dot k r))
      (Z := fun a b => dot k k*(T a b+N*k a*k b/4)+2*k a*(T b 0*k 0+T b 1*k 1)+X*(1+dot k k)*kd a b+Ex f (PS ((1-ck k)*dd (ee a) (dd (ee b) (RF v 0)))))
      N0 (fun e he y hy => ?_) (fun e y t => eA e ▸ cramer A.cs hf H.one k e y t) hg).trans_eq ?_
    --> ht : θ = 1 - 8 * Rad p 1 0 - 24 * Rad q 2 0 + 8 * c * y✝
    --> prev : ∀ (η : ℝ) (N : ℕ) (B : SF Space), Adm η N B → 1 ≤ ↑N → ∀ (f : SF (XX N)), CS f → ip f f = 1 → ↑N * (e✝ - η * C1) ≤ EN f u μ B
    --> H : Near bs (VV (RF v 0) (m • (1 - B)) - E • 1) f w δ (↑N * 1e24 + 2 * ↑N * (… + |y✝|) ^ 2)
    --> h1 : ∀ (b : Fin 2), … + 4 * y✝ * T2 f (ee b) (ee b) ≤ … + ↑N * (2 * |m| * η + (TT zp zq 0 / c + y✝) ^ 2 + δ)
    --> e : Space;  he : dot e e = 1;  hy : y ^ 2 ≤ 1e24
    --> ⊢ 2 * y * (QF (fun a b => aa f (ck k) (ee a) (ee b)) e + ↑N * dot k e ^ 2 / 2) - y ^ 2 * ↑N ≤ QF (fun a b => dot k k * (T a b + ↑N * k.ofLp a * k.ofLp b / 4) + 2 * k.ofLp a * (T b 0 * k.ofLp 0 + T b 1 * k.ofLp 1) + X * (1 + dot k k) * kd a b + (Ex f) (PS ((1 - ck k) * (dd (ee a)) ((dd (ee b)) (RF v 0))))) e
    · grw [eA, noise2 (mono H (le_add_of_nonneg_right (by positivity))) N0 he hy (ev e) (hU e he) k]
      --> ⊢ dot k k * (T2 f e e + ↑N * dot k e ^ 2 / 4) + 2 * dot k e * T2 f e k + (Ex f) (PS ((1 - ck k) * (dd e) ((dd e) (RF v 0)))) + ↑N * (2 * |m| * η) + 32 * δ * ↑N ^ 2 * (1 + dot k k) ≤ …
      have b (e k) : T2 f e k = ∑ a, ∑ b, e a*k b*T a b := by
        simp only [T, T2, Fin.sum_univ_two]; sums; simp [pd_ex e, pd_ex k]; ring
      rw [dot] at he
      --> he : e.ofLp 0 * e.ofLp 0 + e.ofLp 1 * e.ofLp 1 = 1
      simp [QF, b, kd, dd_ex e, mul_add, X, dot.eq_1 k e]
      linear_combination N*(1+dot k k)*dN-N*η*(2*|m|+1)*(1+dot k k)*he+2*N*η*|m| *dot_nn k
    · simp [TH, kd]; unfold dot; ring
  clear I
  rw [le_inv_mul_iff₀ (by positivity)] at h2
  have h3 : SS B f (RF F 0) ≤ Ex f (PS (RF F 0)+(2*rho*Tot F)•∑ i, on1 i (1-B)+(N*(η*C2-rho*Tot F+Rad F 0 0))•1) := by
    rw [Ex_eq, mul_comm, II_eq hf.ml.mr]
    --> ⊢ SS B f ⇑(RF F 0) ≤ ∫ (x : XX N), (f * f * …) x
    refine integral_mono (Continuous.integrable_of_hasCompactSupport ((f*f).cont.mul ?_) (HasCompactSupport.mul_right hf.ml)) hf.ml.mr.int fun x =>
      mul_le_mul_of_nonneg_left ((hS η N B A x).trans_eq (?_ : _ = (_+_ : SF (XX N)) x)) (mul_self_nonneg (f x))
    --> ⊢ Continuous fun x => QS B x ⇑(RF F 0)
    · have : Continuous fun x => ∫ y, rho*B y*RF F 0 (x-y) :=
        HasCompactSupport.continuous_convolution_left (μ := volume) (ContinuousLinearMap.mul ℝ ℝ) (A.cs.smul (c := rho)) (rho•B).cont (RF F 0).cont.locallyIntegrable
      exact .add (.sub (by fun_prop) (.const_mul (continuous_finset_sum _ fun i _ => this.comp (continuous_apply i)) _)) continuous_const
    --> x : XX N
    --> ⊢ ∑ i, ∑ j, (RF F 0) (x i - x j) + 2 * rho * Tot F * ∑ i, (1 - B (x i)) + ↑N * (η * C2 - rho * Tot F) = … x
    · simp [PS_ap]; /-> ⊢ ∑ i, ∑ j, Rad F 0 (dot (x i - x j) (x i - x j)) + 2 * rho * Tot F * (↑N - ∑ x_1, B (x x_1)) + ↑N * (η * C2 - rho * Tot F) = ∑ i, ∑ j, Rad F 0 (dot (x i - x j) (x i - x j)) - ↑N * Rad F 0 0 + 2 * rho * Tot F * (↑N - ∑ x_1, B (x x_1)) + ↑N * (η * C2 - rho * Tot F + Rad F 0 0) -/ ring
  have h4 := prev η N B A N0 f hf H.one
  --> h4 : ↑N * (e - η * C1) ≤ EN f u μ B
  have h5 := H.en
  --> h5 : ip f ((Ham bs (VV (RF v 0) (m • (1 - B)) - E • 1)) f) ≤ δ
  rw [ham_shift, ip4, ip6, H.one, ← EN_eq hf] at h5
  --> h5 : EN f v m B - E * 1 ≤ δ
  have PL (a b : SF Space) (l : ∀ r, a r ≤ b r) : Ex f (PS a) ≤ Ex f (PS b) := Ex_le hf fun x => by
    --> a b : SF Space;  l : ∀ (r : Space), a r ≤ b r;  x : XX N  ⊢ (PS a) x ≤ (PS b) x
    simp only [PS_eq, sum_ap, on2_ap]; /-> ⊢ ∑ i, ∑ i_1 ∈ univ.erase i, a (x i - x i_1) ≤ ∑ i, ∑ i_1 ∈ univ.erase i, b (x i - x i_1) -/ grw [l]
  have h6 := PL (∑ a, ∑ b, (TR p q a b 0•1-TF p q a b)*dd (ee a) (dd (ee b) (RF v 0))
    +c•∑ b, (dd (ee b) (dd (ee b) (RF v 0))+∑ a, (c⁻¹•TF zp zq a b)^2)+RF F 0) ((1/2:ℝ)•(RF v 0-θ•RF u 0)) fun r => by
      --> r : Space
      --> ⊢ (∑ a, ∑ b, (TR p q a b 0 • 1 - TF p q a b) * (dd (ee a)) ((dd (ee b)) (RF v 0)) + c • ∑ b, ((dd (ee b)) ((dd (ee b)) (RF v 0)) + ∑ a, (c⁻¹ • TF zp zq a b) ^ 2) + RF F 0) r ≤ ((1 / 2) • (RF v 0 - θ • RF u 0)) r
      refine (Eq.trans_le ?_ (hR _ (dot_nn r))).trans_eq (by simp; /-> ⊢ (Rad v 0 (dot r r) - θ * Rad u 0 (dot r r)) / 2 = 2⁻¹ * (Rad v 0 (dot r r) - θ * Rad u 0 (dot r r)) -/ ring)
      --> ⊢ … = (c + TT p q 0 - RR p q (dot r r)) * (dot r r * Rad v 2 (dot r r) - Rad v 1 (dot r r)) - (c + TT p q 0 - TT p q (dot r r)) * Rad v 1 (dot r r) + (RR zp zq (dot r r) ^ 2 + TT zp zq (dot r r) ^ 2) / c + Rad F 0 (dot r r)
      simp [dd_RF, dd_lin, TF, TR, TT, RR, kd]; unfold dot; field_simp; ring
  --> h6 : (Ex f) (PS (∑ a, ∑ b, (TR p q a b 0 • 1 - TF p q a b) * (dd (ee a)) ((dd (ee b)) (RF v 0)) + c • ∑ b, ((dd (ee b)) ((dd (ee b)) (RF v 0)) + ∑ a, (c⁻¹ • TF zp zq a b) ^ 2) + RF F 0)) ≤ (Ex f) (PS ((1 / 2) • (RF v 0 - θ • RF u 0)))
  have sm (g u w) : c*aa f (c⁻¹•g) u w = aa f g u w := by simp [aa, ← mul_sum, c0.ne']
  have sm (a b) := sm (TF zp zq a b) (ee a) (ee b)
  --> sm : ∀ (a b : Fin 2), c * aa f (c⁻¹ • TF zp zq a b) (ee a) (ee b) = aa f (TF zp zq a b) (ee a) (ee b)
  simp only [Fin.sum_univ_two, map_add, map_sub (Ex f), map_sub PS, map_smul, smul_eq_mul, EN, Ex_one H.one, T, X] at h1 h2 h3 h4 h5 h6
  --> h4 : ↑N * (e - η * C1) ≤ (T2 f (ee 0) (ee 0) + T2 f (ee 1) (ee 1)) / 2 + (Ex f) (PS (RF u 0)) / 2 + μ * (Ex f) (∑ i, (on1 i) (1 - B))
  --> h5 : (T2 f (ee 0) (ee 0) + T2 f (ee 1) (ee 1)) / 2 + (Ex f) (PS (RF v 0)) / 2 + m * (Ex f) (∑ i, (on1 i) (1 - B)) - E * 1 ≤ δ
  --> h1 : ∀ (b : Fin 2), 2 * (aa f (c⁻¹ • TF zp zq 0 b) (ee 0) (ee b) + aa f (c⁻¹ • TF zp zq 1 b) (ee 1) (ee b)) + 4 * y * T2 f (ee b) (ee b) ≤ (Ex f) (PS ((dd (ee b)) ((dd (ee b)) (RF v 0)))) + ((Ex f) (PS ((c⁻¹ • TF zp zq 0 b) ^ 2)) + (Ex f) (PS ((c⁻¹ • TF zp zq 1 b) ^ 2))) + …
  --> h3 : SS B f ⇑(RF F 0) ≤ (Ex f) (PS (RF F 0)) + 2 * rho * Tot F * (Ex f) (∑ i, (on1 i) (1 - B)) + ↑N * (η * C2 - rho * Tot F + Rad F 0 0) * 1
  linear_combination c*h1 0+c*h1 1+h2+h3+θ*h4+h5+h6+d1+2*N*c*d1-2*(sm 0 0+sm 0 1+sm 1 0+sm 1 1)+η*N0+Ex f (∑ i, on1 i (1-B))*hm+(T2 f (ee 0) (ee 0)+T2 f (ee 1) (ee 1))/2*ht
lemma kin_eq {f : SF (XX N)} (hf : CS f) : kinetic f = (T2 f (ee 0) (ee 0)+T2 f (ee 1) (ee 1))/2 := by
  simp only [T2, ip, ← map_sum, ← map_add]
  --> ⊢ kinetic ⇑f = II (∑ x, (pd x (ee 0)) f * (pd x (ee 0)) f + ∑ x, (pd x (ee 1)) f * (pd x (ee 1)) f) / 2
  rw [II_eq (by unfold pd; /-> ⊢ CS (∑ x, (dd (Pi.single x (ee 0))) f * (dd (Pi.single x (ee 0))) f + ∑ x, (dd (Pi.single x (ee 1))) f * (dd (Pi.single x (ee 1))) f) -/ csup)]
  --> ⊢ kinetic ⇑f = (∫ (x : Fin N → Space), … x) / 2
  simp [kinetic, pd, dd_ap, ee, sq, sum_add_distrib]; ring
theorem lower {v e μ a E} (G : Good v e μ) (ha : 0 < a) (hm : μ ≤ k0 a) (hv : ∀ r, r ≠ 0 → Rad v 0 (dot r r) ≤ Kk a r)
    (hE : E < e-k0 a/2-a/√π) : Claim E := by
  obtain ⟨C, G⟩ := G
  --> C : ℝ
  --> G : ∀ (η : ℝ) (N : ℕ) (B : SF Space), Adm η N B → 1 ≤ ↑N → ∀ (f : SF (XX N)), CS f → ip f f = 1 → ↑N * (e - η * C) ≤ EN f v μ B
  obtain ⟨η, e0, e1, h⟩ := small (f := fun η => E+η*(C+2)) (by fun_prop) (lt_of_eq_of_lt (by simp) hE)
  --> η : ℝ;  e0 : 0 < η;  e1 : η < 1;  h : E + η * (C + 2) < e - k0 a / 2 - a / √π
  obtain ⟨R, hR⟩ := pot_far ha e0
  --> R : ℕ
  --> hR : ∀ (n : ℕ) (p : R2), ((∀ (i : Fin 2), ↑R ≤ p i ∧ p i + ↑R ≤ ↑n) → k0 a - η ≤ pot a n (lat p)) ∧ ((∃ i, ↑n / 2 + ↑R < |p i - ↑n / 2|) → pot a n (lat p) ≤ η)
  unfold Claim
  --> ⊢ ∀ᶠ (n : ℕ) in atTop, ∀ (ψ : (Fin (n ^ 2) → Space) → ℝ), IsState (n ^ 2) (n ^ 2 / 2) ψ → ↑n ^ 2 * E ≤ energy (coulomb n) ψ
  filter_upwards [ex_adm e0 e1.le R, bb_ge ha e0, eventually_gt_atTop 0] with n ⟨B, A, hB⟩ hb n0 f ⟨sm, hf, _, f1⟩
  --> n : ℕ;  B : SF Space;  A : Adm η (n ^ 2) B
  --> hB : ∀ (p : R2), (∀ (i : Fin 2), |p i - ↑n / 2| ≤ ↑n / 2 + ↑R) → B (lat p) = 1
  --> hb : ↑n ^ 2 * (k0 a - 2 * η) ≤ bb a n;  n0 : 0 < n;  f : (Fin (n ^ 2) → Space) → ℝ
  --> sm : ContDiff ℝ (↑⊤) f;  hf : HasCompactSupport f
  --> left✝ : ∀ (i j : Fin (n ^ 2)), i ≠ j → (↑i < n ^ 2 / 2 ↔ ↑j < n ^ 2 / 2) → ∀ (x : Fin (n ^ 2) → Space), f (x ∘ ⇑(Equiv.swap i j)) = -f x
  --> f1 : ∫ (x : Fin (n ^ 2) → Space), f x ^ 2 = 1  ⊢ ↑n ^ 2 * E ≤ energy (coulomb n) f
  obtain ⟨f, rfl⟩ : ∃ g : SF _, ⇑g = f := ⟨sf f sm, rfl⟩
  --> f : SF (Fin (n ^ 2) → Space);  sm : ContDiff ℝ ↑⊤ ⇑f;  hf : HasCompactSupport ⇑f
  --> ⊢ ↑n ^ 2 * E ≤ energy (coulomb n) ⇑f
  have hf : CS f := hf
  have f1 : ip f f = 1 := by rw [ip, II_eq hf.ml, ← f1]; /-> ⊢ ∫ (x : Fin (n ^ 2) → Space), (f * f) x = ∫ (x : Fin (n ^ 2) → Space), f x ^ 2 -/ simp only [mul_ap, ← sq (f _)]
  have h1 := G η _ B A (by norm_cast; nlinarith) f hf f1
  --> h1 : ↑(n ^ 2) * (e - η * C) ≤ EN f v μ B
  have h2 : Ex f ((1/2:ℝ)•PS (RF v 0)+μ•∑ i, on1 i (1-B)-(n^2*(k0 a/2+a/√π+2*η))•1) ≤ ∫ x, coulomb n x*(f*f) x := by
    rw [Ex_eq, II_eq hf.ml.ml]
    --> ⊢ ∫ (x : Fin (n ^ 2) → Space), (… * (f * f)) x ≤ …
    refine integral_mono_ae hf.ml.ml.int (coulomb_int n (f*f).cont hf.ml) ((ae_ne _).mono fun x hx => ?_)
    --> x : XX (n ^ 2);  hx : ∀ (i j : Fin (n ^ 2)), j ≠ i → x i - x j ≠ 0
    --> ⊢ … ≤ (fun x => coulomb n x * (f * f) x) x
    rw [mul_ap]
    --> ⊢ … x * (f * f) x ≤ …
    refine mul_le_mul_of_nonneg_right ?_ (mul_self_nonneg (f x))
    --> ⊢ … ≤ coulomb n x
    have p (r) : pot a n r ≤ k0 a+η-μ*(1-B r) := by
      obtain ⟨p, rfl⟩ := lat.surjective r
      --> p : R2  ⊢ pot a n (lat p) ≤ k0 a + η - μ * (1 - B (lat p))
      by_cases! h : ∀ i, |p i-n/2| ≤ n/2+R
      --> h : ∀ (i : Fin 2), |p i - ↑n / 2| ≤ ↑n / 2 + ↑R
      · rw [hB p h]; /-> ⊢ pot a n (lat p) ≤ k0 a + η - μ * (1 - 1) -/ linarith [pot_bd ha n (lat p)]
      --> h : ∃ i, ↑n / 2 + ↑R < |p i - ↑n / 2|
      · nlinarith only [(hR n p).2 h, A.le (lat p), A.nn (lat p), hm, k0_pos ha]
    have q : PS (RF v 0) x ≤ ∑ i, ∑ j ∈ univ.erase i, Kk a (x i-x j) := by
      simp only [PS_eq, sum_ap]; gcongr with i _ j h; /-> i : Fin (n ^ 2);  a✝ : i ∈ univ;  j : Fin (n ^ 2);  h : j ∈ univ.erase i  ⊢ ((on2 i j) (RF v 0)) x ≤ Kk a (x i - x j) -/ exact hv _ (hx i j (ne_of_mem_erase h))
    grw [coulomb_eq ha, ← q, p, ← hb, ← QB_nn]
    --> ⊢ … ≤ 1 / 2 * (PS (RF v 0)) x - ∑ i, (k0 a + η - μ * (1 - B (x i))) + (↑n ^ 2 * (k0 a - 2 * η) / 2 + 0 / 2 - ↑(n ^ 2) * (a / √π))
    simp [← mul_sum]; /-> ⊢ 2⁻¹ * (PS (RF v 0)) x + μ * (↑n ^ 2 - ∑ i, B (x i)) ≤ 2⁻¹ * (PS (RF v 0)) x - (↑n ^ 2 * k0 a + ↑n ^ 2 * η - μ * (↑n ^ 2 - ∑ i, B (x i))) + (↑n ^ 2 * (k0 a - 2 * η) / 2 - ↑n ^ 2 * (a / √π)) + ↑n ^ 2 * (k0 a / 2 + a / √π + 2 * η) -/ linarith
  simp only [map_add, map_sub (Ex f), map_smul, Ex_one f1, smul_eq_mul, mul_ap, ← sq (f _), EN, Nat.cast_pow] at h1 h2
  --> h1 : ↑n ^ 2 * (e - η * C) ≤ (T2 f (ee 0) (ee 0) + T2 f (ee 1) (ee 1)) / 2 + (Ex f) (PS (RF v 0)) / 2 + μ * (Ex f) (∑ i, (on1 i) (1 - B))
  --> h2 : 1 / 2 * (Ex f) (PS (RF v 0)) + μ * (Ex f) (∑ i, (on1 i) (1 - B)) - ↑n ^ 2 * (k0 a / 2 + a / √π + 2 * η) * 1 ≤ ∫ (x : Fin (n ^ 2) → Space), coulomb n x * f x ^ 2
  rw [energy, kin_eq hf]; /-> ⊢ ↑n ^ 2 * E ≤ (T2 f (ee 0) (ee 0) + T2 f (ee 1) (ee 1)) / 2 + ∫ (x : Fin (n ^ 2) → Space), coulomb n x * f x ^ 2 -/ linear_combination h1+h2+n^2*h.le
end WC
end

/-! ## Taylor models; the lower bound from the numerical facts -/
set_option maxHeartbeats 1000000
open MeasureTheory Filter Topology Real Finset
noncomputable section
namespace WC
/-- A Taylor model on `[0,1]`. -/
def TM (n : ℕ) (f : ℝ → ℝ) (T : ℕ → ℝ) := ∀ x, 0 ≤ x → x ≤ 1 → ∃ t : ℕ → ℝ, f x = ∑ k ∈ range (n+2), t k ∧ (∀ k ≤ n, t k = T k*x^k) ∧ |t (n+1)| ≤ |T (n+1)|
lemma TM_iff {n f T} : TM n f T ↔ ∀ x, 0 ≤ x → x ≤ 1 → |f x-∑ k ∈ range (n+1), T k*x^k| ≤ |T (n+1)| := by
  refine forall₃_congr fun x _ _ => ⟨fun ⟨t, a, b, c⟩ => ?_, fun h => ⟨fun k => if k ≤ n then T k*x^k else f x-∑ k ∈ range (n+1), T k*x^k, ?_, by simp +contextual, by simpa⟩⟩
  --> x : ℝ;  x✝² : 0 ≤ x;  x✝¹ : x ≤ 1
  --> x✝ : ∃ t, f x = ∑ k ∈ range (n + 2), t k ∧ (∀ k ≤ n, t k = T k * x ^ k) ∧ |t (n + 1)| ≤ |T (n + 1)|
  --> t : ℕ → ℝ;  a : f x = ∑ k ∈ range (n + 2), t k;  b : ∀ k ≤ n, t k = T k * x ^ k
  --> c : |t (n + 1)| ≤ |T (n + 1)|
  · rwa [a, sum_range_succ, sum_congr rfl fun k h => b k (mem_range_succ_iff.1 h), add_sub_cancel_left]
  --> x : ℝ;  x✝¹ : 0 ≤ x;  x✝ : x ≤ 1;  h : |f x - ∑ k ∈ range (n + 1), T k * x ^ k| ≤ |T (n + 1)|
  --> ⊢ f x = ∑ k ∈ range (n + 2), (fun k => if k ≤ n then T k * x ^ k else f x - ∑ k ∈ range (n + 1), T k * x ^ k) k
  · rw [sum_range_succ, sum_ite_of_true (by simp)]; /-> ⊢ f x = ∑ x_1 ∈ range (n + 1), T x_1 * x ^ x_1 + if n + 1 ≤ n then T (n + 1) * x ^ (n + 1) else … -/ simp
lemma TM.mk {n f} {A B : ℕ → ℝ} (h : ∀ x, 0 ≤ x → x ≤ 1 → |f x-∑ k ∈ range (n+1), A k*x^k| ≤ B (n+1)) : TM n f fun k => if k ≤ n then A k else B k := by
  refine TM_iff.2 fun x a b => ?_
  --> x : ℝ;  a : 0 ≤ x;  b : x ≤ 1
  --> ⊢ |f x - ∑ k ∈ range (n + 1), (if k ≤ n then A k else B k) * x ^ k| ≤ |if n + 1 ≤ n then A (n + 1) else B (n + 1)|
  simp only [ite_mul]; rw [sum_ite_of_true (by simp), if_neg (by simp)]
  --> ⊢ |f x - ∑ x_1 ∈ range (n + 1), A x_1 * x ^ x_1| ≤ |B (n + 1)|
  exact (h x a b).trans (le_abs_self _)
lemma exp_tay (n : ℕ) (x : ℝ) (h : 0 ≤ x) : |exp (-x)-∑ k ∈ range n, (-x)^k/k.factorial| ≤ x^n/n.factorial := …  -- left out, as it's proved elsewhere
open Numerics
lemma tm_e0 (n s) {b d} (hb : 0 ≤ b) (hd : 0 ≤ d) (x) (x0 : 0 ≤ x) (x1 : x ≤ 1) :
    |exp (-b*(s+d*x))-∑ k ∈ range n, e0 b s d k*x^k| ≤ |e0 b s d n| := by
  have := exp_tay n (b*d*x) (by positivity)
  --> this : |rexp (-(b * d * x)) - ∑ k ∈ range n, (-(b * d * x)) ^ k / ↑k.factorial| ≤ (b * d * x) ^ n / ↑n.factorial
  simp only [e0, mul_assoc (exp _), ← mul_sum, mul_add, exp_add, ← mul_sub, abs_mul, div_mul_eq_mul_div, ← mul_pow, neg_mul]
  --> ⊢ |rexp (-(b * s))| * |rexp (-(b * (d * x))) - ∑ i ∈ range n, (-(b * d * x)) ^ i / ↑i.factorial| ≤ |rexp (-(b * s))| * |(-(b * d)) ^ n / ↑n.factorial|
  gcongr _*?_; grw [← mul_assoc, this, x1]; /-> ⊢ (b * d * 1) ^ n / ↑n.factorial ≤ |(-(b * d)) ^ n / ↑n.factorial| -/ simp [abs_div, abs_of_nonneg, hb, hd]
lemma TM.lo {n f T} (h : TM n f T) {m} (hm : m ≤ n+1) {J j : ℕ} (hj : j < J) {x : ℝ} (a : j/J ≤ x) (b : x ≤ (j+1)/J) :
    ∑ k ∈ range m, T k*(j/J)^k-∑ k ∈ range (n+2), |T k| *(if k < m then k/J else 1:ℝ) ≤ f x := by
  have j0 : (0:ℝ) ≤ j/J := by positivity
  have x0 := j0.trans a
  --> x0 : 0 ≤ x
  have x1 : x ≤ 1 := b.trans (div_le_one_of_le₀ (mod_cast hj) (by simp))
  obtain ⟨t, e, p, q⟩ := h x x0 x1
  --> t : ℕ → ℝ;  e : f x = ∑ k ∈ range (n + 2), t k;  p : ∀ k ≤ n, t k = T k * x ^ k
  --> q : |t (n + 1)| ≤ |T (n + 1)|
  rw [e, show range m = (range (n+2)).filter (· < m) by ext; simp; omega, sum_filter, ← sum_sub_distrib]
  --> ⊢ ∑ x ∈ range (n + 2), ((if x < m then T x * (↑j / ↑J) ^ x else 0) - |T x| * if x < m then ↑x / ↑J else 1) ≤ ∑ k ∈ range (n + 2), t k
  refine sum_le_sum fun k hk => ?_
  --> k : ℕ;  hk : k ∈ range (n + 2)
  --> ⊢ ((if k < m then T k * (↑j / ↑J) ^ k else 0) - |T k| * if k < m then ↑k / ↑J else 1) ≤ t k
  split_ifs with c
  --> c : k < m  ⊢ T k * (↑j / ↑J) ^ k - |T k| * (↑k / ↑J) ≤ t k
  · rw [p k (by omega), sub_le_comm, ← mul_sub]
    --> ⊢ T k * ((↑j / ↑J) ^ k - x ^ k) ≤ |T k| * (↑k / ↑J)
    refine (le_abs_self _).trans ?_
    --> ⊢ |T k * ((↑j / ↑J) ^ k - x ^ k)| ≤ |T k| * (↑k / ↑J)
    rw [abs_mul]; gcongr
    --> ⊢ |(↑j / ↑J) ^ k - x ^ k| ≤ ↑k / ↑J
    grw [abs_pow_sub_pow_le, max_le (c := 1) (by rw [abs_of_nonneg j0]; linarith) (by rwa [abs_of_nonneg x0]), abs_of_nonpos (by linarith), one_pow]
    --> ⊢ -(↑j / ↑J - x) * ↑k * 1 ≤ ↑k / ↑J
    linear_combination (k:ℝ)*b
  --> c : ¬k < m  ⊢ 0 - |T k| * 1 ≤ t k
  · rw [mul_one, zero_sub]; apply neg_le_of_abs_le
    --> ⊢ |t k| ≤ |T k|
    obtain l | rfl : k ≤ n ∨ k = n+1 := by simp at hk; /-> hk : k < n + 2 -/ omega
    · grw [p k l, abs_mul, abs_pow, abs_of_nonneg x0, x1]; /-> ⊢ |T k| * 1 ^ k ≤ |T k| -/ simp
    --> ⊢ |t (n + 1)| ≤ |T (n + 1)|
    · exact q
lemma TM.nn {n f T} (h : TM n f T) (H : 0 ≤ T 0-∑ l ∈ range (n+1), |T (1+l)|) {x} (a : 0 ≤ x) (b : x ≤ 1) : 0 ≤ f x := by
  refine H.trans (le_trans ?_ (h.lo (m := 1) (by simp) one_pos (by simpa) (by simpa)))
  --> ⊢ T 0 - ∑ l ∈ range (n + 1), |T (1 + l)| ≤ ∑ k ∈ range 1, T k * (↑0 / ↑1) ^ k - ∑ k ∈ range (n + 2), |T k| * if k < 1 then ↑k / ↑1 else 1
  rw [sum_range_succ' _ (n+1)]; /-> ⊢ … ≤ ∑ k ∈ range 1, T k * (↑0 / ↑1) ^ k - ((∑ k ∈ range (n + 1), |T (k + 1)| * if k + 1 < 1 then ↑(k + 1) / ↑1 else 1) + |T 0| * if 0 < 1 then ↑0 / ↑1 else 1) -/ simp [add_comm 1]
lemma TM.mul {n f g T U} (h : TM n f T) (k : TM n g U) (x) (x0 : 0 ≤ x) (x1 : x ≤ 1) :
    |f x*g x-∑ k ∈ range (n+1), (∑ l ∈ range (k+1), T l*U (k-l))*x^k| ≤ ∑ l ∈ range (n+2), |T l| *∑ m ∈ range (n+2-(n+1-l)), |U (n+1-l+m)| := by
  obtain ⟨t, e, p, q⟩ := h x x0 x1
  --> t : ℕ → ℝ;  e : f x = ∑ k ∈ range (n + 2), t k;  p : ∀ k ≤ n, t k = T k * x ^ k
  --> q : |t (n + 1)| ≤ |T (n + 1)|
  obtain ⟨u, e', p', q'⟩ := k x x0 x1
  --> u : ℕ → ℝ;  e' : g x = ∑ k ∈ range (n + 2), u k;  p' : ∀ k ≤ n, u k = U k * x ^ k
  --> q' : |u (n + 1)| ≤ |U (n + 1)|
  have b {t T : ℕ → ℝ} (p : ∀ k ≤ n, t k = T k*x^k) (q : |t (n+1)| ≤ |T (n+1)|) (k) (hk : k < n+2) : |t k| ≤ |T k| := by
    obtain l | rfl : k ≤ n ∨ k = n+1 := by omega
    · grw [p k l, abs_mul, abs_pow, abs_of_nonneg x0, x1]; simp
    --> ⊢ |t (n + 1)| ≤ |T (n + 1)|
    · exact q
  have : ∑ k ∈ range (n+1), (∑ l ∈ range (k+1), T l*U (k-l))*x^k = ∑ l ∈ range (n+2), ∑ m ∈ range (n+1-l), t l*u m := by
    rw [sum_range_succ _ (n+1), ← sum_range_diag_flip]; simp [sum_mul]
    --> ⊢ ∑ x_1 ∈ range (n + 1), ∑ i ∈ range (x_1 + 1), T i * U (x_1 - i) * x ^ x_1 = ∑ m ∈ range (n + 1), ∑ k ∈ range (m + 1), t k * u (m - k)
    refine sum_congr rfl fun k hk => sum_congr rfl fun l hl => ?_
    --> k : ℕ;  hk : k ∈ range (n + 1);  l : ℕ;  hl : l ∈ range (k + 1)
    --> ⊢ T l * U (k - l) * x ^ k = t l * u (k - l)
    simp at hk hl
    --> hk : k ≤ n;  hl : l ≤ k
    rw [p l (by omega), p' _ (by omega), ← pow_mul_pow_sub x hl]; /-> ⊢ T l * U (k - l) * (x ^ l * x ^ (k - l)) = T l * x ^ l * (U (k - l) * x ^ (k - l)) -/ ring
  grw [this, e, e', sum_mul, ← sum_sub_distrib, abs_sum_le_sum_abs]
  --> ⊢ ∑ i ∈ range (n + 2), |t i * ∑ k ∈ range (n + 2), u k - ∑ m ∈ range (n + 1 - i), t i * u m| ≤ …
  refine sum_le_sum fun l hl => ?_
  --> l : ℕ;  hl : l ∈ range (n + 2)
  --> ⊢ |t l * ∑ k ∈ range (n + 2), u k - ∑ m ∈ range (n + 1 - l), t l * u m| ≤ …
  rw [← mul_sum, ← mul_sub, ← sum_Ico_eq_sub _ (by omega), sum_Ico_eq_sum_range, abs_mul]
  --> ⊢ |t l| * |∑ k ∈ range (n + 2 - (n + 1 - l)), u (n + 1 - l + k)| ≤ …
  exact mul_le_mul (b p q l (mem_range.1 hl)) ((abs_sum_le_sum_abs _ _).trans (sum_le_sum fun m hm => b p' q' _ (by simp at hm; omega))) (by simp) (by simp)
lemma tm_sum {n m} {f e : ℕ → ℝ} {T : ℕ → ℕ → ℝ} {x : ℝ} (h : ∀ j < m, |f j-∑ k ∈ range n, T j k*x^k| ≤ e j) :
    |∑ j ∈ range m, f j-∑ k ∈ range n, (∑ j ∈ range m, T j k)*x^k| ≤ ∑ j ∈ range m, e j := by
  simp only [sum_mul]; grw [sum_comm, ← sum_sub_distrib, abs_sum_le_sum_abs]
  --> ⊢ ∑ i ∈ range m, |f i - ∑ x_1 ∈ range n, T i x_1 * x ^ x_1| ≤ ∑ j ∈ range m, e j
  exact sum_le_sum (by simpa)
lemma tm_add {n} {f g a b x : ℝ} {T U : ℕ → ℝ} (h : |f-∑ k ∈ range n, T k*x^k| ≤ a) (k : |g-∑ k ∈ range n, U k*x^k| ≤ b) :
    |f+g-∑ k ∈ range n, (T k+U k)*x^k| ≤ a+b := by
  simp only [add_mul]; /-> ⊢ |f + g - ∑ x_1 ∈ range n, (T x_1 * x ^ x_1 + U x_1 * x ^ x_1)| ≤ a + b -/ grw [sum_add_distrib, add_sub_add_comm, abs_add_le, h, k]
lemma tm_smul {n} {f a x : ℝ} {T : ℕ → ℝ} (c) (h : |f-∑ k ∈ range n, T k*x^k| ≤ |a|) : |c*f-∑ k ∈ range n, c*T k*x^k| ≤ |c*a| := by
  simp only [mul_assoc, ← mul_sum, ← mul_sub, abs_mul]; /-> ⊢ |c| * |f - ∑ i ∈ range n, T i * x ^ i| ≤ |c| * |a| -/ grw [h]
def FF (t u sp : ℕ) (s : ℝ) := ∑ j ∈ range NB, (cp t u j*exp (-ex sp j*s)+cq t u j*(s*exp (-ex sp j*s)))
lemma tm_ty (t u) {sp i} (hb : ∀ j < NB, 0 < ex sp j) (hd : 0 < gd sp i) : TM NO (fun x => FF t u sp (gs sp i+gd sp i*x)) (ty t u sp i) := by
  refine TM.mk fun x a b => tm_sum fun j hj => tm_add (tm_smul _ (tm_e0 _ _ (hb j hj).le hd.le x a b)) (tm_smul _ ?_)
  --> x : ℝ;  a : 0 ≤ x;  b : x ≤ 1;  j : ℕ;  hj : j < NB
  --> ⊢ |(gs sp i + gd sp i * x) * rexp (-ex sp j * (gs sp i + gd sp i * x)) - ∑ k ∈ range (NO + 1), E1 sp i k j * x ^ k| ≤ |E1 sp i (NO + 1) j|
  revert x
  --> ⊢ ∀ (x : ℝ), 0 ≤ x → x ≤ 1 → …
  refine (TM_iff (T := fun k => E1 sp i k j)).1 (TM.mk fun x a b => ?_)
  --> ⊢ |… - ∑ k ∈ range (NO + 1), (gs sp i * E0 sp i k j + gd sp i * if k = 0 then 0 else E0 sp i (k - 1) j) * x ^ k| ≤ (|gs sp i| + |gd sp i|) * |E0 sp i (NO + 1) j| + |gd sp i| * |E0 sp i NO j|
  have := tm_e0 (NO+1) (gs sp i) (hb j hj).le hd.le x a b
  --> this : |rexp (-ex sp j * (gs sp i + gd sp i * x)) - ∑ k ∈ range (NO + 1), e0 (ex sp j) (gs sp i) (gd sp i) k * x ^ k| ≤ |e0 (ex sp j) (gs sp i) (gd sp i) (NO + 1)|
  simp only [← E0.eq_1] at this
  --> this : |… - ∑ x_1 ∈ range (NO + 1), E0 sp i x_1 j * x ^ x_1| ≤ |E0 sp i (NO + 1) j|
  have e : ∑ k ∈ range (NO+1), (if k = 0 then 0 else E0 sp i (k-1) j)*x^k = x*(∑ k ∈ range (NO+1), E0 sp i k j*x^k-E0 sp i NO j*x^NO) := by
    rw [sum_range_succ', sum_range_succ]; simp; sums; /-> x✝ : x✝¹ ∈ range NO  ⊢ E0 sp i x✝¹ j * x ^ (x✝¹ + 1) = x * (E0 sp i x✝¹ j * x ^ x✝¹) -/ ring
  simp only [add_mul _ _ (x^_), sum_add_distrib, mul_assoc, ← mul_sum, e]
  --> ⊢ |… - (gs sp i * ∑ i_1 ∈ range (NO + 1), E0 sp i i_1 j * x ^ i_1 + gd sp i * (x * (∑ k ∈ range (NO + 1), E0 sp i k j * x ^ k - E0 sp i NO j * x ^ NO)))| ≤ …
  have e2 (s d E S L : ℝ) : (s+d*x)*E-(s*S+d*(x*(S-L))) = (s+d*x)*(E-S)+d*L*x := by ring
  grw [e2, abs_add_le, abs_mul, this, abs_add_le]
  --> ⊢ (|gs sp i| + |gd sp i * x|) * |E0 sp i (NO + 1) j| + |gd sp i * (E0 sp i NO j * x ^ NO) * x| ≤ …
  simp only [abs_mul, abs_pow, abs_of_nonneg a]; grw [mul_le_of_le_one_right (abs_nonneg _) b, mul_le_of_le_one_right (by positivity) b, pow_le_one₀ a b]; /-> ⊢ … + |gd sp i| * (|E0 sp i NO j| * 1) ≤ (|gs sp i| + |gd sp i|) * |E0 sp i (NO + 1) j| + |gd sp i| * |E0 sp i NO j| -/ simp
lemma tb_nn (t u l) {sp} (h : 0 < gs sp NI) : 0 ≤ tb t u sp l := sum_nonneg fun _ _ => by positivity
lemma tail {t u sp l s} (h : bad t u sp l = 0) (hl : l < NB) (S0 : 0 < gs sp NI) (hs : gs sp NI ≤ s) :
    |FF t u sp s-(cp t u l+cq t u l*s)*exp (-ex sp l*s)| ≤ tb t u sp l*exp (-ex sp l*s) := by
  grw [← sum_ite_eq_of_mem' _ l (fun _ => (cp t u l+cq t u l*s)*exp (-ex sp l*s)) (mem_range.2 hl), FF, ← sum_sub_distrib, abs_sum_le_sum_abs, tb, sum_mul]
  --> ⊢ ∑ i ∈ range NB, |cp t u i * rexp (-ex sp i * s) + cq t u i * (s * rexp (-ex sp i * s)) - if i = l then … else 0| ≤ ∑ i ∈ range NB, (if i = l then 0 else (|cp t u i| + |cq t u i| * gs sp NI) * rexp (-(ex sp i - ex sp l) * gs sp NI)) * rexp (-ex sp l * s)
  refine sum_le_sum fun j hj => ?_
  --> j : ℕ;  hj : j ∈ range NB
  --> ⊢ |cp t u j * rexp (-ex sp j * s) + cq t u j * (s * rexp (-ex sp j * s)) - if j = l then … else 0| ≤ (if j = l then 0 else (|cp t u j| + |cq t u j| * gs sp NI) * rexp (-(ex sp j - ex sp l) * gs sp NI)) * rexp (-ex sp l * s)
  have h := sum_eq_zero_iff.1 h j hj
  --> h : (if j = l ∨ 1 ≤ (ex sp j - ex sp l) * gs sp NI ∨ cp t u j = 0 ∧ cq t u j = 0 then 0 else 1) = 0
  generalize gs sp NI = S at *
  --> S : ℝ;  S0 : 0 < S;  hs : S ≤ s
  --> h : (if j = l ∨ 1 ≤ (ex sp j - ex sp l) * S ∨ cp t u j = 0 ∧ cq t u j = 0 then 0 else 1) = 0
  --> ⊢ … ≤ (if j = l then 0 else (|cp t u j| + |cq t u j| * S) * rexp (-(ex sp j - ex sp l) * S)) * rexp (-ex sp l * s)
  split_ifs with c
  --> c : j = l  ⊢ |… - …| ≤ 0 * rexp (-ex sp l * s)
  · simp [c]; /-> ⊢ cp t u l * rexp (-(ex sp l * s)) + cq t u l * (s * rexp (-(ex sp l * s))) - (cp t u l + cq t u l * s) * rexp (-(ex sp l * s)) = 0 -/ ring
  --> c : ¬j = l  ⊢ |… - 0| ≤ … * rexp (-ex sp l * s)
  obtain h | h | h := of_not_not (mt (ite_eq_left_iff.1 h) one_ne_zero)
  --> h : j = l
  · contradiction
  swap
  --> h : cp t u j = 0 ∧ cq t u j = 0
  · simp [h]
  --> h : 1 ≤ (ex sp j - ex sp l) * S
  have s0 := S0.trans_le hs
  --> s0 : 0 < s
  have d0 : 0 < ex sp j-ex sp l := by nlinarith
  rw [mul_assoc, ← exp_add, show -(ex sp j-ex sp l)*S+-ex sp l*s = (ex sp j-ex sp l)*(s-S)+-ex sp j*s by ring, exp_add, ← mul_assoc, ← mul_assoc, ← add_mul, sub_zero, abs_mul, abs_exp]
  --> ⊢ |cp t u j + cq t u j * s| * rexp (-ex sp j * s) ≤ (|cp t u j| + |cq t u j| * S) * rexp ((ex sp j - ex sp l) * (s - S)) * rexp (-ex sp j * s)
  gcongr; grw [abs_add_le, abs_mul, abs_of_pos s0, ← add_one_le_exp]
  --> ⊢ |cp t u j| + |cq t u j| * s ≤ (|cp t u j| + |cq t u j| * S) * ((ex sp j - ex sp l) * (s - S) + 1)
  linear_combination |cp t u j| *(ex sp j-ex sp l)*hs+|cq t u j| *mul_le_mul_of_nonneg_right h (sub_nonneg.2 hs)
lemma tail_lo {t u sp l s} (h : bad t u sp l = 0) (q : 0 ≤ cq t u l) (hl : l < NB) (S0 : 0 < gs sp NI) (hs : gs sp NI ≤ s) :
    lead t u sp l*exp (-ex sp l*s) ≤ FF t u sp s := by
  unfold lead; /-> ⊢ (cp t u l + cq t u l * gs sp NI - tb t u sp l) * rexp (-ex sp l * s) ≤ FF t u sp s -/ linear_combination (abs_le.1 (tail h hl S0 hs)).1+cq t u l*exp (-ex sp l*s)*hs
lemma tail_nn {t u sp l s} (h : bad t u sp l = 0 ∧ 0 ≤ cq t u l ∧ 0 ≤ lead t u sp l) (hl : l < NB) (S0 : 0 < gs sp NI) (hs : gs sp NI ≤ s) :
    0 ≤ FF t u sp s := (mul_nonneg h.2.2 (exp_pos _).le).trans (tail_lo h.1 h.2.1 hl S0 hs)
lemma locate (g : ℕ → ℝ) {n s} (a : g 0 ≤ s) (b : s < g n) : ∃ i < n, g i ≤ s ∧ s < g (i+1) := by
  induction n <;> grind
lemma locate2 {sp s} (a : gs sp 0 ≤ s) (b : s < gs sp NI) : ∃ i < NI, ∃ x, 0 ≤ x ∧ x < 1 ∧ s = gs sp i+gd sp i*x := by
  obtain ⟨i, hi, a, b⟩ := locate _ a b
  --> i : ℕ;  hi : i < NI;  a : gs sp i ≤ s;  b : s < gs sp (i + 1)
  have : 0 < gd sp i := sub_pos.2 (a.trans_lt b)
  exact ⟨i, hi, (s-gs sp i)/gd sp i, div_nonneg (by linarith) this.le, (div_lt_one this).2 (by simpa [gd]), by field_simp; /-> ⊢ s = gs sp i + (s - gs sp i) -/ ring⟩
lemma sub_bds (F : Space → ℝ) (hF : Integrable F) {a b g} (a0 : 0 ≤ a) (ab : a ≤ b) (h : ∀ k, a ≤ dot k k → dot k k < b → g ≤ F k) :
    π*(b-a)*g ≤ (∫ k in Metric.ball 0 √b, F k)-∫ k in Metric.ball 0 √a, F k := by
  have s := Metric.ball_subset_ball (x := (0:Space)) (sqrt_le_sqrt ab)
  --> s : Metric.ball 0 √a ⊆ Metric.ball 0 √b
  rw [← integral_diff measurableSet_ball hF.integrableOn s]
  --> ⊢ π * (b - a) * g ≤ ∫ (x : Space) in Metric.ball 0 √b \ Metric.ball 0 √a, F x
  refine le_trans ?_ (setIntegral_ge_of_const_le_real (c := g) (measurableSet_ball.diff measurableSet_ball)
    (measure_ne_top_of_subset Set.diff_subset measure_ball_lt_top.ne) (fun k hk => ?_) hF.integrableOn)
  --> ⊢ π * (b - a) * g ≤ g * volume.real (Metric.ball 0 √b \ Metric.ball 0 √a)
  · rw [measureReal_diff s measurableSet_ball measure_ball_lt_top.ne]
    --> ⊢ π * (b - a) * g ≤ g * (volume.real (Metric.ball 0 √b) - volume.real (Metric.ball 0 √a))
    simp [Measure.real, a0, a0.trans ab, pi_pos.le]; /-> ⊢ π * (b - a) * g ≤ g * (b * π - a * π) -/ linarith
  --> k : Space;  hk : k ∈ Metric.ball 0 √b \ Metric.ball 0 √a  ⊢ g ≤ F k
  · simp [lt_sqrt, ← dot_self] at hk; /-> hk : dot k k < b ∧ a ≤ dot k k -/ exact h k hk.2 hk.1
lemma jensen {n} (gk : ℕ → ℝ) (h : ∀ j < n, gk j < gk (j+1)) (r) :
    ∑ j ∈ range n, 2/√π*(gk (j+1)-gk j)*exp (-((gk j^2+gk j*gk (j+1)+gk (j+1)^2)/3)*dot r r) ≤ ∫ t in Set.Ioc (gk 0) (gk n), Gt t r := by
  let kb (j) := (gk j^2+gk j*gk (j+1)+gk (j+1)^2)/3
  have l : gk 0 ≤ gk n := by clear kb; induction n <;> grind
  have c : Continuous (Gt · r) := by unfold Gt; fun_prop
  rw [← intervalIntegral.integral_of_le l, ← intervalIntegral.sum_integral_adjacent_intervals fun _ _ => c.intervalIntegrable _ _, dot_self]
  --> ⊢ ∑ j ∈ range n, 2 / √π * (gk (j + 1) - gk j) * rexp (… * ‖r‖ ^ 2) ≤ ∑ k ∈ range n, ∫ (x : ℝ) in gk k..gk (k + 1), Gt x r
  refine sum_le_sum fun j hj => le_trans ?_ (intervalIntegral.integral_mono (f := fun t => 2/√π*(exp (-kb j*‖r‖^2)*(kb j*‖r‖^2+1-‖r‖^2*t^2)))
    (h j (mem_range.1 hj)).le (Continuous.intervalIntegrable (by fun_prop) _ _) (c.intervalIntegrable _ _) fun t => ?_)
  --> j : ℕ;  hj : j ∈ range n
  --> ⊢ … ≤ ∫ (u : ℝ) in gk j..gk (j + 1), 2 / √π * (rexp (-kb j * ‖r‖ ^ 2) * (kb j * ‖r‖ ^ 2 + 1 - ‖r‖ ^ 2 * u ^ 2))
  · simp [kw, kb]; apply le_of_eq; /-> ⊢ 2 / √π * (gk (j + 1) - gk j) * rexp (-(… / 3 * ‖r‖ ^ 2)) = 2 / √π * (rexp (-((gk j ^ 2 + gk j * gk (j + 1) + gk (j + 1) ^ 2) / 3 * ‖r‖ ^ 2)) * ((gk j ^ 2 + gk j * gk (j + 1) + gk (j + 1) ^ 2) / 3 * ((gk (j + 1) - gk j) * ‖r‖ ^ 2) + (gk (j + 1) - gk j) - ‖r‖ ^ 2 * ((gk (j + 1) ^ 3 - gk j ^ 3) / (2 + 1)))) -/ ring
  --> j : ℕ;  hj : j ∈ range n;  t : ℝ
  --> ⊢ (fun t => 2 / √π * (rexp (-kb j * ‖r‖ ^ 2) * (kb j * ‖r‖ ^ 2 + 1 - ‖r‖ ^ 2 * t ^ 2))) t ≤ Gt t r
  · dsimp [Gt]; gcongr _*?_; grw [add_sub_right_comm, add_one_le_exp, ← exp_add]; /-> ⊢ rexp (-kb j * ‖r‖ ^ 2 + (kb j * ‖r‖ ^ 2 - ‖r‖ ^ 2 * t ^ 2)) ≤ rexp (-‖r‖ ^ 2 * t ^ 2) -/ simp
lemma Kk_ge {n r} (h0 : 0 < gk 0) (h : ∀ j < n, gk j < gk (j+1)) (hr : r ≠ 0) : ∑ j ∈ range n, kw j*exp (-kb j*dot r r) ≤ Kk (gk 0) r := by
  rw [Kk_eq h0.le hr]
  --> ⊢ ∑ j ∈ range n, kw j * rexp (-kb j * dot r r) ≤ ∫ (t : ℝ) in Set.Ioi (gk 0), Gt t r
  exact (jensen gk h r).trans (setIntegral_mono_set (Gt_int hr).integrableOn (ae_of_all _ fun _ => (Gt_pos ..).le) (ae_of_all _ Set.Ioc_subset_Ioi_self))
lemma gam_ok {b bT z zT f s y b' bT' z' zT' f' s'} (h : gam b bT z zT f s y ≠ -10^60)
    (h1 : b ≤ b') (h2 : bT ≤ bT') (h3 : z ≤ z') (h4 : zT ≤ zT') (h5 : f ≤ f') (s0 : 0 ≤ s) (h6 : s ≤ s') : KOK b' bT' z' zT' f' s' (gam b bT z zT f s y) := by
  simp only [gam] at *
  --> h : (if 0 < b ∧ 0 ≤ bT ∧ 0 ≤ zT ∧ 0 ≤ f ∧ max y (1e-12 - z / b) ^ 2 ≤ 1000000000000 then min (2 * √((b * max y (1e-12 - z / b) + z) * f * s) - b * max y (1e-12 - z / b) ^ 2) 1000000000000 else -10 ^ 60) ≠ -10 ^ 60
  --> ⊢ KOK b' bT' z' zT' f' s' (if 0 < b ∧ 0 ≤ bT ∧ 0 ≤ zT ∧ 0 ≤ f ∧ max y (1e-12 - z / b) ^ 2 ≤ 1000000000000 then min (2 * √((b * max y (1e-12 - z / b) + z) * f * s) - b * max y (1e-12 - z / b) ^ 2) 1000000000000 else -10 ^ 60)
  have l := le_max_right y (0.000000000001-z/b)
  --> l : 1e-12 - z / b ≤ max y (1e-12 - z / b)
  generalize max y _ = y at *
  --> h : (if 0 < b ∧ 0 ≤ bT ∧ 0 ≤ zT ∧ 0 ≤ f ∧ y ^ 2 ≤ 1000000000000 then min (2 * √((b * y + z) * f * s) - b * y ^ 2) 1000000000000 else -10 ^ 60) ≠ -10 ^ 60
  --> l : 1e-12 - z / b ≤ y
  --> ⊢ KOK b' bT' z' zT' f' s' (if 0 < b ∧ 0 ≤ bT ∧ 0 ≤ zT ∧ 0 ≤ f ∧ y ^ 2 ≤ 1000000000000 then min (2 * √((b * y + z) * f * s) - b * y ^ 2) 1000000000000 else -10 ^ 60)
  have c := (ite_ne_right_iff.1 h).1
  --> c : 0 < b ∧ 0 ≤ bT ∧ 0 ≤ zT ∧ 0 ≤ f ∧ y ^ 2 ≤ 1000000000000
  rw [if_pos c]; clear h
  --> ⊢ KOK b' bT' z' zT' f' s' (min (2 * √((b * y + z) * f * s) - b * y ^ 2) 1000000000000)
  obtain ⟨c1, c2, c3, c4, c5⟩ := c
  --> c1 : 0 < b;  c2 : 0 ≤ bT;  c3 : 0 ≤ zT;  c4 : 0 ≤ f;  c5 : y ^ 2 ≤ 1000000000000
  have b0 := c1.trans_le h1
  --> b0 : 0 < b'
  have w : 0 ≤ b*y+z := by field_simp at l; /-> l : 1e-12 * b - z ≤ b * y -/ linarith
  have e : b'*(b/b'*y) = b*y := by field_simp
  have r : b/b' ≤ 1 := (div_le_one b0).2 h1
  have w' : 0 ≤ b*y+z' := by linarith
  have f0 := c4.trans h5
  --> f0 : 0 ≤ f'
  refine ⟨b0.le, by linarith, by linarith, f0, b/b'*y, by grw [mul_pow, r]; linarith, by linarith, (min_le_left _ _).trans ?_⟩
  --> ⊢ 2 * √((b * y + z) * f * s) - b * y ^ 2 ≤ 2 * √((b' * (b / b' * y) + z') * f' * s') - b' * (b / b' * y) ^ 2
  rw [e, show b'*(b/b'*y)^2 = b/b'*(b*y^2) by field_simp]
  --> ⊢ 2 * √((b * y + z) * f * s) - b * y ^ 2 ≤ 2 * √((b * y + z') * f' * s') - b / b' * (b * y ^ 2)
  grw [r, one_mul]; /-> ⊢ 2 * √((b * y + z) * f * s) - b * y ^ 2 ≤ 2 * √((b * y + z') * f' * s') - b * y ^ 2 -/ gcongr
lemma gam_le (b bT z zT f s y) : gam b bT z zT f s y ≤ 1000000000000 := by
  simp only [gam]; split_ifs; /-> h✝ : 0 < b ∧ 0 ≤ bT ∧ 0 ≤ zT ∧ 0 ≤ f ∧ max y (1e-12 - z / b) ^ 2 ≤ 1000000000000  ⊢ min (2 * √((b * max y (1e-12 - z / b) + z) * f * s) - b * max y (1e-12 - z / b) ^ 2) 1000000000000 ≤ 1000000000000 -/ exacts [min_le_right _ _, by norm_num]
lemma sentinel {n : ℕ} {f : ℕ → ℝ} {a b} (h : n*a-b < ∑ j ∈ range n, f j) (a0 : 0 ≤ a) (l : ∀ j, f j ≤ a) {j} (hj : j < n) : f j ≠ -b := by
  have := single_le_sum (fun j _ => sub_nonneg.2 (l j)) (mem_range.2 hj)
  --> this : a - f j ≤ ∑ x ∈ range n, (a - f x)
  simp at this; /-> this : a ≤ ↑n * a - ∑ x ∈ range n, f x + f j -/ linarith
def GG (h : ∀ j < NB, 0 < ex 0 j) (t w : ℕ) : GS := ⟨NB, co t w, ex 0, by simpa⟩
theorem lower_main (H : Facts) {E} (hE : E < en NT-dens*(2*√π/gk 0)/2-gk 0/√π) : Claim E := by
  obtain ⟨⟨-, nb, no, nj, nf, a0⟩, hb, hg, ⟨c0, hk⟩, hc0, t1, t2, t3, hf, hq, hm, -, hr, -⟩ := H
  --> nb : 2 < NB;  no : 5 ≤ NO;  nj : 0 < NJ;  nf : 0 < NF;  a0 : 0 < gk 0
  --> hb : ∀ j < NB, 0 < ex 0 j ∧ 0 < ex 1 j
  --> hg : ∀ sp < 2, gs sp 0 = 0 ∧ 0 < gs sp NI ∧ ∀ i < NI, 0 < gd sp i ∧ 0 ≤ gs sp i
  --> c0 : ∀ j < NB, co 0 0 j = 0;  hk : ∀ j < NK, gk j < gk (j + 1)
  --> hc0 : ∀ t < NT, 0 < hc t ∧ 0 ≤ tot t ∧ 0 ≤ th t
  --> t1 : ∀ t < NT, bad t 0 0 1 = 0 ∧ 0 ≤ cq t 0 1 ∧ (∀ u < 8, bad t (u + 1) 0 1 = 0 ∧ cp t (u + 1) 1 = 0 ∧ cq t (u + 1) 1 = 0) ∧ ∑ u ∈ range 4, tb t (2 * u + 1) 0 1 * tb t (2 * u + 2) 0 1 ≤ lead t 0 0 1
  --> t2 : ∀ t < NT, ∀ u < 5, bad t (u + 9) 1 0 = 0 ∧ 0 ≤ cq t (u + 9) 0 ∧ 0 ≤ lead t (u + 9) 1 0
  --> t3 : bad 0 14 0 2 = 0 ∧ 0 ≤ cq 0 14 2 ∧ 0 ≤ lead 0 14 0 2
  --> hf : ∀ i < NI, ∀ j < NF, (∑ k ∈ range (NO + 2), |fy i k| * if k < NO + 1 then ↑k / ↑NF else 1) ≤ ∑ k ∈ range (NO + 1), fy i k * (↑j / ↑NF) ^ k
  --> hq : ∀ t < NT, ∀ i < NI, ↑NJ * 1000000000000 - 10 ^ 60 < gi t i
  --> hm : mu NT ≤ Numerics.dens * (2 * √π / gk 0);  hr : ∀ t < NT, ∀ i < NI, 0 ≤ res t i
  have b0 (j h) := (hb j h).1
  --> b0 : ∀ j < NB, 0 < ex 0 j
  have b1 (j h) := (hb j h).2
  --> b1 : ∀ j < NB, 0 < ex 1 j
  obtain ⟨g0, g1, g2⟩ := hg 0 (by simp)
  --> g0 : gs 0 0 = 0;  g1 : 0 < gs 0 NI;  g2 : ∀ i < NI, 0 < gd 0 i ∧ 0 ≤ gs 0 i
  obtain ⟨k0, k1, k2⟩ := hg 1 (by simp)
  --> k0 : gs 1 0 = 0;  k1 : 0 < gs 1 NI;  k2 : ∀ i < NI, 0 < gd 1 i ∧ 0 ≤ gs 1 i
  refine lower (v := GG b0 NT 0) ?_ a0 hm (fun r r0 => ?_) hE
  swap
  --> r : Space;  r0 : r ≠ 0  ⊢ Rad (GG b0 NT 0) 0 (dot r r) ≤ Kk (gk 0) r
  · have e (s) : FF 0 14 0 s = -Rad (GG b0 NT 0) 0 s := by simp [FF, Rad, GG, cp, cq, cm]
    rcases le_or_gt (gs 0 NI) (dot r r) with h | h
    --> h : gs 0 NI ≤ dot r r
    · linarith [tail_nn t3 nb g1 h, e (dot r r), Kk_nn a0.le r0]
    --> h : dot r r < gs 0 NI
    obtain ⟨i, hi, x, x0, x1, hx⟩ := locate2 (g0 ▸ dot_nn r) h
    --> i : ℕ;  hi : i < NI;  x : ℝ;  x0 : 0 ≤ x;  x1 : x < 1;  hx : dot r r = gs 0 i + gd 0 i * x
    obtain ⟨j, hj, j0, j1⟩ := locate (fun j => j/NF) (n := NF) (s := x) (by simpa) (by simpa [nf.ne'])
    --> j : ℕ;  hj : j < NF;  j0 : ↑j / ↑NF ≤ x;  j1 : x < ↑(j + 1) / ↑NF
    have : TM NO _ (fy i) := TM.mk fun x a b => tm_add (TM_iff.1 (tm_ty 0 14 b0 (g2 i hi).1) x a b)
      (tm_sum fun j _ => tm_smul _ (tm_e0 _ _ (by unfold kb; nlinarith only [sq_nonneg (gk j+gk (j+1))]) (g2 i hi).1.le x a b))
    --> this : TM NO (fun x => FF 0 14 0 (gs 0 i + gd 0 i * x) + ∑ j ∈ range NK, kw j * rexp (-kb j * (gs 0 i + gd 0 i * x))) (fy i)
    have := this.lo le_rfl hj j0 (mod_cast j1.le)
    --> this : (∑ k ∈ range (NO + 1), fy i k * (↑j / ↑NF) ^ k - ∑ k ∈ range (NO + 2), |fy i k| * if k < NO + 1 then ↑k / ↑NF else 1) ≤ …
    simp only [← hx, e] at this
    --> this : … ≤ -Rad (GG b0 NT 0) 0 (dot r r) + ∑ x ∈ range NK, kw x * rexp (-kb x * dot r r)
    linarith [hf i hi j hj, Kk_ge a0 hk r0]
  --> ⊢ Good (GG b0 NT 0) (en NT) (mu NT)
  suffices ∀ t ≤ NT, Good (GG b0 t 0) (en t) (mu t) from this _ le_rfl
  --> ⊢ ∀ t ≤ NT, Good (GG b0 t 0) (en t) (mu t)
  intro t ht
  --> t : ℕ;  ht : t ≤ NT
  induction t with
  --> ht : 0 ≤ NT  ⊢ Good (GG b0 0 0) (en 0) (mu 0)
  | zero => rw [en, mu]; /-> ⊢ Good (GG b0 0 0) (if 0 = 0 then 0 else th (0 - 1) * en (0 - 1) + gain (0 - 1)) (if 0 = 0 then 0 else th (0 - 1) * mu (0 - 1) + 2 * Numerics.dens * tot (0 - 1)) -/ exact good0 _ c0
  | succ t ih =>
  --> ih : t ≤ NT → Good (GG b0 t 0) (en t) (mu t);  ht : t + 1 ≤ NT
  --> ⊢ Good (GG b0 (t + 1) 0) (en (t + 1)) (mu (t + 1))
  have R (w m) : Rad (GG b0 t w) m 0 = r0 t w m := by simp [Rad, r0, cm, GG]
  obtain ⟨c0, c1, c2⟩ := hc0 t ht
  --> c0 : 0 < hc t;  c1 : 0 ≤ tot t;  c2 : 0 ≤ th t
  have := step (v := GG b0 (t+1) 0) (p := GG b0 t 1) (q := GG b0 t 2) (zp := GG b0 t 3) (zq := GG b0 t 4) (F := GG b0 t 5) (y := hy t)
    (G := ∑ i ∈ range NI, π*(gd 1 i/NJ)*gi t i) (ih (by omega)) c0 c1 c2 (by rw [R, R, th]) (fun F iF hF => ?Q) fun s s0 => ?R
  --> this : Good (GG b0 (t + 1) 0) (th t * en t + (∑ i ∈ range NI, π * (gd 1 i / ↑NJ) * gi t i - 2 * Rad (GG b0 t 3) 1 0 - 8 * Rad (GG b0 t 4) 2 0 - 2 * Rad (GG b0 t 1) 2 0 - 12 * Rad (GG b0 t 2) 3 0 - 2 * hc t * (TT (GG b0 t 3) (GG b0 t 4) 0 / hc t + hy t) ^ 2 - Rad (GG b0 t 5) 0 0 + rho * Tot (GG b0 t 5))) (th t * mu t + 2 * rho * Tot (GG b0 t 5))
  · rw [en, mu]; simp only [TT, R] at this
    --> this : Good (GG b0 (t + 1) 0) (th t * en t + (… - 2 * r0 t 3 1 - 8 * r0 t 4 2 - 2 * r0 t 1 2 - 12 * r0 t 2 3 - 2 * hc t * ((r0 t 3 0 + r0 t 4 1) / hc t + hy t) ^ 2 - r0 t 5 0 + rho * Tot (GG b0 t 5))) …
    --> ⊢ Good (GG b0 (t + 1) 0) (if t + 1 = 0 then 0 else th (t + 1 - 1) * en (t + 1 - 1) + gain (t + 1 - 1)) (if t + 1 = 0 then 0 else th (t + 1 - 1) * mu (t + 1 - 1) + 2 * Numerics.dens * tot (t + 1 - 1))
    simp only [Nat.add_one_ne_zero, if_false, Nat.add_sub_cancel]; /-> ⊢ Good (GG b0 (t + 1) 0) (th t * en t + gain t) (th t * mu t + 2 * Numerics.dens * tot t) -/ exact this
  case R =>
    --> s : ℝ;  s0 : 0 ≤ s
    --> ⊢ (hc t + TT (GG b0 t 1) (GG b0 t 2) 0 - RR (GG b0 t 1) (GG b0 t 2) s) * (s * Rad (GG b0 (t + 1) 0) 2 s - Rad (GG b0 (t + 1) 0) 1 s) - (hc t + TT (GG b0 t 1) (GG b0 t 2) 0 - TT (GG b0 t 1) (GG b0 t 2) s) * Rad (GG b0 (t + 1) 0) 1 s + (RR (GG b0 t 3) (GG b0 t 4) s ^ 2 + TT (GG b0 t 3) (GG b0 t 4) s ^ 2) / hc t + Rad (GG b0 t 5) 0 s ≤ (Rad (GG b0 (t + 1) 0) 0 s - th t * Rad (GG b0 t 0) 0 s) / 2
    have : 0 ≤ FF t 0 0 s+∑ u ∈ range 4, FF t (2*u+1) 0 s*FF t (2*u+2) 0 s := by
      rcases le_or_gt (gs 0 NI) s with h | h
      --> h : gs 0 NI ≤ s
      · obtain ⟨a, b, c, d⟩ := t1 t ht
        --> a : bad t 0 0 1 = 0;  b : 0 ≤ cq t 0 1
        --> c : ∀ u < 8, bad t (u + 1) 0 1 = 0 ∧ cp t (u + 1) 1 = 0 ∧ cq t (u + 1) 1 = 0
        --> d : ∑ u ∈ range 4, tb t (2 * u + 1) 0 1 * tb t (2 * u + 2) 0 1 ≤ lead t 0 0 1
        have l (u) (hu : u < 8) : |FF t (u+1) 0 s| ≤ tb t (u+1) 0 1*exp (-ex 0 1*s) := by
          simpa [c u hu] using tail (c u hu).1 (by omega) g1 h
        have e1 : exp (-ex 0 1*s) ≤ 1 := by simpa using mul_nonneg (b0 1 (by omega)).le s0
        grw [← tail_lo a b (by omega) g1 h, ← d, sum_mul, ← sum_add_distrib]
        --> ⊢ 0 ≤ ∑ x ∈ range 4, (tb t (2 * x + 1) 0 1 * tb t (2 * x + 2) 0 1 * rexp (-ex 0 1 * s) + FF t (2 * x + 1) 0 s * FF t (2 * x + 2) 0 s)
        refine sum_nonneg fun u hu => neg_le_iff_add_nonneg'.1 (neg_le_of_abs_le ?_)
        --> u : ℕ;  hu : u ∈ range 4
        --> ⊢ |FF t (2 * u + 1) 0 s * FF t (2 * u + 2) 0 s| ≤ tb t (2 * u + 1) 0 1 * tb t (2 * u + 2) 0 1 * rexp (-ex 0 1 * s)
        simp at hu
        --> hu : u < 4
        have := tb_nn t (2*u+1) 1 g1
        --> this : 0 ≤ tb t (2 * u + 1) 0 1
        rw [abs_mul, mul_assoc]
        --> ⊢ |FF t (2 * u + 1) 0 s| * |FF t (2 * u + 2) 0 s| ≤ tb t (2 * u + 1) 0 1 * (tb t (2 * u + 2) 0 1 * rexp (-ex 0 1 * s))
        exact mul_le_mul ((l _ (by omega)).trans (mul_le_of_le_one_right this e1)) (l _ (by omega)) (by simp) this
      --> h : s < gs 0 NI
      obtain ⟨i, hi, x, x0, x1, rfl⟩ := locate2 (g0 ▸ s0) h
      --> i : ℕ;  hi : i < NI;  x : ℝ;  x0 : 0 ≤ x;  x1 : x < 1;  s0 : 0 ≤ gs 0 i + gd 0 i * x
      --> h : gs 0 i + gd 0 i * x < gs 0 NI
      --> ⊢ 0 ≤ FF t 0 0 (gs 0 i + gd 0 i * x) + ∑ u ∈ range 4, FF t (2 * u + 1) 0 (gs 0 i + gd 0 i * x) * FF t (2 * u + 2) 0 (gs 0 i + gd 0 i * x)
      have T (u) := tm_ty t u b0 (g2 i hi).1
      --> T : ∀ (u : ℕ), TM NO (fun x => FF t u 0 (gs 0 i + gd 0 i * x)) (ty t u 0 i)
      exact TM.nn (TM.mk (B := fun k => |ty t 0 0 i k|+_) fun x a b => tm_add (TM_iff.1 (T 0) x a b) (tm_sum (m := 4) fun u _ => (T (2*u+1)).mul (T (2*u+2)) x a b)) (hr t ht i hi) x0 x1.le
    have e : FF t 0 0 s = (Rad (GG b0 (t+1) 0) 0 s-th t*Rad (GG b0 t 0) 0 s)/2-Rad (GG b0 t 5) 0 s-(hc t+r0 t 1 0+r0 t 2 1)*(s*Rad (GG b0 (t+1) 0) 2 s-2*Rad (GG b0 (t+1) 0) 1 s)
      ∧ FF t 1 0 s = RR (GG b0 t 1) (GG b0 t 2) s ∧ FF t 2 0 s = s*Rad (GG b0 (t+1) 0) 2 s-Rad (GG b0 (t+1) 0) 1 s
      ∧ FF t 3 0 s = TT (GG b0 t 1) (GG b0 t 2) s ∧ FF t 4 0 s = -Rad (GG b0 (t+1) 0) 1 s
      ∧ FF t 5 0 s = RR (GG b0 t 3) (GG b0 t 4) s ∧ FF t 6 0 s = -RR (GG b0 t 3) (GG b0 t 4) s/hc t
      ∧ FF t 7 0 s = TT (GG b0 t 3) (GG b0 t 4) s ∧ FF t 8 0 s = -TT (GG b0 t 3) (GG b0 t 4) s/hc t := by
      simp only [FF, RR, TT, Rad, GG]; and_intros <;> sums <;> simp [cp, cq, cm] <;> ring
    simp only [sum_range_succ, sum_range_zero, Nat.reduceMul, Nat.reduceAdd, e] at this
    rw [TT.eq_1 _ _ 0, R, R]; /-> ⊢ (hc t + (r0 t 1 0 + r0 t 2 1) - RR (GG b0 t 1) (GG b0 t 2) s) * … - (hc t + (r0 t 1 0 + r0 t 2 1) - TT (GG b0 t 1) (GG b0 t 2) s) * Rad (GG b0 (t + 1) 0) 1 s + … + Rad (GG b0 t 5) 0 s ≤ … -/ linear_combination this
  --> F : Space → ℝ;  iF : Integrable F volume
  --> hF : ∀ (k : Space) (g : ℝ), KK (GG b0 t 1) (GG b0 t 2) (GG b0 t 3) (GG b0 t 4) (GG b0 t 5) (dot k k) g → g ≤ F k
  --> ⊢ ∑ i ∈ range NI, π * (gd 1 i / ↑NJ) * gi t i ≤ ∫ (k : Space), F k
  have e (s) : KK (GG b0 t 1) (GG b0 t 2) (GG b0 t 3) (GG b0 t 4) (GG b0 t 5) s = KOK (FF t 9 1 s) (FF t 10 1 s) (FF t 11 1 s) (FF t 12 1 s) (FF t 13 1 s) s := by
    have this (j) : ex 1 j = 1/(4*ex 0 j) := by simp [ex]
    simp [KK, FF, Hat, GG, cp, cq, ch, this, sum_add_distrib, mul_sum, mul_left_comm s]
  simp only [e] at hF
  --> hF : ∀ (k : Space) (g : ℝ), KOK (FF t 9 1 (dot k k)) (FF t 10 1 (dot k k)) (FF t 11 1 (dot k k)) (FF t 12 1 (dot k k)) (FF t 13 1 (dot k k)) (dot k k) g → g ≤ F k
  trans ∑ i ∈ range NI, ((∫ k in Metric.ball 0 √(gs 1 (i+1)), F k)-∫ k in Metric.ball 0 √(gs 1 i), F k)
  swap
  --> ⊢ ∑ i ∈ range NI, ((∫ (k : Space) in Metric.ball 0 √(gs 1 (i + 1)), F k) - ∫ (k : Space) in Metric.ball 0 √(gs 1 i), F k) ≤ ∫ (k : Space), F k
  · rw [sum_range_sub fun i => ∫ k in Metric.ball 0 √(gs 1 i), F k, ← integral_add_compl (s := Metric.ball 0 √(gs 1 NI)) measurableSet_ball iF]
    --> ⊢ (∫ (k : Space) in Metric.ball 0 √(gs 1 NI), F k) - ∫ (k : Space) in Metric.ball 0 √(gs 1 0), F k ≤ ∫ (x : Space) in Metric.ball 0 √(gs 1 NI), F x ∂volume + ∫ (x : Space) in (Metric.ball 0 √(gs 1 NI))ᶜ, F x ∂volume
    simp [k0]
    --> ⊢ 0 ≤ ∫ (k : Space) in (Metric.ball 0 √(gs 1 NI))ᶜ, F k ∂volume
    refine setIntegral_nonneg measurableSet_ball.compl fun k hk => hF k 0 ?_
    --> k : Space;  hk : k ∈ (Metric.ball 0 √(gs 1 NI))ᶜ
    --> ⊢ KOK (FF t 9 1 (dot k k)) (FF t 10 1 (dot k k)) (FF t 11 1 (dot k k)) (FF t 12 1 (dot k k)) (FF t 13 1 (dot k k)) (dot k k) 0
    simp [lt_sqrt, ← dot_self] at hk
    --> hk : gs 1 NI ≤ dot k k
    have l (u hu) := tail_nn (t2 t ht u hu) (by omega) k1 hk
    --> l : ∀ u < 5, 0 ≤ FF t (u + 9) 1 (dot k k)
    exact ⟨l 0 (by simp), l 1 (by simp), l 3 (by simp), l 4 (by simp), 0, by norm_num, by simpa using l 2, by simp⟩
  --> ⊢ … ≤ ∑ i ∈ range NI, ((∫ (k : Space) in Metric.ball 0 √(gs 1 (i + 1)), F k) - ∫ (k : Space) in Metric.ball 0 √(gs 1 i), F k)
  refine sum_le_sum fun i hi => ?_
  --> i : ℕ;  hi : i ∈ range NI  ⊢ π * (gd 1 i / ↑NJ) * gi t i ≤ … - …
  rw [mem_range] at hi
  --> hi : i < NI
  obtain ⟨d0, s0⟩ := k2 i hi
  --> d0 : 0 < gd 1 i;  s0 : 0 ≤ gs 1 i
  refine le_trans ?_ ((sum_range_sub (fun j : ℕ => ∫ k in Metric.ball 0 √(gs 1 i+gd 1 i*(j/NJ)), F k) NJ).trans_le (by simp [nj.ne', gd]))
  --> ⊢ π * (gd 1 i / ↑NJ) * gi t i ≤ ∑ i_1 ∈ range NJ, ((∫ (k : Space) in Metric.ball 0 √(gs 1 i + gd 1 i * (↑(i_1 + 1) / ↑NJ)), F k) - ∫ (k : Space) in Metric.ball 0 √(gs 1 i + gd 1 i * (↑i_1 / ↑NJ)), F k)
  have hq := hq t ht i hi
  --> hq : ↑NJ * 1000000000000 - 10 ^ 60 < gi t i
  simp only [gi, xp, pow_one] at hq ⊢
  rw [mul_sum]
  refine sum_le_sum fun j hj => ?_
  --> j : ℕ;  hj : j ∈ range NJ  ⊢ (long)
  rw [mem_range] at hj
  --> hj : j < NJ  ⊢ (long)
  rw [show gd 1 i/NJ = gs 1 i+gd 1 i*((j+1)/NJ)-(gs 1 i+gd 1 i*(j/NJ)) by ring, Nat.cast_succ]
  refine sub_bds F iF (by positivity) (by gcongr; simp) fun k a b => hF k _ ?_
  --> k : Space;  a : gs 1 i + gd 1 i * (↑j / ↑NJ) ≤ dot k k
  --> b : dot k k < gs 1 i + gd 1 i * ((↑j + 1) / ↑NJ)  ⊢ (long)
  obtain ⟨x, hx⟩ : ∃ x, dot k k = gs 1 i+gd 1 i*x := ⟨(dot k k-gs 1 i)/gd 1 i, by field_simp; /-> ⊢ dot k k = gs 1 i + (dot k k - gs 1 i) -/ ring⟩
  rw [hx] at a b ⊢
  --> b : gs 1 i + gd 1 i * x < gs 1 i + gd 1 i * ((↑j + 1) / ↑NJ)
  --> a : gs 1 i + gd 1 i * (↑j / ↑NJ) ≤ gs 1 i + gd 1 i * x  ⊢ (long)
  have l (u) := (tm_ty t u b1 d0).lo (m := 6) (x := x) (by omega) hj (by simpa [d0] using a) (by simpa [d0] using b.le)
  --> l : ∀ (u : ℕ), (∑ k ∈ range 6, ty t u 1 i k * (↑j / ↑NJ) ^ k - ∑ k ∈ range (NO + 2), |ty t u 1 i k| * if k < 6 then ↑k / ↑NJ else 1) ≤ FF t u 1 (gs 1 i + gd 1 i * x)
  --> ⊢ (long)
  exact gam_ok (sentinel hq (by norm_num) (fun _ => gam_le ..) hj) (l _) (l _) (l _) (l _) (l _) (by positivity) a
end WC
end

/-! ## Gaussian measures and Hermite expansions -/
set_option maxHeartbeats 1000000
open MeasureTheory Filter Topology Real Finset
noncomputable section
namespace WC
open Matrix ProbabilityTheory
variable {ι κ : Type} [Fintype ι] [DecidableEq ι] [Fintype κ] [DecidableEq κ] {C : Matrix ι ι ℝ}
def gm (C : Matrix ι ι ℝ) : Measure (ι → ℝ) := (multivariateGaussian 0 C).map (EuclideanSpace.equiv ι ℝ)
instance : IsGaussian (gm C) := by unfold gm; infer_instance
abbrev g1 := gaussianReal 0 1
def gden (C : Matrix ι ι ℝ) (v : ι → ℝ) := (√C.det)⁻¹*(√(2*π))⁻¹^Fintype.card ι*exp (-(v ⬝ᵥ C⁻¹ *ᵥ v)/2)
@[fun_prop] lemma gden_cont : Continuous (gden C) := by unfold gden; /-> ⊢ Continuous fun v => (√C.det)⁻¹ * (√(2 * π))⁻¹ ^ Fintype.card ι * rexp (-(v ⬝ᵥ C⁻¹ *ᵥ v) / 2) -/ fun_prop
lemma gden_pos (h : C.PosDef) (v) : 0 < gden C v := by have := h.det_pos; unfold gden; /-> this : 0 < C.det  ⊢ 0 < (√C.det)⁻¹ * (√(2 * π))⁻¹ ^ Fintype.card ι * rexp (-(v ⬝ᵥ C⁻¹ *ᵥ v) / 2) -/ positivity
lemma gm_one : gm (1 : Matrix ι ι ℝ) = .pi fun _ => g1 := by
  rw [gm, multivariateGaussian_zero_one, ← map_pi_eq_stdGaussian, Measure.map_map (by fun_prop) (by fun_prop)]; /-> ⊢ Measure.map (⇑(EuclideanSpace.equiv ι ℝ) ∘ WithLp.toLp 2) (Measure.pi fun x => gaussianReal 0 1) = Measure.pi fun x => g1 -/ exact Measure.map_id
lemma gm_map (h : C.PosSemidef) (M : Matrix κ ι ℝ) : MeasurePreserving (M *ᵥ ·) (gm C) (gm (M*C*Mᵀ)) := by
  have m : Measurable (M *ᵥ ·) := Continuous.measurable (by fun_prop)
  have m' : Measurable fun x : EuclideanSpace ℝ ι => WithLp.toLp 2 (M *ᵥ x) := Continuous.measurable (by fun_prop)
  have : (multivariateGaussian 0 C).map (fun x : EuclideanSpace ℝ ι => WithLp.toLp 2 (M *ᵥ x)) = multivariateGaussian 0 (M*C*Mᵀ) := by
    refine Measure.ext_of_charFun (funext fun t => ?_)
    --> t : WithLp 2 (κ → ℝ)
    --> ⊢ charFun (Measure.map … (multivariateGaussian 0 C)) t = charFun (multivariateGaussian 0 (M * C * Mᵀ)) t
    trans charFun (multivariateGaussian 0 C) (.toLp 2 (t ᵥ* M))
    --> ⊢ … = charFun (multivariateGaussian 0 C) (WithLp.toLp 2 (t.ofLp ᵥ* M))
    · rw [charFun_apply, charFun_apply, integral_map m'.aemeasurable (by fun_prop)]
      --> ⊢ ∫ (x : EuclideanSpace ℝ ι), Complex.exp (↑(inner ℝ (WithLp.toLp 2 (M *ᵥ x.ofLp)) t) * Complex.I) ∂multivariateGaussian 0 C = ∫ (x : EuclideanSpace ℝ ι), Complex.exp (↑(inner ℝ x (WithLp.toLp 2 (t.ofLp ᵥ* M))) * Complex.I) ∂multivariateGaussian 0 C
      simp [EuclideanSpace.inner_eq_star_dotProduct, dotProduct_comm (M *ᵥ _), dotProduct_mulVec, dotProduct_comm (_ ᵥ* M)]
    --> ⊢ charFun (multivariateGaussian 0 C) (WithLp.toLp 2 (t.ofLp ᵥ* M)) = …
    · rw [charFun_multivariateGaussian h, charFun_multivariateGaussian (by simpa using h.mul_mul_conjTranspose_same M)]
      --> ⊢ Complex.exp (↑(inner ℝ (WithLp.toLp 2 (t.ofLp ᵥ* M)) 0) * Complex.I - ↑((WithLp.toLp 2 (t.ofLp ᵥ* M)).ofLp ⬝ᵥ C *ᵥ (WithLp.toLp 2 (t.ofLp ᵥ* M)).ofLp) / 2) = Complex.exp (↑(inner ℝ t 0) * Complex.I - ↑(t.ofLp ⬝ᵥ (M * C * Mᵀ) *ᵥ t.ofLp) / 2)
      simp [← mulVec_mulVec, mulVec_transpose, dotProduct_mulVec _ M]
  refine ⟨m, ?_⟩
  --> ⊢ Measure.map (fun x => M *ᵥ x) (gm C) = gm (M * C * Mᵀ)
  rw [gm, gm, ← this, Measure.map_map m (by fun_prop), Measure.map_map (by fun_prop) m']; /-> ⊢ Measure.map ((fun x => M *ᵥ x) ∘ ⇑(EuclideanSpace.equiv ι ℝ)) (multivariateGaussian 0 C) = Measure.map (⇑(EuclideanSpace.equiv κ ℝ) ∘ fun x => WithLp.toLp 2 (M *ᵥ x.ofLp)) (multivariateGaussian 0 C) -/ rfl
lemma gm_sub (h : C.PosSemidef) (e : κ → ι) : MeasurePreserving (fun v k => v (e k)) (gm C) (gm (C.submatrix e e)) := by
  convert gm_map h (.of fun k i => if e k = i then 1 else 0) <;> (try ext) <;> simp [mulVec, dotProduct, Matrix.mul_apply]
lemma gm_ev (h : C.PosSemidef) {a} (e : C a a = 1) : MeasurePreserving (· a) (gm C) g1 := by
  have := gm_sub h fun _ : Unit => a
  --> this : MeasurePreserving (fun v k => v a) (gm C) (gm (C.submatrix (fun x => a) fun x => a))
  rw [show C.submatrix _ _ = 1 by ext; simpa, gm_one] at this
  --> this : MeasurePreserving (fun v k => v a) (gm C) (Measure.pi fun x => g1)
  exact (measurePreserving_eval (fun _ => g1) ()).comp this
lemma HI.mp {X Y : Type} [MeasurableSpace X] [MeasurableSpace Y] {μ ν f a} {T : X → Y} (h : HI ν f a) (m : MeasurePreserving T μ ν) : HI μ (fun x => f (T x)) a := by
  obtain ⟨m, rfl⟩ := m
  exact ⟨h.1.comp_measurable m, (integral_map m.aemeasurable h.1.1).symm.trans h.2⟩
open MatrixOrder in
lemma gm_den (h : C.PosDef) : gm C = volume.withDensity fun v => .ofReal (gden C v) := by
  have h1 : gm (1 : Matrix ι ι ℝ) = volume.withDensity fun v => .ofReal (gden 1 v) := by
    have e (v : ι → ℝ) : gden 1 v = ∏ i, gaussianPDFReal 0 1 (v i) := by
      simp only [gaussianPDFReal, prod_mul_distrib, ← exp_sum, prod_const]; /-> ⊢ gden 1 v = (√(2 * π * ↑1))⁻¹ ^ #univ * rexp (∑ x, -(v x - 0) ^ 2 / (2 * ↑1)) -/ simp [gden, dotProduct, sq, ← sum_div]
    rw [gm_one]; refine Measure.pi_eq fun s hs => ?_
    --> s : ι → Set ℝ;  hs : ∀ (i : ι), MeasurableSet (s i)
    --> ⊢ (ℙ.withDensity fun v => ENNReal.ofReal (gden 1 v)) (Set.univ.pi s) = ∏ i, g1 (s i)
    simp only [withDensity_apply _ (.univ_pi hs), e, gaussianReal_apply_eq_integral 0 one_ne_zero]
    --> ⊢ ∫⁻ (v : ι → ℝ) in Set.univ.pi s, ENNReal.ofReal (∏ i, gaussianPDFReal 0 1 (v i)) ∂ℙ = ∏ x, ENNReal.ofReal (∫ (x : ℝ) in s x, gaussianPDFReal 0 1 x)
    have n := gaussianPDFReal_nonneg 0 1
    --> n : ∀ (x : ℝ), 0 ≤ gaussianPDFReal 0 1 x
    rw [← ofReal_integral_eq_lintegral_ofReal (by exact (Integrable.fintype_prod fun _ => integrable_gaussianPDFReal 0 1).restrict) (ae_of_all _ fun _ => prod_nonneg fun _ _ => n _),
      volume_pi, Measure.restrict_pi_pi, integral_fintype_prod_eq_prod, ENNReal.ofReal_prod_of_nonneg fun _ _ => integral_nonneg n]
  obtain ⟨A, e⟩ := CStarAlgebra.nonneg_iff_eq_mul_star_self.1 h.posSemidef.nonneg
  --> A : Matrix ι ι ℝ;  e : C = A * star A
  obtain rfl : C = A*Aᵀ := e
  --> ⊢ gm (A * Aᵀ) = ℙ.withDensity fun v => ENNReal.ofReal (gden (A * Aᵀ) v)
  have d : A.det ≠ 0 := by simpa using h.det_pos
  obtain ⟨m, e⟩ := gm_map .one A
  --> m : Measurable fun x => A *ᵥ x;  e : Measure.map (fun x => A *ᵥ x) (gm 1) = gm (A * 1 * Aᵀ)
  rw [mul_one] at e
  --> e : Measure.map (fun x => A *ᵥ x) (gm 1) = gm (A * Aᵀ)
  rw [← e, h1]; ext s hs
  --> s : Set (ι → ℝ);  hs : MeasurableSet s
  --> ⊢ (Measure.map (fun x => A *ᵥ x) (ℙ.withDensity fun v => ENNReal.ofReal (gden 1 v))) s = (ℙ.withDensity …) s
  have : volume.map (A *ᵥ ·) = _ := map_matrix_volume_pi_eq_smul_volume_pi d
  --> this : Measure.map (fun x => A *ᵥ x) ℙ = ENNReal.ofReal |A.det⁻¹| • ℙ
  have : volume = ENNReal.ofReal |A.det| • volume.map (A *ᵥ ·) := by rw [this, smul_smul, ← ENNReal.ofReal_mul (abs_nonneg _)]; /-> ⊢ ℙ = ENNReal.ofReal (|A.det| * |A.det⁻¹|) • ℙ -/ simp [d]
  rw [Measure.map_apply m hs, withDensity_apply _ (m hs), withDensity_apply _ hs]
  --> ⊢ ∫⁻ (a : ι → ℝ) in (fun x => A *ᵥ x) ⁻¹' s, ENNReal.ofReal (gden 1 a) ∂ℙ = ∫⁻ (a : ι → ℝ) in s, ENNReal.ofReal (gden (A * Aᵀ) a) ∂ℙ
  conv_rhs => rw [this, setLIntegral_smul_measure, setLIntegral_map hs (by fun_prop) m, smul_eq_mul, ← lintegral_const_mul' _ _ (by simp)]
  --> ⊢ … = ∫⁻ (a : ι → ℝ) in (fun x => A *ᵥ x) ⁻¹' s, ENNReal.ofReal |A.det| * ENNReal.ofReal (gden (A * Aᵀ) (A *ᵥ a)) ∂ℙ
  congr! 2 with v
  --> v : ι → ℝ
  --> ⊢ ENNReal.ofReal (gden 1 v) = ENNReal.ofReal |A.det| * ENNReal.ofReal (gden (A * Aᵀ) (A *ᵥ v))
  rw [← ENNReal.ofReal_mul (by simp)]; congr 1
  --> ⊢ gden 1 v = |A.det| * gden (A * Aᵀ) (A *ᵥ v)
  have : A *ᵥ v ⬝ᵥ (A*Aᵀ)⁻¹ *ᵥ A *ᵥ v = v ⬝ᵥ v := by
    nth_rw 1 [← vecMul_transpose]; rw [← dotProduct_mulVec]; /-> ⊢ v ⬝ᵥ Aᵀ *ᵥ (A * Aᵀ)⁻¹ *ᵥ A *ᵥ v = v ⬝ᵥ v -/ simp [Matrix.mul_inv_rev, d]
  rw [gden, gden, this]; /-> ⊢ (√(det 1))⁻¹ * (√(2 * π))⁻¹ ^ Fintype.card ι * rexp (-(v ⬝ᵥ 1⁻¹ *ᵥ v) / 2) = |A.det| * ((√(A * Aᵀ).det)⁻¹ * (√(2 * π))⁻¹ ^ Fintype.card ι * rexp (-(v ⬝ᵥ v) / 2)) -/ simp [sqrt_mul_self_eq_abs, mul_assoc, d]
lemma gm_int (h : C.PosDef) (f : (ι → ℝ) → ℝ) : ∫ v, f v ∂gm C = ∫ v, gden C v*f v := by
  rw [gm_den h, integral_withDensity_eq_integral_toReal_smul (by fun_prop) (by simp)]; /-> ⊢ ∫ (x : ι → ℝ), (ENNReal.ofReal (gden C x)).toReal • f x ∂ℙ = ∫ (v : ι → ℝ), gden C v * f v -/ simp [(gden_pos h _).le]
lemma gm_ig (h : C.PosDef) (f : (ι → ℝ) → ℝ) : Integrable f (gm C) ↔ Integrable fun v => gden C v*f v := by
  rw [gm_den h, integrable_withDensity_iff_integrable_smul' (by fun_prop) (by simp)]; /-> ⊢ Integrable (fun x => (ENNReal.ofReal (gden C x)).toReal • f x) ℙ ↔ Integrable (fun v => gden C v * f v) ℙ -/ simp [(gden_pos h _).le]
lemma gm_HI (h : C.PosDef) {f a} : HI (gm C) f a ↔ HI volume (fun v => gden C v*f v) a := by rw [HI, HI, gm_int h, gm_ig h]
lemma HI.const {X : Type} [MeasurableSpace X] {μ : Measure X} [IsProbabilityMeasure μ] (c) : HI μ (fun _ => c) c := by simp [HI]
lemma tg_int {f : (ι → ℝ) → ℝ} (h : f.HasTemperateGrowth) : Integrable f (gm C) := by
  obtain ⟨k, c, b⟩ := h.2 0
  --> k : ℕ;  c : ℝ;  b : ∀ (x : ι → ℝ), ‖iteratedFDeriv ℝ 0 f x‖ ≤ c * (1 + ‖x‖) ^ k
  have := ((memLp_const (1:ℝ)).add (IsGaussian.memLp_id (gm C) k (by simp)).norm).integrable_norm_pow'
  --> this : Integrable (fun x => ‖((fun x => 1) + fun x => ‖id x‖) x‖ ^ k) (gm C)
  refine (this.const_mul c).mono' h.1.continuous.aestronglyMeasurable (ae_of_all _ fun x => ?_)
  --> x : ι → ℝ  ⊢ ‖f x‖ ≤ c * ‖((fun x => 1) + fun x => ‖id x‖) x‖ ^ k
  simpa [abs_of_nonneg, add_nonneg] using b x
lemma gden_d (h : C.PosDef) {γ : ℝ → ι → ℝ} {w} (d : ∀ i, HasDerivAt (γ · i) (w i) 0) :
    HasDerivAt (fun t => gden C (γ t)) (-(gden C (γ 0)*(w ⬝ᵥ C⁻¹ *ᵥ γ 0))) 0 := by
  have : HasDerivAt (fun t => γ t ⬝ᵥ C⁻¹ *ᵥ γ t) (w ⬝ᵥ C⁻¹ *ᵥ γ 0+γ 0 ⬝ᵥ C⁻¹ *ᵥ w) 0 :=
    (HasDerivAt.fun_sum fun i _ => (d i).fun_mul (HasDerivAt.fun_sum fun j _ => (d j).const_mul _)).congr_deriv sum_add_distrib
  refine ((this.fun_neg.div_const 2).exp.const_mul _).congr_deriv ?_
  --> ⊢ (√C.det)⁻¹ * (√(2 * π))⁻¹ ^ Fintype.card ι * (rexp (-(γ 0 ⬝ᵥ C⁻¹ *ᵥ γ 0) / 2) * (-(w ⬝ᵥ C⁻¹ *ᵥ γ 0 + γ 0 ⬝ᵥ C⁻¹ *ᵥ w) / 2)) = -(gden C (γ 0) * w ⬝ᵥ C⁻¹ *ᵥ γ 0)
  rw [dotProduct_mulVec _ _ w, ← mulVec_transpose, show C⁻¹ᵀ = C⁻¹ from h.inv.1, dotProduct_comm _ w, gden]; /-> ⊢ … * (rexp (-(γ 0 ⬝ᵥ C⁻¹ *ᵥ γ 0) / 2) * (-(w ⬝ᵥ C⁻¹ *ᵥ γ 0 + w ⬝ᵥ C⁻¹ *ᵥ γ 0) / 2)) = -((√C.det)⁻¹ * (√(2 * π))⁻¹ ^ Fintype.card ι * rexp (-(γ 0 ⬝ᵥ C⁻¹ *ᵥ γ 0) / 2) * w ⬝ᵥ C⁻¹ *ᵥ γ 0) -/ ring
lemma stein (h : C.PosDef) (a) {f g : (ι → ℝ) → ℝ} (hf : f.HasTemperateGrowth) (hg : Integrable g (gm C))
    (d : ∀ v, HasDerivAt (fun t : ℝ => f fun i => v i+t*C a i) (g v) 0) : ∫ v, v a*f v ∂gm C = ∫ v, g v ∂gm C := by
  have i := (gm_ig h _).1 (tg_int ((ContinuousLinearMap.proj (R := ℝ) a).hasTemperateGrowth.mul hf))
  --> i : Integrable (fun v => gden C v * (⇑(ContinuousLinearMap.proj a) * f) v) ℙ
  have := integral_bilinear_hasLineDerivAt_right_eq_neg_left_of_integrable (B := .mul ℝ ℝ) (f := gden C) (v := C a) (f' := fun v => -(gden C v*v a))
    (by simpa [mul_assoc] using i) ((gm_ig h _).1 hg) ((gm_ig h _).1 (tg_int hf)) (fun v _ => ?_) fun v _ => d v
  --> this : ∫ (x : ι → ℝ), ((ContinuousLinearMap.mul ℝ ℝ) (gden C x)) (g x) ∂ℙ = -∫ (x : ι → ℝ), ((ContinuousLinearMap.mul ℝ ℝ) (-(gden C x * x a))) (f x) ∂ℙ
  · simpa [gm_int h, integral_neg, mul_assoc] using this.symm
  --> v : ι → ℝ;  x✝ : v ∈ tsupport f  ⊢ HasLineDerivAt ℝ (gden C) (-(gden C v * v a)) v (C a)
  refine (gden_d h fun i => (hasDerivAt_mul_const (C a i)).const_add (v i)).congr_deriv ?_
  --> ⊢ -((gden C fun i => v i + 0 * C a i) * C a ⬝ᵥ C⁻¹ *ᵥ fun i => v i + 0 * C a i) = -(gden C v * v a)
  simp; left; change (C *ᵥ C⁻¹ *ᵥ v) a = _; /-> ⊢ (C *ᵥ C⁻¹ *ᵥ v) a = v a -/ simp [h.det_pos.ne']
def He (n : ℕ) (x : ℝ) : ℝ := (Polynomial.hermite n).aeval x
@[simp] lemma He0 (x) : He 0 x = 1 := by simp [He]
open Polynomial in
lemma herm_d (n : ℕ) : (hermite n).derivative = n*hermite (n-1) := by
  induction n with
  | zero => simp
  | succ n ih =>
    rw [hermite_succ]; simp only [ih, derivative_sub, derivative_mul]
    cases n <;> simp; ring
lemma He_s (n x) : He (n+1) x = x*He n x-n*He (n-1) x := by simp [He, herm_d]
lemma He_d (n x) : HasDerivAt (He n) (n*He (n-1) x) x := (Polynomial.hasDerivAt_aeval _ _).congr_deriv (by simp [herm_d, He])
lemma He_l (n x c) : HasDerivAt (fun t => He n (x+t*c)) (n*He (n-1) x*c) 0 :=
  (He_d n x).comp_of_eq 0 ((hasDerivAt_mul_const c).const_add x) (by simp)
lemma ev_tg (a) : (fun v : ι → ℝ => v a).HasTemperateGrowth := (ContinuousLinearMap.proj (R := ℝ) (φ := fun _ : ι => ℝ) a).hasTemperateGrowth
lemma He_tg (n a) : (fun v : ι → ℝ => He n (v a)).HasTemperateGrowth := by
  simp only [He, Polynomial.aeval_eq_sum_range, zsmul_eq_mul]
  --> ⊢ Function.HasTemperateGrowth fun v => ∑ x ∈ range ((Polynomial.hermite n).natDegree + 1), ↑((Polynomial.hermite n).coeff x) * v a ^ x
  exact .sum fun i _ => (Function.HasTemperateGrowth.const _).mul ((ev_tg a).pow i)
@[fun_prop] lemma He_cont (n) : Continuous (He n) := Polynomial.continuous_aeval _
lemma He_orth (m n) : HI g1 (fun x => He m x*He n x) (if m = n then m.factorial else 0) := by
  let μ := gm (1 : Matrix Unit Unit ℝ)
  let O (m n) := ∫ v, He m (v ())*He n (v ()) ∂μ
  have i (m n) : HI μ (fun v => He m (v ())*He n (v ())) (O m n) := ⟨tg_int ((He_tg _ _).mul (He_tg _ _)), rfl⟩
  have r (m n) : O (m+1) n = n*O m (n-1) := by
    have j := ((i (m-1) n).mul m).add ((i m (n-1)).mul n)
    --> j : HI μ (fun t => ↑m * (He (m - 1) (t ()) * He n (t ())) + ↑n * (He m (t ()) * He (n - 1) (t ()))) (↑m * O (m - 1) n + ↑n * O m (n - 1))
    have := (stein .one () ((He_tg m ()).mul (He_tg n ())) j.1 fun v => ((He_l _ _ _).mul (He_l _ _ _)).congr_deriv (by simp; ring)).trans j.2
    --> this : ∫ (v : Unit → ℝ), v () * ((fun v => He m (v ())) * fun v => He n (v ())) v ∂gm 1 = ↑m * O (m - 1) n + ↑n * O m (n - 1)
    rw [(((i (m+1) n).add ((i (m-1) n).mul m)).cg (fun _ => by simp [He_s]; ring) rfl).2] at this
    --> this : O (m + 1) n + ↑m * O (m - 1) n = ↑m * O (m - 1) n + ↑n * O m (n - 1)
    linarith
  refine ((i m n).mp (by unfold μ; rw [gm_one]; exact (measurePreserving_funUnique g1 Unit).symm _ : MeasurePreserving (fun x _ => x) g1 μ)).cg (fun _ => rfl) ?_
  --> ⊢ O m n = if m = n then ↑m.factorial else 0
  induction m generalizing n with
  --> ⊢ O 0 n = if 0 = n then ↑(Nat.factorial 0) else 0
  | zero => cases n; simp [O]; /-> ⊢ O 0 (n✝ + 1) = if 0 = n✝ + 1 then ↑(Nat.factorial 0) else 0 -/ simpa [O] using r _ 0
  --> ih : ∀ (n : ℕ), O m n = if m = n then ↑m.factorial else 0
  --> ⊢ O (m + 1) n = if m + 1 = n then ↑(m + 1).factorial else 0
  | succ m ih => cases n <;> simp [r, ih, Nat.factorial_succ]; /-> ⊢ (if m = n✝ then (↑n✝ + 1) * ↑m.factorial else 0) = if m = n✝ then (↑m + 1) * ↑m.factorial else 0 -/ split_ifs with h <;> simp [h]
abbrev R4 := Fin 4 → ℝ
abbrev M2 := ℕ → ℕ → ℝ
def C4 (r : M2) : Matrix (Fin 4) (Fin 4) ℝ := !![1,0,r 0 0,r 0 1;0,1,r 1 0,r 1 1;r 0 0,r 1 0,1,0;r 0 1,r 1 1,0,1]
def fro (r : M2) := r 0 0^2+r 0 1^2+r 1 0^2+r 1 1^2
def dt4 (r : M2) := 1-fro r+(r 0 0*r 1 1-r 0 1*r 1 0)^2
lemma C4_det (r) : (C4 r).det = dt4 r := by simp [C4, det_succ_row_zero, Fin.sum_univ_succ, Fin.succAbove, dt4, fro]; /-> ⊢ 1 + (-(r 1 0 * r 1 0) + -(r 1 1 * r 1 1)) + (r 0 0 * (-r 0 0 + r 1 1 * (r 0 0 * r 1 1 + -(r 1 0 * r 0 1))) + (-1) ^ 3 * r 0 1 * (r 0 1 + r 1 0 * (r 0 0 * r 1 1 + -(r 1 0 * r 0 1)))) = 1 - (r 0 0 ^ 2 + r 0 1 ^ 2 + r 1 0 ^ 2 + r 1 1 ^ 2) + (r 0 0 * r 1 1 - r 0 1 * r 1 0) ^ 2 -/ ring
lemma C4_zero : C4 0 = 1 := by ext i j; /-> i j : Fin 4  ⊢ C4 0 i j = 1 i j -/ fin_cases i <;> fin_cases j <;> rfl
lemma C4_bd {r} (h : fro r ≤ 1/9) (v : R4) : 2/3*(v ⬝ᵥ v) ≤ v ⬝ᵥ C4 r *ᵥ v ∧ v ⬝ᵥ C4 r *ᵥ v ≤ 4/3*(v ⬝ᵥ v) := by
  have a (s : ℝ) : 0 ≤ (v 0+s*(r 0 0*v 2+r 0 1*v 3))^2+(v 1+s*(r 1 0*v 2+r 1 1*v 3))^2+9*(r 0 0*v 3-r 0 1*v 2)^2+9*(r 1 0*v 3-r 1 1*v 2)^2 := by positivity
  simp [C4, dotProduct, mulVec, Fin.sum_univ_four]; unfold fro at h
  --> h : r 0 0 ^ 2 + r 0 1 ^ 2 + r 1 0 ^ 2 + r 1 1 ^ 2 ≤ 1 / 9  ⊢ (long)
  exact ⟨by linear_combination a 3/3+3*(v 2^2+v 3^2)*h, by linear_combination a (-3)/3+3*(v 2^2+v 3^2)*h⟩
lemma C4_pd {r} (h : fro r ≤ 1/9) : (C4 r).PosDef :=
  .of_dotProduct_mulVec_pos (by ext i j; fin_cases i <;> fin_cases j <;> rfl) fun v hv =>
    (mul_pos (by norm_num) (dotProduct_star_self_pos_iff.2 hv)).trans_le (C4_bd h v).1
def HH (a b c d : ℕ) (v : R4) := He a (v 0)*He b (v 1)*He c (v 2)*He d (v 3)
lemma HH_tg (a b c d) : (HH a b c d).HasTemperateGrowth := (((He_tg _ _).mul (He_tg _ _)).mul (He_tg _ _)).mul (He_tg _ _)
def HM (r a b c d) := ∫ v, HH a b c d v ∂gm (C4 r)
lemma HM_HI (r a b c d) : HI (gm (C4 r)) (HH a b c d) (HM r a b c d) := ⟨tg_int (HH_tg ..), rfl⟩
lemma HM_rec {r} (h : fro r ≤ 1/9) (a b c d) : HM r a b c d =
    if 0 < a then r 0 0*c*HM r (a-1) b (c-1) d+r 0 1*d*HM r (a-1) b c (d-1)
    else if 0 < b then r 1 0*c*HM r a (b-1) (c-1) d+r 1 1*d*HM r a (b-1) c (d-1) else if c+d = 0 then 1 else 0 := by
  have I := HM_HI r
  --> I : ∀ (a b c d : ℕ), HI (gm (C4 r)) (HH a b c d) (HM r a b c d)
  have s (i) (a b c d : ℕ) {g x} (k : HI (gm (C4 r)) g x) (e : ∀ v, g v = v i*HH a b c d v) :
      x = C4 r i 0*a*HM r (a-1) b c d+C4 r i 1*b*HM r a (b-1) c d+C4 r i 2*c*HM r a b (c-1) d+C4 r i 3*d*HM r a b c (d-1) := by
    have j := ((((I (a-1) b c d).mul (C4 r i 0*a)).add ((I a (b-1) c d).mul (C4 r i 1*b))).add ((I a b (c-1) d).mul (C4 r i 2*c))).add ((I a b c (d-1)).mul (C4 r i 3*d))
    --> j : HI (gm (C4 r)) (fun t => C4 r i 0 * ↑a * HH (a - 1) b c d t + C4 r i 1 * ↑b * HH a (b - 1) c d t + C4 r i 2 * ↑c * HH a b (c - 1) d t + C4 r i 3 * ↑d * HH a b c (d - 1) t) (C4 r i 0 * ↑a * HM r (a - 1) b c d + C4 r i 1 * ↑b * HM r a (b - 1) c d + C4 r i 2 * ↑c * HM r a b (c - 1) d + C4 r i 3 * ↑d * HM r a b c (d - 1))
    rw [← (k.cg e rfl).2, ← j.2]
    --> ⊢ ∫ (t : Fin 4 → ℝ), (fun t => t i * HH a b c d t) t ∂gm (C4 r) = ∫ (t : Fin 4 → ℝ), (fun t => C4 r i 0 * ↑a * HH (a - 1) b c d t + C4 r i 1 * ↑b * HH a (b - 1) c d t + C4 r i 2 * ↑c * HH a b (c - 1) d t + C4 r i 3 * ↑d * HH a b c (d - 1) t) t ∂gm (C4 r)
    exact stein (C4_pd h) i (HH_tg ..) j.1 fun v => ((((He_l _ _ _).mul (He_l _ _ _)).mul (He_l _ _ _)).mul (He_l _ _ _)).congr_deriv (by simp [HH]; /-> v : Fin 4 → ℝ  ⊢ (long) -/ ring)
  rcases a with _ | a; rcases b with _ | b; rcases c with _ | c; rcases d with _ | d
  --> ⊢ HM r 0 0 0 0 = if 0 < 0 then r 0 0 * ↑0 * HM r (0 - 1) 0 (0 - 1) 0 + r 0 1 * ↑0 * HM r (0 - 1) 0 0 (0 - 1) else if 0 < 0 then r 1 0 * ↑0 * HM r 0 (0 - 1) (0 - 1) 0 + r 1 1 * ↑0 * HM r 0 (0 - 1) 0 (0 - 1) else if 0 + 0 = 0 then 1 else 0
  · simp [HM, HH]
  --> ⊢ HM r 0 0 0 (d + 1) = if 0 < 0 then r 0 0 * ↑0 * HM r (0 - 1) 0 (0 - 1) (d + 1) + r 0 1 * ↑(d + 1) * HM r (0 - 1) 0 0 (d + 1 - 1) else if 0 < 0 then r 1 0 * ↑0 * HM r 0 (0 - 1) (0 - 1) (d + 1) + r 1 1 * ↑(d + 1) * HM r 0 (0 - 1) 0 (d + 1 - 1) else if 0 + (d + 1) = 0 then 1 else 0
  on_goal 1 => have := s 3 0 0 0 d ((I 0 0 0 (d+1)).add ((I 0 0 0 (d-1)).mul d))
  on_goal 2 => have := s 2 0 0 c d ((I 0 0 (c+1) d).add ((I 0 0 (c-1) d).mul c))
  on_goal 3 => have := s 1 0 b c d ((I 0 (b+1) c d).add ((I 0 (b-1) c d).mul b))
  on_goal 4 => have := s 0 a b c d ((I (a+1) b c d).add ((I (a-1) b c d).mul a))
  --> this : (∀ (v : Fin 4 → ℝ), HH 0 0 0 (d + 1) v + ↑d * HH 0 0 0 (d - 1) v = v 3 * HH 0 0 0 d v) → HM r 0 0 0 (d + 1) + ↑d * HM r 0 0 0 (d - 1) = C4 r 3 0 * ↑0 * HM r (0 - 1) 0 0 d + C4 r 3 1 * ↑0 * HM r 0 (0 - 1) 0 d + C4 r 3 2 * ↑0 * HM r 0 0 (0 - 1) d + C4 r 3 3 * ↑d * HM r 0 0 0 (d - 1)
  all_goals
    have := this fun v => by simp only [HH, He_s]; ring
    simp [C4] at this ⊢; linarith
lemma HI.prod4 {f g h k a b c d} (A : HI g1 f a) (B : HI g1 g b) (C : HI g1 h c) (D : HI g1 k d) :
    HI (gm 1) (fun v : R4 => f (v 0)*g (v 1)*h (v 2)*k (v 3)) (a*b*c*d) := by
  rw [gm_one]
  --> ⊢ HI (Measure.pi fun x => g1) (fun v => f (v 0) * g (v 1) * h (v 2) * k (v 3)) (a * b * c * d)
  refine HI.cg ⟨Integrable.fintype_prod (f := ![f,g,h,k]) fun i => ?_, integral_fintype_prod_eq_prod _⟩ (by simp [Fin.prod_univ_four]) (by simp [Fin.prod_univ_four, A.2, B.2, C.2, D.2])
  --> i : Fin (Nat.succ 0).succ.succ.succ  ⊢ Integrable (![f, g, h, k] i) g1
  fin_cases i; /-> ⊢ Integrable (![f, g, h, k] ((fun i => i) ⟨0, ⋯⟩)) g1 -/ exacts [A.1, B.1, C.1, D.1]
lemma chi2 {D} (h : C.PosDef) (k : D.PosDef) (e : C+D = 1+1) (d : D.det = C.det) : HI (gm 1) (fun v => (gden C v/gden 1 v)^2) (1/C.det) := by
  have c0 := h.det_pos
  --> c0 : 0 < C.det
  have u : IsUnit C.det := c0.ne'.isUnit
  have e1 : C⁻¹*D = C⁻¹+C⁻¹-1 := by simp [eq_sub_of_add_eq' e, mul_sub, mul_add, nonsing_inv_mul _ u]
  have p : (C⁻¹*D).PosDef := by
    convert (k.add_posSemidef (h.inv.posSemidef.mul_mul_conjTranspose_same D)).smul (half_pos (one_pos (α := ℝ))) using 1
    --> ⊢ C⁻¹ * D = (1 / 2) • (D + D * C⁻¹ * Dᴴ)
    rw [k.1, mul_assoc]; nth_rw 3 [eq_sub_of_add_eq' e]
    --> ⊢ C⁻¹ * D = (1 / 2) • (D + (1 + 1 - C) * (C⁻¹ * D))
    simp only [sub_mul, add_mul, one_mul, mul_nonsing_inv_cancel_left _ _ u]; /-> ⊢ C⁻¹ * D = (1 / 2) • (D + (C⁻¹ * D + C⁻¹ * D - D)) -/ module
  refine (gm_HI .one).2 (((gm_HI p.inv).1 (HI.const (1/C.det))).cg (fun v => ?_) rfl)
  --> v : ι → ℝ  ⊢ gden (C⁻¹ * D)⁻¹ v * (1 / C.det) = gden 1 v * (gden C v / gden 1 v) ^ 2
  have : (C⁻¹*D)⁻¹.det = 1 := by simp [d, c0.ne']
  simp only [gden, this, nonsing_inv_nonsing_inv _ p.det_pos.ne'.isUnit]
  --> ⊢ (√1)⁻¹ * (√(2 * π))⁻¹ ^ Fintype.card ι * rexp (-(v ⬝ᵥ (C⁻¹ * D) *ᵥ v) / 2) * (1 / C.det) = (√(det 1))⁻¹ * (√(2 * π))⁻¹ ^ Fintype.card ι * rexp (-(v ⬝ᵥ 1⁻¹ *ᵥ v) / 2) * ((√C.det)⁻¹ * (√(2 * π))⁻¹ ^ Fintype.card ι * rexp (-(v ⬝ᵥ C⁻¹ *ᵥ v) / 2) / ((√(det 1))⁻¹ * (√(2 * π))⁻¹ ^ Fintype.card ι * rexp (-(v ⬝ᵥ 1⁻¹ *ᵥ v) / 2))) ^ 2
  rw [show -(v ⬝ᵥ (C⁻¹*D) *ᵥ v)/2 = -(v ⬝ᵥ C⁻¹ *ᵥ v)/2+-(v ⬝ᵥ C⁻¹ *ᵥ v)/2- -(v ⬝ᵥ (1 : Matrix ι ι ℝ)⁻¹ *ᵥ v)/2 by simp [e1, sub_mulVec, add_mulVec]; /-> ⊢ (v ⬝ᵥ v - (v ⬝ᵥ C⁻¹ *ᵥ v + v ⬝ᵥ C⁻¹ *ᵥ v)) / 2 = -(v ⬝ᵥ C⁻¹ *ᵥ v) - -(v ⬝ᵥ v) / 2 -/ ring,
    exp_sub, exp_add, det_one, sqrt_one]
  --> ⊢ 1⁻¹ * (√(2 * π))⁻¹ ^ Fintype.card ι * (rexp (-(v ⬝ᵥ C⁻¹ *ᵥ v) / 2) * rexp (-(v ⬝ᵥ C⁻¹ *ᵥ v) / 2) / rexp (-(v ⬝ᵥ 1⁻¹ *ᵥ v) / 2)) * (1 / C.det) = 1⁻¹ * (√(2 * π))⁻¹ ^ Fintype.card ι * rexp (-(v ⬝ᵥ 1⁻¹ *ᵥ v) / 2) * (… / (1⁻¹ * (√(2 * π))⁻¹ ^ Fintype.card ι * rexp (-(v ⬝ᵥ 1⁻¹ *ᵥ v) / 2))) ^ 2
  field_simp; /-> ⊢ √C.det ^ 2 = C.det -/ exact sq_sqrt c0.le
lemma bessel {X A : Type} [DecidableEq A] [MeasurableSpace X] {μ : Measure X} [IsProbabilityMeasure μ] (S : Finset A) {r f : X → ℝ} {H : A → X → ℝ} {n c x : A → ℝ} {q y M}
    (n0 : ∀ a, n a ≠ 0) (h1 : ∀ a b, HI μ (fun v => H a v*H b v) (if a = b then n a else 0)) (h2 : ∀ a, HI μ (fun v => r v*H a v) (c a))
    (h3 : HI μ (fun v => r v^2) q) (h4 : ∀ a, HI μ (fun v => f v*H a v) (x a)) (h5 : HI μ (fun v => r v*f v) y) (M0 : 0 ≤ M) (hM : ∀ v, |f v| ≤ M) :
    y ≤ ∑ a ∈ S, c a/n a*x a+M*√(q-∑ a ∈ S, c a/n a*c a) := by
  have a : HI μ (fun v => (r v-∑ a ∈ S, c a/n a*H a v)^2) (q-∑ a ∈ S, c a/n a*c a) := by
    refine (h3.add (HI.sum S fun a _ => ((HI.sum S fun b _ => (h1 a b).mul (c b/n b)).sub ((h2 a).mul 2)).mul (c a/n a))).cg (fun v => ?_) ?_
    --> v : X
    --> ⊢ r v ^ 2 + ∑ i ∈ S, c i / n i * (∑ i_1 ∈ S, c i_1 / n i_1 * (H i v * H i_1 v) - 2 * (r v * H i v)) = …
    · simp only [mul_left_comm _ (H _ v) (H _ v), ← mul_sum]
      --> ⊢ r v ^ 2 + ∑ x ∈ S, c x / n x * (H x v * ∑ i ∈ S, c i / n i * H i v - 2 * (r v * H x v)) = …
      generalize hs : ∑ a ∈ S, c a/n a*H a v = s
      --> s : ℝ;  hs : ∑ a ∈ S, c a / n a * H a v = s
      --> ⊢ r v ^ 2 + ∑ x ∈ S, c x / n x * (H x v * s - 2 * (r v * H x v)) = (r v - s) ^ 2
      rw [show (r v-s)^2 = r v^2+(∑ a ∈ S, c a/n a*H a v)*(s-2*r v) by rw [hs]; ring]; congr 1; sums; /-> x✝¹ : A;  x✝ : x✝¹ ∈ S  ⊢ c x✝¹ / n x✝¹ * (H x✝¹ v * s - 2 * (r v * H x✝¹ v)) = c x✝¹ / n x✝¹ * H x✝¹ v * (s - 2 * r v) -/ ring
    --> ⊢ q + ∑ i ∈ S, c i / n i * ((∑ i_1 ∈ S, c i_1 / n i_1 * if i = i_1 then n i else 0) - 2 * c i) = q - ∑ a ∈ S, c a / n a * c a
    · rw [sub_eq_add_neg]; congr 1; rw [← sum_neg_distrib]; /-> ⊢ … = ∑ x ∈ S, -(c x / n x * c x) -/ exact sum_congr rfl fun a ha => by simp [ha, n0]; /-> a : A;  ha : a ∈ S  ⊢ c a / n a * (c a - 2 * c a) = -(c a / n a * c a) -/ ring
  have b : HI μ (fun v => f v*(r v-∑ a ∈ S, c a/n a*H a v)) (y-∑ a ∈ S, c a/n a*x a) :=
    (h5.sub (HI.sum S fun a _ => (h4 a).mul (c a/n a))).cg (fun v => by simp only [mul_left_comm _ (f v), ← mul_sum]; ring) rfl
  rw [← sub_le_iff_le_add']
  --> ⊢ y - ∑ a ∈ S, c a / n a * x a ≤ M * √(q - ∑ a ∈ S, c a / n a * c a)
  generalize q-_ = Q at a; generalize y-_ = Y at b
  --> Q : ℝ;  a : HI μ (fun v => (r v - ∑ a ∈ S, c a / n a * H a v) ^ 2) Q;  Y : ℝ
  --> b : HI μ (fun v => f v * (r v - ∑ a ∈ S, c a / n a * H a v)) Y  ⊢ Y ≤ M * √Q
  have := discrim_le_zero (a := Q) (b := 2*Y) (c := M^2) fun t => by
    --> t : ℝ  ⊢ 0 ≤ Q * (t * t) + 2 * Y * t + M ^ 2
    refine (integral_nonneg fun v => ?_).trans_eq ((((a.mul (t^2)).add (b.mul (2*t))).add (HI.const (M^2))).2.trans (by ring))
    --> v : X
    --> ⊢ 0 v ≤ t ^ 2 * (r v - ∑ a ∈ S, c a / n a * H a v) ^ 2 + 2 * t * (f v * (r v - ∑ a ∈ S, c a / n a * H a v)) + M ^ 2
    dsimp; generalize r v-_ = z; grw [← hM v, sq_abs]; /-> z : ℝ  ⊢ 0 ≤ t ^ 2 * z ^ 2 + 2 * t * (f v * z) + f v ^ 2 -/ linarith [sq_nonneg (t*z+f v)]
  --> this : discrim Q (2 * Y) (M ^ 2) ≤ 0
  rw [← sqrt_sq M0, ← sqrt_mul (sq_nonneg _)]
  --> ⊢ Y ≤ √(M ^ 2 * Q)
  exact le_sqrt_of_sq_le (by unfold discrim at this; /-> this : (2 * Y) ^ 2 - 4 * Q * M ^ 2 ≤ 0  ⊢ Y ^ 2 ≤ M ^ 2 * Q -/ linarith)
def nf (a b c d : ℕ) : ℝ := a.factorial*b.factorial*c.factorial*d.factorial
lemma mehler {r f M} {x : ℕ → ℕ → ℕ → ℕ → ℝ} (h : fro r ≤ 1/9) (S : Finset ℕ) (i : Integrable f (gm (C4 r))) (hM : ∀ v, |f v| ≤ M)
    (hx : ∀ a b c d, HI (gm 1) (fun v => f v*HH a b c d v) (x a b c d)) :
    ∫ v, f v ∂gm (C4 r) ≤ ∑ b ∈ S, ∑ d ∈ S, ∑ a ∈ S, ∑ c ∈ S, HM r a b c d/nf a b c d*x a b c d
      +M*√(1/dt4 r-∑ b ∈ S, ∑ d ∈ S, ∑ a ∈ S, ∑ c ∈ S, HM r a b c d/nf a b c d*HM r a b c d) := by
  have t {f x} (k : HI (gm (C4 r)) f x) : HI (gm 1) (fun v => gden (C4 r) v/gden 1 v*f v) x :=
    (gm_HI .one).2 (((gm_HI (C4_pd h)).1 k).cg (fun v => by have := gden_pos .one v; field_simp) rfl)
  have := bessel (S ×ˢ S ×ˢ S ×ˢ S) (H := fun (b,d,a,c) => HH a b c d) (n := fun (b,d,a,c) => nf a b c d) (c := fun (b,d,a,c) => HM r a b c d) (x := fun (b,d,a,c) => x a b c d)
    (fun _ => by dsimp [nf]; positivity) (fun (b,d,a,c) (b',d',a',c') => (HI.prod4 (He_orth a a') (He_orth b b') (He_orth c c') (He_orth d d')).cg (fun _ => by dsimp [HH]; /-> x✝² x✝¹ : ℕ × ℕ × ℕ × ℕ;  b d a c b' d' a' c' : ℕ;  x✝ : Fin 4 → ℝ  ⊢ He a (x✝ 0) * He a' (x✝ 0) * (He b (x✝ 1) * He b' (x✝ 1)) * (He c (x✝ 2) * He c' (x✝ 2)) * (He d (x✝ 3) * He d' (x✝ 3)) = He a (x✝ 0) * He b (x✝ 1) * He c (x✝ 2) * He d (x✝ 3) * (He a' (x✝ 0) * He b' (x✝ 1) * He c' (x✝ 2) * He d' (x✝ 3)) -/ ring)
      (by simp only [nf, Prod.mk.injEq, ite_and]; split_ifs <;> simp)) (fun _ => t (HM_HI ..))
    (chi2 (C4_pd h) (C4_pd (r := -r) (by simpa [fro] using h)) (by ext i j; fin_cases i <;> fin_cases j <;> simp [C4]) (by simp [C4_det, dt4, fro]))
    (fun _ => hx ..) (t ⟨i, rfl⟩) ((abs_nonneg _).trans (hM 0)) hM
  --> this : ∫ (t : Fin 4 → ℝ), f t ∂gm (C4 r) ≤ (∑ a ∈ S ×ˢ S ×ˢ S ×ˢ S, ((match a with | (b, d, a, c) => HM r a b c d) / match a with | (b, d, a, c) => nf a b c d) * match a with | (b, d, a, c) => x a b c d) + M * √(1 / (C4 r).det - ∑ a ∈ S ×ˢ S ×ˢ S ×ˢ S, ((match a with | (b, d, a, c) => HM r a b c d) / match a with | (b, d, a, c) => nf a b c d) * match a with | (b, d, a, c) => HM r a b c d)
  simpa only [sum_product, C4_det] using this
end WC
end

/-! ## The trial state, its kinetic energy and antisymmetrisation -/
set_option maxHeartbeats 1000000
open MeasureTheory Filter Topology Real Finset
noncomputable section
namespace WC
open Matrix
/-- An increasing diffeomorphism `t` from `(-1,1)` to `ℝ`, with its derivatives and its inverse `s`. -/
structure Ax where
  (t t1 t2 s : ℝ → ℝ)
  d1 : ∀ u, |u| < 1 → HasDerivAt t (t1 u) u
  d2 : ∀ u, |u| < 1 → HasDerivAt t1 (t2 u) u
  sm : ∀ u, |u| < 1 → ContDiffAt ℝ (⊤:ℕ∞) t u ∧ ContDiffAt ℝ (⊤:ℕ∞) t1 u
  pos : ∀ u, |u| < 1 → 0 < t1 u
  cont : Continuous s
  lt : ∀ v, |s v| < 1
  ts : ∀ v, t (s v) = v
  st : ∀ u, |u| < 1 → s (t u) = u
@[fun_prop] lemma Ax.s_cont (A : Ax) : Continuous A.s := A.cont
section
variable {ι : Type} [Fintype ι] [DecidableEq ι] {C : Matrix ι ι ℝ} (A : ι → Ax)
def Bx (ι : Type) := {u : ι → ℝ | ∀ a, |u a| < 1}
lemma Bx_eq : Bx ι = Metric.ball 0 1 := by ext; /-> x✝ : ι → ℝ  ⊢ x✝ ∈ Bx ι ↔ x✝ ∈ Metric.ball 0 1 -/ simp [Bx, pi_norm_lt_iff]
lemma Bx_open : IsOpen (Bx ι) := by rw [Bx_eq]; /-> ⊢ IsOpen (Metric.ball 0 1) -/ exact Metric.isOpen_ball
def Tm (u : ι → ℝ) (a) := (A a).t (u a)
def Sm (u : ι → ℝ) (a) := (A a).s (u a)
lemma Sm_mem (v) : Sm A v ∈ Bx ι := fun _ => Ax.lt ..
@[simp] lemma TS (v) : Tm A (Sm A v) = v := funext fun _ => Ax.ts ..
lemma ST {u} (h : u ∈ Bx ι) : Sm A (Tm A u) = u := funext fun a => Ax.st _ _ (h a)
@[fun_prop] lemma Sm_cont : Continuous (Sm A) := by unfold Sm; /-> ⊢ Continuous fun u a => (A a).s (u a) -/ fun_prop
def uden (C) (u : ι → ℝ) := gden C (Tm A u)*∏ a, (A a).t1 (u a)
lemma uden_pos (h : C.PosDef) {u} (k : u ∈ Bx ι) : 0 < uden A C u := mul_pos (gden_pos h _) (prod_pos fun a _ => Ax.pos _ _ (k a))
lemma cov (h : C.PosDef) (f : (ι → ℝ) → ℝ) : (∫ v, f (Sm A v) ∂gm C = ∫ u in Bx ι, uden A C u*f u) ∧
    (Integrable (fun v => f (Sm A v)) (gm C) ↔ IntegrableOn (fun u => uden A C u*f u) (Bx ι)) := by
  let D (u : ι → ℝ) : (ι → ℝ) →L[ℝ] ι → ℝ := .pi fun a => (A a).t1 (u a)•(.proj a : (ι → ℝ) →L[ℝ] ℝ)
  have d (u) (k : u ∈ Bx ι) : HasFDerivWithinAt (Tm A) (D u) (Bx ι) u :=
    (hasFDerivAt_pi.2 fun a => ((A a).d1 _ (k a)).comp_hasFDerivAt u (hasFDerivAt_apply a u)).hasFDerivWithinAt
  have i : (Bx ι).InjOn (Tm A) := Set.LeftInvOn.injOn fun _ => ST A
  have s : Tm A '' Bx ι = .univ := Set.eq_univ_of_forall fun v => ⟨_, Sm_mem A v, TS A v⟩
  have m := (Bx_open (ι := ι)).measurableSet
  --> m : MeasurableSet (Bx ι)
  have e (u) (k : u ∈ Bx ι) : |(D u).det| • (gden C (Tm A u)*f (Sm A (Tm A u))) = uden A C u*f u := by
    have : (D u).toLinearMap = toLin' (diagonal fun a => (A a).t1 (u a)) := LinearMap.ext fun _ => by ext; /-> x✝ : ι  ⊢ ↑(D u) x✝¹ x✝ = (toLin' (diagonal fun a => (A a).t1 (u a))) x✝¹ x✝ -/ simp [D, mulVec_diagonal]
    rw [ContinuousLinearMap.det, this, LinearMap.det_toLin', det_diagonal, abs_of_pos (prod_pos fun a _ => Ax.pos _ _ (k a)), ST A k, uden, smul_eq_mul]; /-> ⊢ (∏ i, (A i).t1 (u i)) * (gden C (Tm A u) * f u) = (gden C (Tm A u) * ∏ a, (A a).t1 (u a)) * f u -/ ring
  rw [gm_int h, gm_ig h, ← integrableOn_univ, ← setIntegral_univ, ← s, integral_image_eq_integral_abs_det_fderiv_smul _ m d i,
    integrableOn_image_iff_integrableOn_abs_det_fderiv_smul _ m d i]
  --> ⊢ ∫ (x : ι → ℝ) in Bx ι, |(D x).det| • (gden C (Tm A x) * f (Sm A (Tm A x))) ∂volume = … ∧ (IntegrableOn (fun x => |(D x).det| • (gden C (Tm A x) * f (Sm A (Tm A x)))) (Bx ι) volume ↔ …)
  exact ⟨setIntegral_congr_fun m e, integrableOn_congr_fun e m⟩
def Ax.J (A : Ax) (v) := A.t1 (A.s v)
def Ax.B (A : Ax) (v) := A.t2 (A.s v)/A.J v-A.J v*v
def YY (C : Matrix ι ι ℝ) (a) (v : ι → ℝ) := (A a).B (v a)-(A a).J (v a)*((C⁻¹ *ᵥ v) a-v a)
lemma wave (h : C.PosDef) {c : SF (ι → ℝ)} (hc : CS c) : ∃ f : SF (ι → ℝ), CS f ∧ tsupport f ⊆ Bx ι ∧
    (∀ V : (ι → ℝ) → ℝ, ∫ u, V u*f u^2 = ∫ v, V (Sm A v)*c v^2 ∂gm C) ∧
    ∀ a, ∫ u, dd (Pi.single a 1) f u^2 = ∫ v, (c v*YY A C a v/2+dd (Pi.single a 1) c v*(A a).J (v a))^2 ∂gm C := by
  let g (u) := c (Tm A u)*√(uden A C u)
  let f := (Bx ι).indicator g
  have K := IsCompact.image hc (Sm_cont A)
  --> K : IsCompact (Sm A '' tsupport ⇑c)
  have s1 : tsupport f ⊆ Sm A '' tsupport c := closure_minimal (fun u hu => by
    --> u : ι → ℝ;  hu : u ∈ Function.support f  ⊢ u ∈ Sm A '' tsupport ⇑c
    rw [Set.support_indicator] at hu; exact ⟨_, subset_tsupport _ (left_ne_zero_of_mul hu.2), ST A hu.1⟩) K.isClosed
  have s2 : tsupport f ⊆ Bx ι := s1.trans (Set.image_subset_iff.2 fun v _ => Sm_mem A v)
  have e {u} (k : u ∈ Bx ι) : f =ᶠ[𝓝 u] g := eventually_of_mem (Bx_open.mem_nhds k) fun _ k => Set.indicator_of_mem k _
  have sm : ContDiff ℝ (⊤:ℕ∞) f := contDiff_iff_contDiffAt.2 fun u => by
    --> u : ι → ℝ  ⊢ ContDiffAt ℝ (↑⊤) f u
    by_cases k : u ∈ tsupport f
    swap
    --> k : u ∉ tsupport f
    · exact contDiffAt_const.congr_of_eventuallyEq (notMem_tsupport_iff_eventuallyEq.1 k)
    --> k : u ∈ tsupport f
    have k := s2 k
    --> k : u ∈ Bx ι
    have t : ContDiffAt ℝ (⊤:ℕ∞) (Tm A) u := contDiffAt_pi.2 fun a => ((A a).sm _ (k a)).1.comp u (contDiffAt_apply ℝ ℝ a u)
    have : ContDiff ℝ (⊤:ℕ∞) (gden C) := by unfold gden mulVec dotProduct; /-> ⊢ ContDiff ℝ ↑⊤ fun v => (√C.det)⁻¹ * (√(2 * π))⁻¹ ^ Fintype.card ι * rexp ((-∑ i, v i * (fun x => have i := x; ∑ i_1, (fun j => C⁻¹ i j) i_1 * v i_1) i) / 2) -/ fun_prop
    exact ((c.sm.comp_contDiffAt u t).mul (((this.comp_contDiffAt u t).mul (contDiffAt_prod (t := univ) fun a _ =>
      ((A a).sm _ (k a)).2.comp u (contDiffAt_apply ℝ ℝ a u))).sqrt (uden_pos A h k).ne')).congr_of_eventuallyEq (e k)
  have I (F G : (ι → ℝ) → ℝ) (a : ∀ u ∉ tsupport f, F u = 0) (b : ∀ u ∈ Bx ι, F u = uden A C u*G (Tm A u)) : ∫ u, F u = ∫ v, G v ∂gm C := by
    rw [← setIntegral_eq_integral_of_forall_compl_eq_zero fun u k => a u (mt (@s2 u) k), setIntegral_congr_fun Bx_open.measurableSet b, ← (cov A h _).1]; /-> ⊢ ∫ (v : ι → ℝ), G (Tm A (Sm A v)) ∂gm C = ∫ (v : ι → ℝ), G v ∂gm C -/ simp
  refine ⟨sf f sm, K.of_isClosed_subset isClosed_closure s1, s2, fun V => I _ _ (fun u k => by simp [image_eq_zero_of_notMem_tsupport k]) fun u k => ?_,
    fun a => I _ _ (fun u k => by simp [dd_eq (f := sf f sm) (.of_notMem_tsupport ℝ k)]) fun u k => ?_⟩
  --> V : (ι → ℝ) → ℝ;  u : ι → ℝ;  k : u ∈ Bx ι
  --> ⊢ V u * (sf f sm) u ^ 2 = uden A C u * (V (Sm A (Tm A u)) * c (Tm A u) ^ 2)
  · simp only [sf_ap, (e k).eq_of_nhds, g, ST A k, mul_pow, sq_sqrt (uden_pos A h k).le]; /-> ⊢ V u * (c (Tm A u) ^ 2 * uden A C u) = uden A C u * (V u * c (Tm A u) ^ 2) -/ ring
  --> a : ι;  u : ι → ℝ;  k : u ∈ Bx ι
  --> ⊢ ((dd (Pi.single a 1)) (sf f sm)) u ^ 2 = uden A C u * (c (Tm A u) * YY A C a (Tm A u) / 2 + ((dd (Pi.single a 1)) c) (Tm A u) * (A a).J (Tm A u a)) ^ 2
  have p := uden_pos A h k
  --> p : 0 < uden A C u
  let w : ι → ℝ := Pi.single a 1
  have l {F : ℝ → ℝ} {d b} (H : HasDerivAt F d (u b)) : HasDerivAt (fun t : ℝ => F ((u+t•w) b)) (d*w b) 0 :=
    H.comp_of_eq 0 ((hasDerivAt_mul_const _).const_add _) (by simp)
  have d1 (b) : HasDerivAt (fun t : ℝ => Tm A (u+t•w) b) (((A a).t1 (u a)•w) b) 0 :=
    (l ((A b).d1 _ (k b))).congr_deriv (by by_cases q : b = a <;> simp [w, q])
  have d2 : HasLineDerivAt ℝ g _ u w := ((c.df _).hasFDerivAt.comp_hasDerivAt _ (hasDerivAt_pi.2 d1)).mul
    (((gden_d h d1).fun_mul (HasDerivAt.fun_finset_prod (u := univ) fun b _ => l ((A b).d2 _ (k b)))).sqrt (by rw [zero_smul, add_zero]; /-> ⊢ gden C (Tm A u) * ∏ i, (A i).t1 (u i) ≠ 0 -/ exact p.ne'))
  rw [dd_ap, (((sf f sm).df u).hasFDerivAt.hasLineDerivAt w).unique (d2.congr_of_eventuallyEq (e k))]
  --> ⊢ ((fderiv ℝ (⇑c) (Tm A (u + 0 • w))) ((A a).t1 (u a) • w) * √(uden A C (u + 0 • w)) + (⇑c ∘ fun x => Tm A (u + x • w)) 0 * ((-(gden C (Tm A (u + 0 • w)) * (A a).t1 (u a) • w ⬝ᵥ C⁻¹ *ᵥ Tm A (u + 0 • w)) * ∏ i, (A i).t1 ((u + 0 • w) i) + gden C (Tm A (u + 0 • w)) * ∑ i, (∏ j ∈ univ.erase i, (A j).t1 ((u + 0 • w) j)) • ((A i).t2 (u i) * w i)) / (2 * √(gden C (Tm A (u + 0 • w)) * ∏ i, (A i).t1 ((u + 0 • w) i))))) ^ 2 = …
  have q := (A a).pos _ (k a)
  --> q : 0 < (A a).t1 (u a)
  have : ∏ b ∈ univ.erase a, (A b).t1 (u b) = uden A C u/gden C (Tm A u)/(A a).t1 (u a) := by
    have := gden_pos h (Tm A u)
    --> this : 0 < gden C (Tm A u)
    rw [uden, ← prod_erase_mul _ _ (mem_univ a)]; /-> ⊢ ∏ b ∈ univ.erase a, (A b).t1 (u b) = gden C (Tm A u) * ((∏ x ∈ univ.erase a, (A x).t1 (u x)) * (A a).t1 (u a)) / gden C (Tm A u) / (A a).t1 (u a) -/ field_simp
  simp [← uden.eq_1, ← dd_ap, w, Pi.single_apply, this, YY, Ax.J, Ax.B, show (A a).s (Tm A u a) = u a from Ax.st _ _ (k a)]
  obtain ⟨x, x0, hx⟩ : ∃ x, 0 < x ∧ x^2 = uden A C u := ⟨_, sqrt_pos.2 p, sq_sqrt p.le⟩
  have := gden_pos h (Tm A u)
  --> this : 0 < gden C (Tm A u)  ⊢ (long)
  rw [show ∏ b, (A b).t1 (u b) = uden A C u/gden C (Tm A u) by rw [uden]; field_simp, ← hx, sqrt_sq x0.le]; field_simp; /-> ⊢ ((A a).t1 (u a) ^ 2 * ((dd (Pi.single a 1)) c) (Tm A u) * 2 + c (Tm A u) * (-((A a).t1 (u a) ^ 2 * (C⁻¹ *ᵥ Tm A u) a) + (A a).t2 (u a))) ^ 2 = (c (Tm A u) * ((A a).t2 (u a) - (A a).t1 (u a) ^ 2 * Tm A u a - (A a).t1 (u a) ^ 2 * ((C⁻¹ *ᵥ Tm A u) a - Tm A u a)) + (A a).t1 (u a) ^ 2 * ((dd (Pi.single a 1)) c) (Tm A u) * 2) ^ 2 -/ ring
/-- The one-coordinate bound on the Fisher information. -/
structure Kin (A : Ax) (q K : ℝ) : Prop where
  mA : Measurable A.J
  mB : Measurable A.B
  ex : ∃ a b, HI g1 (A.J ·^2) a ∧ HI g1 (A.B ·^2) b ∧ b+(q-1)*a ≤ K
lemma fisher (h : C.PosDef) {a q K} (e : C a a = 1) (hq : C⁻¹ a a ≤ q) (k : Kin (A a) q K) : ∃ x ≤ K, HI (gm C) (YY A C a ·^2) x := by
  let M : Matrix (Fin 2) ι ℝ := .of ![(1 : Matrix ι ι ℝ) a, (C⁻¹-1) a]
  have u : IsUnit C.det := h.det_pos.ne'.isUnit
  have e1 : M*C*Mᵀ = diagonal ![1, C⁻¹ a a-1] := by
    ext i j
    --> i j : Fin 2  ⊢ (M * C * Mᵀ) i j = diagonal ![1, C⁻¹ a a - 1] i j
    trans (![1,C⁻¹-1] i*C*(![1,C⁻¹-1] j)ᵀ : Matrix ι ι ℝ) a a
    --> ⊢ (M * C * Mᵀ) i j = (![1, C⁻¹ - 1] i * C * (![1, C⁻¹ - 1] j)ᵀ) a a
    · fin_cases i <;> fin_cases j <;> rfl
    --> ⊢ (![1, C⁻¹ - 1] i * C * (![1, C⁻¹ - 1] j)ᵀ) a a = diagonal ![1, C⁻¹ a a - 1] i j
    · fin_cases i <;> fin_cases j <;> simp [show C⁻¹ᵀ = C⁻¹ from h.inv.1, sub_mul, mul_sub, mul_nonsing_inv _ u, nonsing_inv_mul _ u, e]
  have p : 0 ≤ (M*C*Mᵀ) 1 1 := (h.posSemidef.mul_mul_conjTranspose_same M).diag_nonneg
  simp [e1] at p
  --> p : 1 ≤ C⁻¹ a a
  have m1 := gm_map h.posSemidef M
  --> m1 : MeasurePreserving (fun x => M *ᵥ x) (gm C) (gm (M * C * Mᵀ))
  have m2 := gm_map .one (diagonal ![1, √(C⁻¹ a a-1)])
  --> m2 : MeasurePreserving (fun x => diagonal ![1, √(C⁻¹ a a - 1)] *ᵥ x) (gm 1) (gm (diagonal ![1, √(C⁻¹ a a - 1)] * 1 * (diagonal ![1, √(C⁻¹ a a - 1)])ᵀ))
  rw [show diagonal ![1, √(C⁻¹ a a-1)]*1*_ = M*C*Mᵀ by simp [e1, p], gm_one] at m2
  --> m2 : MeasurePreserving (fun x => diagonal ![1, √(C⁻¹ a a - 1)] *ᵥ x) (Measure.pi fun x => g1) (gm (M * C * Mᵀ))
  obtain ⟨mA, mB, x, y, hx, hy, l⟩ := k
  --> mA : Measurable (A a).J;  mB : Measurable (A a).B;  x y : ℝ;  hx : HI g1 (fun x => (A a).J x ^ 2) x
  --> hy : HI g1 (fun x => (A a).B x ^ 2) y;  l : y + (q - 1) * x ≤ K
  have P {f g a b} (A : HI g1 f a) (B : HI g1 g b) : HI (.pi fun _ => g1) (fun v : R2 => f (v 0)*g (v 1)) (a*b) := by
    refine HI.cg ⟨Integrable.fintype_prod (f := ![f,g]) fun i => ?_, integral_fintype_prod_eq_prod _⟩ (by simp) (by simp [A.2, B.2])
    --> i : Fin (Nat.succ 0).succ  ⊢ Integrable (![f, g] i) g1
    fin_cases i; /-> ⊢ Integrable (![f, g] ((fun i => i) ⟨0, ⋯⟩)) g1 -/ exacts [A.1, B.1]
  --> P : ∀ {f g : ℝ → ℝ} {a b : ℝ}, HI g1 f a → HI g1 g b → HI (Measure.pi fun x => g1) (fun v => f (v 0) * g (v 1)) (a * b)
  have i := ((memLp_two_iff_integrable_sq mA.aestronglyMeasurable).2 hx.1).integrable_mul ((memLp_two_iff_integrable_sq mB.aestronglyMeasurable).2 hy.1)
  --> i : Integrable ((A a).J * (A a).B) g1
  let F (v : R2) := ((A a).B (v 0)-(A a).J (v 0)*v 1)^2
  have mF : Measurable F := by fun_prop
  have : HI _ (fun v => F (diagonal ![1, √(C⁻¹ a a-1)] *ᵥ v)) (y+(C⁻¹ a a-1)*x) :=
    (((P hy (He_orth 0 0)).add ((P hx (He_orth 1 1)).mul (√(C⁻¹ a a-1)^2))).sub ((P ⟨i, rfl⟩ (He_orth 0 1)).mul (2*√(C⁻¹ a a-1)))).cg
    (fun v => by simp [F, mulVec_diagonal, He_s]; ring) (by simp [p])
  --> this : HI (Measure.pi fun x => g1) (fun v => F (diagonal ![1, √(C⁻¹ a a - 1)] *ᵥ v)) (y + (C⁻¹ a a - 1) * x)
  have : HI (gm (M*C*Mᵀ)) F (y+(C⁻¹ a a-1)*x) := by
    rwa [← m2.2, HI, integrable_map_measure mF.aestronglyMeasurable m2.aemeasurable, integral_map m2.aemeasurable mF.aestronglyMeasurable]
  have x0 : 0 ≤ x := hx.2 ▸ integral_nonneg fun _ => sq_nonneg _
  exact ⟨_, by grw [hq, l], (this.mp m1).cg (fun v => by simp [F, YY, M, mulVec, dotProduct, one_apply, sub_mul]) rfl⟩
lemma trial (h : C.PosDef) {q K m : ι → ℝ} (e : ∀ a, C a a = 1) (hq : ∀ a, C⁻¹ a a ≤ q a) (k : ∀ a, Kin (A a) (q a) (K a)) (m0 : ∀ a, 0 ≤ m a)
    (V : (ι → ℝ) → ℝ) {x} (hV : HI (gm C) (fun v => V (Sm A v)) x) (l : ∑ a, m a*(K a/2^2)+x < 0) :
    ∃ f : SF (ι → ℝ), CS f ∧ tsupport f ⊆ Bx ι ∧ (∑ a, m a*∫ u, dd (Pi.single a 1) f u^2)+∫ u, V u*f u^2 < 0 := by
  choose y hy hY using fun a => fisher A h (e a) (hq a) (k a)
  --> y : ι → ℝ;  hy : ∀ (a : ι), y a ≤ K a;  hY : ∀ (a : ι), HI (gm C) (fun x => YY A C a x ^ 2) (y a)
  let B : ContDiffBump (0 : ι → ℝ) := default
  obtain ⟨c, hc, c0, c1⟩ : ∃ c : SF (ι → ℝ), CS c ∧ c 0 = 1 ∧ ∀ x, |c x| ≤ 1 :=
    ⟨sf B B.contDiff, B.hasCompactSupport, B.eventuallyEq_one.eq_of_nhds, fun _ => by rw [sf_ap, abs_of_nonneg B.nonneg]; /-> ⊢ ↑B x✝ ≤ 1 -/ exact B.le_one⟩
  obtain ⟨M, hM⟩ := CS.bd fun a => hc.d (v := Pi.single a 1)
  --> M : ℝ;  hM : ∀ (i : ι) (x : ι → ℝ), |((dd (Pi.single i 1)) c) x| ≤ M
  have T1 : Continuous fun t : ℝ => ∫ v, V (Sm A v)*c (t•v)^2 ∂gm C :=
    continuous_of_dominated (fun t => hV.1.1.mul (Continuous.aestronglyMeasurable (by fun_prop)))
      (fun t => ae_of_all _ fun v => by grw [norm_eq_abs, abs_mul, abs_pow, c1]; simp) hV.1.abs (ae_of_all _ fun v => by fun_prop)
  have T2 (a) : ContinuousAt (fun t : ℝ => ∫ v, (c (t•v)*YY A C a v/2+t*dd (Pi.single a 1) c (t•v)*(A a).J (v a))^2 ∂gm C) 0 := by
    obtain ⟨mA, mB, x, -, hx, -⟩ := k a
    --> hV : HI (gm C) (fun v => V (Sm A v)) x✝;  l : ∑ a, m a * (K a / 2 ^ 2) + x✝ < 0
    --> mA : Measurable (A a).J;  mB : Measurable (A a).B;  hx : HI g1 (fun x => (A a).J x ^ 2) x
    refine continuousAt_of_dominated (.of_forall fun t => Measurable.aestronglyMeasurable (by unfold YY mulVec dotProduct; /-> t : ℝ  ⊢ Measurable fun v => (c (t • v) * ((A a).B (v a) - (A a).J (v a) * ((have i := a; ∑ i_1, (fun j => C⁻¹ i j) i_1 * v i_1) - v a)) / 2 + …) ^ 2 -/ fun_prop))
      ((eventually_abs_sub_lt 0 one_pos).mono fun t ht => ae_of_all _ fun v => ?_)
      ((hY a).add ((hx.mp (gm_ev h.posSemidef (e a))).mul (2*M^2))).1 (ae_of_all _ fun v => by fun_prop)
    --> t : ℝ;  ht : |t - 0| < 1;  v : ι → ℝ  ⊢ ‖…‖ ≤ YY A C a v ^ 2 + 2 * M ^ 2 * (A a).J (v a) ^ 2
    rw [sub_zero] at ht
    --> ht : |t| < 1
    grw [norm_pow, norm_eq_abs, abs_add_le, abs_div, abs_mul, abs_mul, abs_mul, c1, ht, hM, ← sq_abs (YY ..), ← sq_abs (Ax.J ..), abs_two]
    --> ⊢ (1 * |YY A C a v| / 2 + 1 * M * |(A a).J (v a)|) ^ 2 ≤ |YY A C a v| ^ 2 + 2 * M ^ 2 * |(A a).J (v a)| ^ 2
    linarith [sq_nonneg (|YY A C a v|/2-M*|(A a).J (v a)|), sq_nonneg |YY A C a v|]
  obtain ⟨t, t0, ht⟩ := (eventually_mem_nhdsWithin.and ((((tendsto_finset_sum univ fun a _ => (T2 a).tendsto.const_mul (m a)).add (T1.tendsto 0)).eventually_lt_const (u := 0)
    (by
      --> ⊢ ∑ c_1, m c_1 * ∫ (v : ι → ℝ), (c (0 • v) * YY A C c_1 v / 2 + 0 * ((dd (Pi.single c_1 1)) c) (0 • v) * (A c_1).J (v c_1)) ^ 2 ∂gm C + ∫ (v : ι → ℝ), V (Sm A v) * c (0 • v) ^ 2 ∂gm C < 0
      refine lt_of_le_of_lt ?_ l
      --> ⊢ … ≤ ∑ a, m a * (K a / 2 ^ 2) + x
      simp [c0, hV.2, div_pow, integral_div, (hY _).2]; gcongr with a; exacts [m0 a, hy a])).filter_mono (nhdsWithin_le_nhds (s := {0}ᶜ)))).exists
  --> t : ℝ;  t0 : t ∈ {0}ᶜ
  --> ht : ∑ c_1, m c_1 * ∫ (v : ι → ℝ), (c (t • v) * YY A C c_1 v / 2 + t * ((dd (Pi.single c_1 1)) c) (t • v) * (A c_1).J (v c_1)) ^ 2 ∂gm C + ∫ (v : ι → ℝ), V (Sm A v) * c (t • v) ^ 2 ∂gm C < 0
  obtain ⟨f, f1, f2, f3, f4⟩ := wave A h (c := scl t c) (HasCompactSupport.comp_smul (c := t) hc t0)
  --> f : SF (ι → ℝ);  f1 : CS f;  f2 : tsupport ⇑f ⊆ Bx ι
  --> f3 : ∀ (V : (ι → ℝ) → ℝ), ∫ (u : ι → ℝ), V u * f u ^ 2 = ∫ (v : ι → ℝ), V (Sm A v) * (scl t c) v ^ 2 ∂gm C
  --> f4 : ∀ (a : ι), ∫ (u : ι → ℝ), ((dd (Pi.single a 1)) f) u ^ 2 = ∫ (v : ι → ℝ), ((scl t c) v * YY A C a v / 2 + ((dd (Pi.single a 1)) (scl t c)) v * (A a).J (v a)) ^ 2 ∂gm C
  exact ⟨f, f1, f2, by simpa [f3, f4, dd_scl] using ht⟩
end
variable {N : ℕ}
def ww (a : ℕ) : ℝ := if a = 0 then 38.09 else 38.09*√3
lemma ww_pos (a) : 0 < ww a := by unfold ww; /-> ⊢ 0 < if a = 0 then 38.09 else 38.09 * √3 -/ positivity
def WL : (Fin N×Fin 2 → ℝ) ≃L[ℝ] XX N := LinearEquiv.toContinuousLinearEquiv
  { toFun := fun u i => .toLp 2 fun a => ww a*u (i,a)
    invFun := fun x a => x a.1 a.2/ww a.2
    map_add' := fun _ _ => by ext; simp; /-> x✝ : Fin N;  i✝ : Fin 2  ⊢ ww ↑i✝ * (x✝² (x✝, i✝) + x✝¹ (x✝, i✝)) = ww ↑i✝ * x✝² (x✝, i✝) + ww ↑i✝ * x✝¹ (x✝, i✝) -/ ring
    map_smul' := fun _ _ => by ext; simp; /-> x✝ : Fin N;  i✝ : Fin 2  ⊢ ww ↑i✝ * (x✝² * x✝¹ (x✝, i✝)) = x✝² * (ww ↑i✝ * x✝¹ (x✝, i✝)) -/ ring
    left_inv := fun _ => by ext; /-> x✝ : Fin N × Fin 2  ⊢ (fun x a => (x a.1).ofLp a.2 / ww ↑a.2) ((fun u i => WithLp.toLp 2 fun a => ww ↑a * u (i, a)) x✝¹) x✝ = x✝¹ x✝ -/ simp [(ww_pos _).ne']
    right_inv := fun _ => by ext; simp [mul_div_cancel₀, (ww_pos _).ne'] }
lemma WL_ap (u) (i : Fin N) (a) : WL u i a = ww a*u (i,a) := rfl
attribute [irreducible] WL
lemma to_x (P : XX N) (V : XX N → ℝ) {f : SF (Fin N×Fin 2 → ℝ)} (hf : CS f) (s : tsupport f ⊆ Bx _)
    (l : (∑ a : Fin N×Fin 2, 1/(2*ww a.2^2)*∫ u, dd (Pi.single a 1) f u^2)+∫ u, V (P+WL u)*f u^2 < 0) :
    ∃ g : SF (XX N), CS g ∧ (∀ x ∈ tsupport g, ∃ u ∈ Bx _, x = P+WL u) ∧ energy V g < 0 := by
  have b (a : Fin N×Fin 2) : WL.symm (bs a) = (ww a.2)⁻¹•Pi.single a 1 := by
    rw [ContinuousLinearEquiv.symm_apply_eq]; ext i b
    --> i : Fin N;  b : Fin 2  ⊢ (bs a i).ofLp b = (WL ((ww ↑a.2)⁻¹ • Pi.single a 1) i).ofLp b
    by_cases h : i = a.1 <;> by_cases k : b = a.2 <;> simp [WL_ap, bs, Prod.ext_iff, h, k, (ww_pos _).ne']
  generalize WL = L at *
  --> L : (Fin N × Fin 2 → ℝ) ≃L[ℝ] XX N;  l : … + ∫ (u : Fin N × Fin 2 → ℝ), V (P + L u) * f u ^ 2 < 0
  --> b : ∀ (a : Fin N × Fin 2), L.symm (bs a) = (ww ↑a.2)⁻¹ • Pi.single a 1
  --> ⊢ ∃ g, CS g ∧ (∀ x ∈ tsupport ⇑g, ∃ u ∈ Bx (Fin N × Fin 2), x = P + L u) ∧ energy V ⇑g < 0
  let H : XX N ≃ₜ _ := (Homeomorph.subRight P).trans L.symm.toHomeomorph
  let g : SF (XX N) := sf (fun x => f (L.symm (x-P))) (f.sm.comp (L.symm.contDiff.comp (by fun_prop)))
  have hg : CS g := HasCompactSupport.comp_homeomorph hf H
  refine ⟨g, hg, fun x hx => ⟨H x, s (tsupport_comp_subset_preimage f H.continuous hx), by simp [H]⟩, ?_⟩
  --> ⊢ energy V ⇑g < 0
  obtain ⟨c, c0, hc⟩ : ∃ c : ℝ, 0 ≤ c ∧ ∀ F : XX N → ℝ, c*∫ x, F x = ∫ u, F (P+L u) := by
    refine ⟨Measure.addHaarScalarFactor (volume.map L) volume, by simp, fun F => ?_⟩
    --> F : XX N → ℝ  ⊢ ↑((Measure.map (⇑L) volume).addHaarScalarFactor volume) * ∫ (x : XX N), F x = …
    have m : MeasurableEmbedding L := L.toHomeomorph.measurableEmbedding
    conv_rhs => rw [← m.integral_map fun x => F (P+x), Measure.isAddLeftInvariant_eq_smul (volume.map L) volume, integral_smul_nnreal_measure, integral_add_left_eq_self]
    --> ⊢ … = (Measure.map (⇑L) volume).addHaarScalarFactor volume • ∫ (x : XX N), F x ∂volume
    rfl
  refine neg_of_mul_neg_right (lt_of_eq_of_lt ?_ l) c0
  --> ⊢ c * energy V ⇑g = (∑ a, 1 / (2 * ww ↑a.2 ^ 2) * ∫ (u : Fin N × Fin 2 → ℝ), ((dd (Pi.single a 1)) f) u ^ 2) + ∫ (u : Fin N × Fin 2 → ℝ), V (P + L u) * f u ^ 2
  have d (v u) : dd v g (P+L u) = dd (L.symm v) f u := by
    rw [dd_eq (f := g) ((f.df _).hasFDerivAt.comp _ (L.symm.hasFDerivAt.comp _ (hasFDerivAt_sub_const P)))]; /-> ⊢ (fderiv ℝ (⇑f) (L.symm (P + L u - P)) ∘SL ↑L.symm ∘SL ContinuousLinearMap.id ℝ (XX N)) v = ((dd (L.symm v)) f) u -/ simp [dd_ap]
  rw [energy, mul_add, hc, kin_eq hg, Fintype.sum_prod_type]; congr 1
  swap
  --> ⊢ ∫ (u : Fin N × Fin 2 → ℝ), V (P + L u) * g (P + L u) ^ 2 = ∫ (u : Fin N × Fin 2 → ℝ), V (P + L u) * f u ^ 2
  · simp [g]
  --> ⊢ c * ((T2 g (ee 0) (ee 0) + T2 g (ee 1) (ee 1)) / 2) = ∑ x, ∑ y, 1 / (2 * ww ↑(x, y).2 ^ 2) * ∫ (u : Fin N × Fin 2 → ℝ), ((dd (Pi.single (x, y) 1)) f) u ^ 2
  have this (i a) : c*ip (pd i (ee a) g) (pd i (ee a) g) = (ww a)⁻¹^2*∫ u, dd (Pi.single (i,a) 1) f u^2 := by
    rw [ip, II_eq hg.pd.ml, hc, ← dd_bs (i,a)]; /-> ⊢ ∫ (u : Fin N × Fin 2 → ℝ), ((dd (bs (i, a))) g * (dd (bs (i, a))) g) (P + L u) = … -/ simp only [← sq, pow_ap, d, b, dd_smul, smul_ap, mul_pow, integral_const_mul]
  simp only [T2, Fin.sum_univ_two]; sums; rw [mul_div, mul_add, this, this]; /-> x✝¹ : Fin N;  x✝ : x✝¹ ∈ univ  ⊢ (((ww ↑0)⁻¹ ^ 2 * ∫ (u : Fin N × Fin 2 → ℝ), ((dd (Pi.single (x✝¹, 0) 1)) f) u ^ 2) + (ww ↑1)⁻¹ ^ 2 * ∫ (u : Fin N × Fin 2 → ℝ), ((dd (Pi.single (x✝¹, 1) 1)) f) u ^ 2) / 2 = (1 / (2 * ww ↑0 ^ 2) * ∫ (u : Fin N × Fin 2 → ℝ), ((dd (Pi.single (x✝¹, 0) 1)) f) u ^ 2) + 1 / (2 * ww ↑1 ^ 2) * ∫ (u : Fin N × Fin 2 → ℝ), ((dd (Pi.single (x✝¹, 1) 1)) f) u ^ 2 -/ ring
lemma antisym {up V} {E : ℝ} {f : SF (XX N)} (hf : CS f) (iV : ∀ g : SF (XX N), CS g → Integrable fun x => V x*g x)
    (sV : ∀ (σ : Equiv.Perm (Fin N)) x, V (x ∘ σ) = V x) (l : energy (fun x => V x-E) f < 0)
    (s : ∀ σ : Equiv.Perm (Fin N), (∀ i, (σ i).1 < up ↔ i.1 < up) → ∀ x ∈ tsupport f, x ∘ σ ∈ tsupport f → σ = 1) :
    ∃ g, IsState N up g ∧ energy V g < E := by
  have sq' {f : SF (XX N)} (h : CS f) : CS (f^2) := sq f ▸ h.ml
  let K (f : SF (XX N)) := ∑ i, ∑ a, pd i (ee a) f^2
  have l : energy V f < E*∫ x, f x^2 := by
    simp only [energy, sub_mul] at l ⊢
    --> l : kinetic ⇑f + ∫ (x : Fin N → Space), V x * f x ^ 2 - E * f x ^ 2 < 0
    --> ⊢ kinetic ⇑f + ∫ (x : Fin N → Space), V x * f x ^ 2 < E * ∫ (x : XX N), f x ^ 2
    erw [integral_sub (iV _ (sq' hf)) ((sq' hf).int.const_mul E), integral_const_mul] at l; simp only [pow_ap] at l; /-> l : kinetic ⇑f + (∫ (a : XX N), V a * f a ^ 2 ∂volume - E * ∫ (a : XX N), f a ^ 2 ∂volume) < 0 -/ linarith
  have n0 : 0 < ∫ x, f x^2 := by
    by_cases! h : ∀ x, f x = 0
    --> h : ∀ (x : XX N), f x = 0
    · simp [funext h, energy, kinetic] at l
    --> h : ∃ x, f x ≠ 0
    obtain ⟨x, h⟩ := h
    --> x : XX N;  h : f x ≠ 0
    exact (f^2).cont.integral_pos_of_hasCompactSupport_nonneg_nonzero (x := x) (sq' hf) (fun x => sq_nonneg (f x)) (by simpa)
  let G := univ.filter fun σ : Equiv.Perm (Fin N) => ∀ i, (σ i).1 < up ↔ i.1 < up
  have G0 : 0 < #G := card_pos.2 ⟨1, by simp [G]⟩
  obtain ⟨c, hc⟩ : ∃ c : ℝ, c^2 = 1/(#G*∫ x, f x^2) := ⟨_, sq_sqrt (by positivity)⟩
  let L (σ : Equiv.Perm (Fin N)) : XX N →L[ℝ] XX N := .pi fun i => .proj (σ i)
  have eL (σ x) : L σ x = x ∘ σ := rfl
  let g := c•∑ σ ∈ G, ((σ.sign:ℤ):ℝ)•pb (L σ) f
  have key (x : XX N) (a : Equiv.Perm (Fin N) → ℝ) (h : ∀ σ : Equiv.Perm (Fin N), x ∘ σ ∉ tsupport f → a σ = 0) :
      (c*∑ σ ∈ G, ((σ.sign:ℤ):ℝ)*a σ)^2 = c^2*∑ σ ∈ G, a σ^2 := by
    rw [mul_pow, sq (∑ _ ∈ _, _), sum_mul_sum]; congr! 2 with σ hσ
    --> σ : Equiv.Perm (Fin N);  hσ : σ ∈ G
    --> ⊢ ∑ j ∈ G, ↑↑(Equiv.Perm.sign σ) * a σ * (↑↑(Equiv.Perm.sign j) * a j) = a σ ^ 2
    rw [sum_eq_single_of_mem σ hσ]
    --> ⊢ ↑↑(Equiv.Perm.sign σ) * a σ * (↑↑(Equiv.Perm.sign σ) * a σ) = a σ ^ 2
    · rcases Int.units_eq_one_or σ.sign with h | h <;> simp [h, sq]
    --> ⊢ ∀ b ∈ G, b ≠ σ → ↑↑(Equiv.Perm.sign σ) * a σ * (↑↑(Equiv.Perm.sign b) * a b) = 0
    intro τ hτ ne
    --> τ : Equiv.Perm (Fin N);  hτ : τ ∈ G;  ne : τ ≠ σ
    --> ⊢ ↑↑(Equiv.Perm.sign σ) * a σ * (↑↑(Equiv.Perm.sign τ) * a τ) = 0
    by_contra z
    --> z : ¬↑↑(Equiv.Perm.sign σ) * a σ * (↑↑(Equiv.Perm.sign τ) * a τ) = 0  ⊢ False
    simp only [mul_eq_zero, not_or, G, mem_filter_univ] at z hσ hτ
    --> z : (¬↑↑(Equiv.Perm.sign σ) = 0 ∧ ¬a σ = 0) ∧ ¬↑↑(Equiv.Perm.sign τ) = 0 ∧ ¬a τ = 0
    --> hσ : ∀ (i : Fin N), ↑(σ i) < up ↔ ↑i < up;  hτ : ∀ (i : Fin N), ↑(τ i) < up ↔ ↑i < up
    refine ne (inv_mul_eq_one.1 (s (σ⁻¹*τ) (fun i => by rw [← hσ]; simp [hτ]) _ (not_imp_comm.1 (h σ) z.1.2) ?_)).symm
    --> ⊢ (x ∘ ⇑σ) ∘ ⇑(σ⁻¹ * τ) ∈ tsupport ⇑f
    simpa [Function.comp_def] using not_imp_comm.1 (h τ) z.2.2
  have e1 (x) : g x^2 = c^2*∑ σ ∈ G, f (x ∘ σ)^2 := by
    rw [← key x _ fun _ => image_eq_zero_of_notMem_tsupport]; /-> ⊢ g x ^ 2 = (c * ∑ σ ∈ G, ↑↑(Equiv.Perm.sign σ) * f (x ∘ ⇑σ)) ^ 2 -/ simp [g, eL]
  have e2 (x) : K g x = c^2*∑ σ ∈ G, K f (x ∘ σ) := by
    have this (v) : dd v g x^2 = c^2*∑ σ ∈ G, dd (v ∘ σ) f (x ∘ σ)^2 := by
      rw [← key x _ fun _ k => dd_eq (.of_notMem_tsupport ℝ k) _]; /-> ⊢ ((dd v) g) x ^ 2 = (c * ∑ σ ∈ G, ↑↑(Equiv.Perm.sign σ) * ((dd (v ∘ ⇑σ)) f) (x ∘ ⇑σ)) ^ 2 -/ simp [g, eL, dd_pb]
    simp only [K, sum_ap, pow_ap, pd, this, ← mul_sum, sum_comm (t := G), Pi.single_comp_equiv]
    --> ⊢ c ^ 2 * ∑ y ∈ G, ∑ x_1, ∑ x_2, ((dd (Pi.single ((Equiv.symm y) x_1) (ee x_2))) f) (x ∘ ⇑y) ^ 2 = c ^ 2 * ∑ σ ∈ G, ∑ i, ∑ i_1, ((dd (Pi.single i (ee i_1))) f) (x ∘ ⇑σ) ^ 2
    congr! 2 with σ; /-> σ : Equiv.Perm (Fin N);  a✝ : σ ∈ G  ⊢ ∑ x_1, ∑ x_2, ((dd (Pi.single ((Equiv.symm σ) x_1) (ee x_2))) f) (x ∘ ⇑σ) ^ 2 = … -/ exact Fintype.sum_equiv σ.symm _ _ fun _ => rfl
  have I {F F' : XX N → ℝ} (i : Integrable F) (e : ∀ x, F' x = c^2*∑ σ ∈ G, F (x ∘ σ)) : ∫ x, F' x = (∫ x, F x)/∫ x, f x^2 := by
    have m (σ : Equiv.Perm (Fin N)) : MeasurePreserving fun x : XX N => x ∘ σ :=
      volume_preserving_arrowCongr' σ.symm (.refl Space) (.id _)
    simp only [e]; rw [((HI.sum G fun σ _ => HI.mp ⟨i, rfl⟩ (m σ)).mul _).2, hc]; simp; /-> ⊢ (∫ (x : XX N), f x ^ 2)⁻¹ * (↑(#G))⁻¹ * (↑(#G) * ∫ (t : Fin N → Space), F t ∂volume) = … -/ field_simp
  refine ⟨g, ⟨g.sm, CS.smul (CS.sum fun σ => CS.smul ?_), fun i j ne h x => ?_, (I (sq' hf).int e1).trans (div_self n0.ne')⟩, ?_⟩
  --> σ : Equiv.Perm (Fin N)  ⊢ CS ((pb (L σ)) f)
  · exact HasCompactSupport.comp_homeomorph hf (Homeomorph.piCongrLeft (Y := fun _ => Space) σ).symm
  --> i j : Fin N;  ne : i ≠ j;  h : ↑i < up ↔ ↑j < up;  x : Fin N → Space
  --> ⊢ g (x ∘ ⇑(Equiv.swap i j)) = -g x
  · simp only [g, smul_ap, sum_ap, pb_ap, eL, ← mul_neg, ← sum_neg_distrib]; congr 1
    --> ⊢ ∑ i_1 ∈ G, ↑↑(Equiv.Perm.sign i_1) * f ((x ∘ ⇑(Equiv.swap i j)) ∘ ⇑i_1) = ∑ x_1 ∈ G, ↑↑(Equiv.Perm.sign x_1) * -f (x ∘ ⇑x_1)
    have this (k) : (Equiv.swap i j k).1 < up ↔ k.1 < up := by rw [Equiv.swap_apply_def]; /-> ⊢ ↑(if k = i then j else if k = j then i else k) < up ↔ ↑k < up -/ split_ifs with a b <;> simp [*]
    exact sum_equiv (Equiv.mulLeft (Equiv.swap i j)) (by simp [G, this]) fun σ _ => by simp [ne, Function.comp_assoc]
  --> ⊢ energy V ⇑g < E
  have k (f : SF (XX N)) : kinetic f = 1/2*∫ x, K f x := by simp [kinetic, K, pd, dd_ap, ee]
  rw [energy, k] at l ⊢
  --> l : (1 / 2 * ∫ (x : Fin N → Space), (K f) x) + ∫ (x : Fin N → Space), V x * f x ^ 2 < E * ∫ (x : XX N), f x ^ 2
  --> ⊢ (1 / 2 * ∫ (x : Fin N → Space), (K g) x) + ∫ (x : Fin N → Space), V x * g x ^ 2 < E
  rw [I (F := K f) (CS.sum fun _ => CS.sum fun _ => sq' hf.pd).int e2, I (F' := fun x => V x*g x^2) (iV _ (sq' hf)) fun x => by simp [e1, sV, ← mul_sum]; /-> x : XX N  ⊢ V x * (c ^ 2 * ∑ σ ∈ G, f (x ∘ ⇑σ) ^ 2) = c ^ 2 * (V x * ∑ σ ∈ G, f (x ∘ ⇑σ) ^ 2) -/ ring]
  --> ⊢ 1 / 2 * ((∫ (x : XX N), (K f) x) / ∫ (x : XX N), f x ^ 2) + (∫ (x : XX N), V x * (f ^ 2) x) / ∫ (x : XX N), f x ^ 2 < E
  simp only [pow_ap]; /-> ⊢ … + (∫ (x : XX N), V x * f x ^ 2) / ∫ (x : XX N), f x ^ 2 < E -/ rwa [mul_div, ← add_div, div_lt_iff₀ n0]
end WC
end

/-! ## The one-coordinate map, bins and random rounding -/
set_option maxHeartbeats 1000000
open MeasureTheory Filter Topology Real Finset
noncomputable section
namespace WC
open Numerics
structure AOK (a : ℕ) : Prop where
  nu : 1000000 ≤ NU
  l : 1 ≤ tl a
  c : ∀ j ∈ range NE, 0 ≤ tc a j
  s : tl a+∑ j ∈ range NE, tc a j*((2*te j+3:ℕ)*(2*te j+2:ℕ)) ≤ 100000
  e0 : 0 < ec a
  e1 : exp (ec a) ≤ 1000000000*eA a
  gh : ∀ l < 2, NG l a*NH l a = NU
  en : ∀ b < NU, b = 0 ∨ NU ≤ b+1 ∨ exp (ec a*uhi b^2)*tt1 a (uhi b) ≤ eA a*exp (3/8*tt0 a (ulo b)^2)
variable {a : ℕ} {u v : ℝ}
lemma om (h : |u| < 1) : 0 < 1-u^2 := by simpa
lemma tt_d1 (h : |u| < 1) : HasDerivAt (tt0 a) (tt1 a u) u := by
  refine ((((hasDerivAt_id' u).const_mul _).add (HasDerivAt.fun_sum fun j _ => (hasDerivAt_pow _ u).const_mul _)).add
    (((hasDerivAt_id' u).div ((hasDerivAt_pow 2 u).const_sub 1) (om h).ne').const_mul _)).congr_deriv ?_
  --> ⊢ tl a * 1 + ∑ i ∈ range NE, tc a i * (↑(2 * te i + 3) * u ^ (2 * te i + 3 - 1)) + 2e-4 * ((1 * (1 - u ^ 2) - u * -(↑2 * u ^ (2 - 1))) / (1 - u ^ 2) ^ 2) = tt1 a u
  simp [tt1]; left; /-> ⊢ (1 - u ^ 2 + u * (2 * u)) / (1 - u ^ 2) ^ 2 = (1 + u ^ 2) / (1 - u ^ 2) ^ 2 -/ ring
lemma tt_d2 (h : |u| < 1) : HasDerivAt (tt1 a) (tt2 a u) u := by
  have := om h
  --> this : 0 < 1 - u ^ 2
  refine (((HasDerivAt.fun_sum fun j _ => ((hasDerivAt_pow _ u).const_mul _).const_mul _).const_add _).add
    ((((hasDerivAt_pow 2 u).const_add 1).div (((hasDerivAt_pow 2 u).const_sub 1).fun_pow 2) (by positivity)).const_mul _)).congr_deriv ?_
  --> ⊢ ∑ i ∈ range NE, tc a i * (↑(2 * te i + 3) * (↑(2 * te i + 2) * u ^ (2 * te i + 2 - 1))) + 2e-4 * ((↑2 * u ^ (2 - 1) * (1 - u ^ 2) ^ 2 - (1 + u ^ 2) * (↑2 * (1 - u ^ 2) ^ (2 - 1) * -(↑2 * u ^ (2 - 1)))) / ((1 - u ^ 2) ^ 2) ^ 2) = tt2 a u
  simp [tt2]; left; field_simp; /-> ⊢ 2 * u * (1 - u ^ 2 + 2 * (1 + u ^ 2)) = u * (6 + 2 * u ^ 2) -/ ring
lemma tt_neg (u) : tt0 a (-u) = -tt0 a u ∧ tt1 a (-u) = tt1 a u ∧ tt2 a (-u) = -tt2 a u := by
  simp [tt0, tt1, tt2, pow_succ]; constructor <;> ring
lemma tt_zero : tt0 a 0 = 0 ∧ tt1 a 0 = tl a+0.0002 ∧ tt2 a 0 = 0 := by simp [tt0, tt1, tt2]
lemma tt_mono (H : AOK a) (u0 : 0 ≤ u) (h : u ≤ v) (v1 : v < 1) : tt0 a u ≤ tt0 a v ∧ tt1 a u ≤ tt1 a v ∧ tt2 a u ≤ tt2 a v := by
  have v0 := u0.trans h
  --> v0 : 0 ≤ v
  have : 0 < 1-v^2 := by nlinarith
  have := H.l
  --> this : 1 ≤ tl a
  unfold tt0 tt1 tt2; and_intros <;> gcongr with j hj <;> exact H.c j hj
lemma tt_nn (H : AOK a) (u0 : 0 ≤ u) (v1 : u < 1) : 0 ≤ tt0 a u ∧ 1 ≤ tt1 a u ∧ 0 ≤ tt2 a u := by
  have := tt_mono H le_rfl u0 v1
  --> this : tt0 a 0 ≤ tt0 a u ∧ tt1 a 0 ≤ tt1 a u ∧ tt2 a 0 ≤ tt2 a u
  simp only [tt_zero] at this
  --> this : 0 ≤ tt0 a u ∧ tl a + 2e-4 ≤ tt1 a u ∧ 0 ≤ tt2 a u
  exact ⟨this.1, by linarith [H.l], this.2.2⟩
lemma tt_abs (a u) : tt0 a u^2 = tt0 a |u|^2 ∧ tt1 a u = tt1 a |u| ∧ |sco a u u| = abs (sco a |u| |u|) := by
  rcases abs_choice u with h | h <;> simp [h, tt_neg, sco]
  --> h : |u| = -u  ⊢ |tt2 a u / tt1 a u - tt1 a u * tt0 a u| = |-tt2 a u / tt1 a u + tt1 a u * tt0 a u|
  rw [← abs_neg]; congr 1; /-> ⊢ -(tt2 a u / tt1 a u - tt1 a u * tt0 a u) = -tt2 a u / tt1 a u + tt1 a u * tt0 a u -/ ring
lemma tt_pos (H : AOK a) (h : |u| < 1) : 0 < tt1 a u := by linarith [tt_nn H (abs_nonneg u) h, (tt_abs a u).2.1]
lemma tt_ge (H : AOK a) (u0 : 0 ≤ u) : 0.0002*(u/(1-u^2)) ≤ tt0 a u :=
  le_add_of_nonneg_left (add_nonneg (by nlinarith [H.l]) (sum_nonneg fun j h => mul_nonneg (H.c j h) (by positivity)))
lemma ex_ax (H : AOK a) : ∃ A : Ax, A.t = tt0 a ∧ A.t1 = tt1 a ∧ A.t2 = tt2 a ∧ StrictMono A.s := by
  have c : ContinuousOn (tt0 a) (.Ioo (-1) 1) := fun u h => (tt_d1 (abs_lt.2 h)).continuousAt.continuousWithinAt
  have m := strictMonoOn_of_deriv_pos (convex_Ioo _ _) c fun u h => by
    --> u : ℝ;  h : u ∈ interior (Set.Ioo (-1) 1)  ⊢ 0 < deriv (tt0 a) u
    rw [interior_Ioo] at h; rw [(tt_d1 (abs_lt.2 h)).deriv]; /-> h : u ∈ Set.Ioo (-1) 1  ⊢ 0 < tt1 a u -/ exact tt_pos H (abs_lt.2 h)
  --> m : StrictMonoOn (tt0 a) (Set.Ioo (-1) 1)
  let e := StrictMono.orderIsoOfSurjective _ m.strictMono fun v => by
    --> v : ℝ  ⊢ ∃ a_1, (tt0 a ∘ Subtype.val) a_1 = v
    obtain ⟨t, t0, t1, h⟩ := small (f := fun t => |v| *(1-(1-t)^2)-0.0002*(1-t)) (c := 0) (by fun_prop) (by norm_num)
    --> t : ℝ;  t0 : 0 < t;  t1 : t < 1;  h : |v| * (1 - (1 - t) ^ 2) - 2e-4 * (1 - t) < 0
    have : |v| ≤ tt0 a (1-t) := by
      grw [← tt_ge H (by linarith), mul_div, le_div_iff₀ (by nlinarith only [t0, t1])]; /-> ⊢ |v| * (1 - (1 - t) ^ 2) ≤ 2e-4 * (1 - t) -/ linarith
    obtain ⟨u, h, e⟩ := isPreconnected_Ioo.intermediate_value (a := -(1-t)) (b := 1-t) (by grind) (by grind) c (by rwa [(tt_neg _).1, Set.mem_Icc, ← abs_le] : v ∈ _)
    --> u : ℝ;  h : u ∈ Set.Ioo (-1) 1;  e : tt0 a u = v
    exact ⟨⟨u, h⟩, e⟩
  refine ⟨⟨tt0 a, tt1 a, tt2 a, fun v => e.symm v, fun _ => tt_d1, fun _ => tt_d2, fun u h => ?_, fun _ => tt_pos H, e.symm.continuous.subtype_val,
    fun v => abs_lt.2 (e.symm v).2, e.apply_symm_apply, fun u h => congrArg Subtype.val (e.symm_apply_apply ⟨u, abs_lt.1 h⟩)⟩, rfl, rfl, rfl, e.symm.strictMono⟩
  --> u : ℝ;  h : |u| < 1  ⊢ ContDiffAt ℝ (↑⊤) (tt0 a) u ∧ ContDiffAt ℝ (↑⊤) (tt1 a) u
  have := om h
  --> this : 0 < 1 - u ^ 2
  unfold tt0 tt1; /-> ⊢ ContDiffAt ℝ (↑⊤) (fun u => tl a * u + ∑ j ∈ range NE, tc a j * u ^ (2 * te j + 3) + 2e-4 * (u / (1 - u ^ 2))) u ∧ ContDiffAt ℝ (↑⊤) (fun u => tl a + ∑ j ∈ range NE, tc a j * (↑(2 * te j + 3) * u ^ (2 * te j + 2)) + 2e-4 * ((1 + u ^ 2) / (1 - u ^ 2) ^ 2)) u -/ constructor <;> fun_prop (disch := positivity)
lemma tt_tail (H : AOK a) (h : 1-2e-6 ≤ u) (u1 : u < 1) :
    tt1 a u^2 ≤ 1e-9*exp (tt0 a u^2/4) ∧ |sco a u u|^2 ≤ 1e-9*exp (tt0 a u^2/4) := by
  have u0 : 0 ≤ u := by linarith
  have o : 0 < 1-u^2 := by nlinarith
  obtain ⟨y, hy, e⟩ : ∃ y : ℝ, 250000 ≤ y ∧ 1-u^2 = y⁻¹ := ⟨(1-u^2)⁻¹, by field_simp; nlinarith, by simp⟩
  obtain ⟨p0, p1, p2⟩ := tt_nn H u0 u1
  --> p0 : 0 ≤ tt0 a u;  p1 : 1 ≤ tt1 a u;  p2 : 0 ≤ tt2 a u
  have s (f : ℕ → ℝ) (h : ∀ j, f j ≤ (2*te j+3:ℕ)*(2*te j+2:ℕ)) : ∑ j ∈ range NE, tc a j*f j ≤ 100000-tl a := by
    grw [← H.s, add_sub_cancel_left]; gcongr with j k; /-> j : ℕ;  k : j ∈ range NE  ⊢ 0 ≤ tc a j -/ exacts [H.c j k, h j]
  have l := H.l
  --> l : 1 ≤ tl a
  have w (n) : u^n ≤ 1 := pow_le_one₀ u0 u1.le
  have y2 : 250000*y ≤ y^2 := by nlinarith only [hy]
  have y3 : 250000*y^2 ≤ y^3 := by linear_combination y^2*hy
  have b0 : tt0 a u ≤ y := by
    grw [tt0, e, div_inv_eq_mul, s _ fun j => by grw [w]; norm_cast; nlinarith only [], u1]; /-> ⊢ tl a * 1 + (100000 - tl a) + 2e-4 * (1 * y) ≤ y -/ linarith
  have b1 : tt1 a u ≤ y^2 := by
    grw [tt1, e, inv_pow, div_inv_eq_mul, s _ fun j => by grw [w]; norm_cast; nlinarith only [], w]; /-> ⊢ tl a + (100000 - tl a) + 2e-4 * ((1 + 1) * y ^ 2) ≤ y ^ 2 -/ linarith
  have b2 : tt2 a u ≤ y^3 := by
    grw [tt2, e, inv_pow, div_inv_eq_mul, s _ fun j => by grw [w, mul_one], w, u1]; /-> ⊢ 100000 - tl a + 2e-4 * ((6 * 1 + 2 * 1) * y ^ 3) ≤ y ^ 3 -/ linarith
  have g : y/10000 ≤ tt0 a u := by grw [← tt_ge H u0, e, div_inv_eq_mul, ← h]; /-> ⊢ y / 10000 ≤ 2e-4 * ((1 - 2e-6) * y) -/ linarith
  have : 100*y ≤ exp (tt0 a u^2/24) := by
    grw [← g, ← pow_div_factorial_le_exp _ (by positivity) 12]
    --> ⊢ 100 * y ≤ ((y / 10000) ^ 2 / 24) ^ 12 / ↑(Nat.factorial 12)
    have := pow_le_pow_left₀ (by simp) hy 23
    --> this : 250000 ^ 23 ≤ y ^ 23
    simp only [Nat.factorial]; norm_num
    --> ⊢ 100 * y ≤ ((y / 10000) ^ 2 / 24) ^ 12 / 479001600
    linarith [mul_le_mul_of_nonneg_left this (by positivity : 0 ≤ y)]
  have : (y^3)^2 ≤ 1e-9*exp (tt0 a u^2/4) := by
    grw [show tt0 a u^2/4 = (6:ℕ)*(tt0 a u^2/24) by push_cast; ring, exp_nat_mul, ← this]; /-> ⊢ (y ^ 3) ^ 2 ≤ 1e-9 * (100 * y) ^ 6 -/ linarith [sq_nonneg (y^3)]
  constructor <;> refine le_trans (pow_le_pow_left₀ (by positivity) ?_ 2) this
  --> ⊢ tt1 a u ≤ y ^ 3
  · linarith
  --> ⊢ |sco a u u| ≤ y ^ 3
  · exact abs_sub_le_of_nonneg_of_le (by positivity) ((div_le_self p2 p1).trans b2) (by positivity) (by grw [b0, b1]; /-> ⊢ y ^ 2 * y ≤ y ^ 3 -/ rfl)
structure AX (a : ℕ) (A : Ax) : Prop extends AOK a where
  eq : A.t = tt0 a ∧ A.t1 = tt1 a ∧ A.t2 = tt2 a ∧ StrictMono A.s
variable {A : Ax}
def bin (A : Ax) (v : ℝ) : ℕ := ⌊(A.s v+1)*NU/2⌋₊
@[fun_prop] lemma bin_meas : Measurable (bin A) := Measurable.nat_floor (by fun_prop)
lemma bin_nn (A : Ax) (v) : 0 ≤ (A.s v+1)*NU/2 := by
  have : 0 ≤ A.s v+1 := by linarith [abs_lt.1 (A.lt v)]
  positivity
lemma AOK.n0 (H : AOK a) : (0:ℝ) < NU := by have := H.nu; /-> this : 1000000 ≤ NU -/ positivity
lemma bin_lt (H : AX a A) (v) : bin A v < NU := (Nat.floor_lt (bin_nn ..)).2 (by nlinarith [abs_lt.1 (A.lt v), H.n0])
lemma bin_mid (H : AX a A) (v) : |(2*bin A v+1)/NU-1-A.s v| ≤ 1/NU := by
  have := H.n0
  --> this : 0 < ↑NU
  have := (Nat.floor_eq_iff (bin_nn A v)).1 (bin.eq_1 A v).symm
  --> this : ↑(bin A v) ≤ (A.s v + 1) * ↑NU / 2 ∧ (A.s v + 1) * ↑NU / 2 < ↑(bin A v) + 1
  rw [abs_le]; /-> ⊢ -(1 / ↑NU) ≤ (2 * ↑(bin A v) + 1) / ↑NU - 1 - A.s v ∧ (2 * ↑(bin A v) + 1) / ↑NU - 1 - A.s v ≤ 1 / ↑NU -/ constructor <;> field_simp <;> linarith
lemma bin_cases (H : AX a A) (v) : if bin A v = 0 ∨ NU ≤ bin A v+1 then 1-2e-6 ≤ |A.s v| else
    0 ≤ ulo (bin A v) ∧ ulo (bin A v) ≤ |A.s v| ∧ |A.s v| ≤ uhi (bin A v) ∧ uhi (bin A v) < 1 := by
  have h := bin_mid H v
  --> h : |(2 * ↑(bin A v) + 1) / ↑NU - 1 - A.s v| ≤ 1 / ↑NU
  have n : (1000000:ℝ) ≤ NU := mod_cast H.nu
  have i : (1/NU:ℝ) ≤ 1e-6 := by grw [← n]; /-> ⊢ 1 / 1000000 ≤ 1e-6 -/ norm_num
  generalize bin A v = b at *
  --> b : ℕ;  h : |(2 * ↑b + 1) / ↑NU - 1 - A.s v| ≤ 1 / ↑NU
  --> ⊢ if b = 0 ∨ NU ≤ b + 1 then 1 - 2e-6 ≤ |A.s v| else 0 ≤ ulo b ∧ ulo b ≤ |A.s v| ∧ |A.s v| ≤ uhi b ∧ uhi b < 1
  split_ifs with c
  --> c : b = 0 ∨ NU ≤ b + 1  ⊢ 1 - 2e-6 ≤ |A.s v|
  · rw [abs_le] at h
    --> h : -(1 / ↑NU) ≤ (2 * ↑b + 1) / ↑NU - 1 - A.s v ∧ (2 * ↑b + 1) / ↑NU - 1 - A.s v ≤ 1 / ↑NU
    rcases c with rfl | c
    --> h : -(1 / ↑NU) ≤ (2 * ↑0 + 1) / ↑NU - 1 - A.s v ∧ (2 * ↑0 + 1) / ↑NU - 1 - A.s v ≤ 1 / ↑NU
    · simp at h i; /-> h : A.s v ≤ (↑NU)⁻¹ - 1 + (↑NU)⁻¹ ∧ (↑NU)⁻¹ ≤ (↑NU)⁻¹ + A.s v + 1;  i : (↑NU)⁻¹ ≤ 1e-6 -/ linarith [neg_le_abs (A.s v)]
    --> c : NU ≤ b + 1
    · have : 2-1/NU ≤ (2*b+1:ℝ)/NU := by rify at c; field_simp; /-> c : ↑NU ≤ ↑b + 1  ⊢ 2 * ↑NU - 1 ≤ 2 * ↑b + 1 -/ linarith
      linarith [le_abs_self (A.s v)]
  --> c : ¬(b = 0 ∨ NU ≤ b + 1)  ⊢ 0 ≤ ulo b ∧ ulo b ≤ |A.s v| ∧ |A.s v| ≤ uhi b ∧ uhi b < 1
  have h := abs_le.1 ((abs_abs_sub_abs_le _ _).trans h)
  --> h : -(1 / ↑NU) ≤ |(2 * ↑b + 1) / ↑NU - 1| - |A.s v| ∧ |(2 * ↑b + 1) / ↑NU - 1| - |A.s v| ≤ 1 / ↑NU
  refine ⟨le_max_left _ _, max_le (by simp) (by linarith), by unfold uhi; linarith, ?_⟩
  --> ⊢ uhi b < 1
  have : 1 ≤ b ∧ b+2 ≤ NU := by omega
  rify at this
  --> this : 1 ≤ ↑b ∧ ↑b + 2 ≤ ↑NU
  rw [uhi, ← lt_sub_iff_add_lt, abs_lt]; /-> ⊢ -(1 - 1 / ↑NU) < (2 * ↑b + 1) / ↑NU - 1 ∧ (2 * ↑b + 1) / ↑NU - 1 < 1 - 1 / ↑NU -/ constructor <;> field_simp <;> linarith
lemma env_le (H : AX a A) (h : |u| < 1) : exp (-(3/8*A.t u^2))*A.t1 u ≤ eA a*exp (-(ec a*u^2)) := by
  suffices exp (ec a*|u|^2)*tt1 a |u| ≤ eA a*exp (3/8*tt0 a |u|^2) by
    --> this : rexp (ec a * |u| ^ 2) * tt1 a |u| ≤ eA a * rexp (3 / 8 * tt0 a |u| ^ 2)
    rwa [exp_neg, exp_neg, inv_mul_eq_div, ← div_eq_mul_inv, div_le_div_iff₀ (exp_pos _) (exp_pos _), H.eq.1, H.eq.2.1, (tt_abs a u).1, (tt_abs a u).2.1, ← sq_abs u, mul_comm]
  have k := bin_cases H (A.t u)
  --> k : if bin A (A.t u) = 0 ∨ NU ≤ bin A (A.t u) + 1 then 1 - 2e-6 ≤ |A.s (A.t u)| else 0 ≤ ulo (bin A (A.t u)) ∧ ulo (bin A (A.t u)) ≤ |A.s (A.t u)| ∧ |A.s (A.t u)| ≤ uhi (bin A (A.t u)) ∧ uhi (bin A (A.t u)) < 1
  rw [A.st u h] at k
  --> k : if … then 1 - 2e-6 ≤ |u| else 0 ≤ ulo (bin A (A.t u)) ∧ ulo (bin A (A.t u)) ≤ |u| ∧ |u| ≤ uhi (bin A (A.t u)) ∧ uhi (bin A (A.t u)) < 1
  have e0 := H.e0
  --> e0 : 0 < ec a
  have e1 : 0 < eA a := by linarith [H.e1, exp_pos (ec a)]
  have u0 := abs_nonneg u
  --> u0 : 0 ≤ |u|
  generalize |u| = w at *
  --> w : ℝ;  h : w < 1
  --> k : if … then 1 - 2e-6 ≤ w else 0 ≤ ulo (bin A (A.t u)) ∧ ulo (bin A (A.t u)) ≤ w ∧ w ≤ uhi (bin A (A.t u)) ∧ uhi (bin A (A.t u)) < 1
  --> u0 : 0 ≤ w  ⊢ rexp (ec a * w ^ 2) * tt1 a w ≤ eA a * rexp (3 / 8 * tt0 a w ^ 2)
  have p := (tt_nn H.1 u0 h).2.1
  --> p : 1 ≤ tt1 a w
  split_ifs at k with c
  --> c : bin A (A.t u) = 0 ∨ NU ≤ bin A (A.t u) + 1;  k : 1 - 2e-6 ≤ w
  · grw [(le_self_pow₀ p two_ne_zero).trans (tt_tail H.1 k h).1, pow_le_one₀ u0 h.le, mul_one, H.e1,
      ← show tt0 a w^2/4 ≤ 3/8*tt0 a w^2 by nlinarith only []]
    --> ⊢ 1000000000 * eA a * (1e-9 * rexp (tt0 a w ^ 2 / 4)) ≤ eA a * rexp (tt0 a w ^ 2 / 4)
    linarith
  --> c : ¬(bin A (A.t u) = 0 ∨ NU ≤ bin A (A.t u) + 1)
  --> k : 0 ≤ ulo (bin A (A.t u)) ∧ ulo (bin A (A.t u)) ≤ w ∧ w ≤ uhi (bin A (A.t u)) ∧ uhi (bin A (A.t u)) < 1
  obtain ⟨k0, k1, k2, k3⟩ := k
  --> k0 : 0 ≤ ulo (bin A (A.t u));  k1 : ulo (bin A (A.t u)) ≤ w;  k2 : w ≤ uhi (bin A (A.t u))
  --> k3 : uhi (bin A (A.t u)) < 1
  refine le_trans ?_ ((or_assoc.2 (H.en _ (bin_lt H _))).resolve_left c |>.trans ?_) <;> gcongr
  --> ⊢ tt1 a w ≤ tt1 a (uhi (bin A (A.t u)))
  exacts [(tt_mono H.1 u0 k2 k3).2.1, (tt_nn H.1 k0 (by linarith)).1, (tt_mono H.1 k0 k1 h).1]
def gp (x : ℝ) := exp (-x^2/2)/√(2*π)
open ProbabilityTheory in
lemma g1_HI {f x} : HI g1 f x ↔ HI volume (fun v => gp v*f v) x := by
  have this (v) : gaussianPDFReal 0 1 v = gp v := by simp [gp, gaussianPDFReal]; /-> ⊢ (√π)⁻¹ * (√2)⁻¹ * rexp (-v ^ 2 / 2) = rexp (-v ^ 2 / 2) / (√2 * √π) -/ ring
  rw [HI, HI, integral_gaussianReal_eq_integral_smul one_ne_zero, g1, gaussianReal_of_var_ne_zero _ one_ne_zero,
    integrable_withDensity_iff_integrable_smul' (by fun_prop) (by simp [gaussianPDF])]
  --> ⊢ Integrable (fun x => (gaussianPDF 0 1 x).toReal • f x) ℙ ∧ ∫ (x : ℝ), gaussianPDFReal 0 1 x • f x = x ↔ Integrable (fun v => gp v * f v) ℙ ∧ ∫ (t : ℝ), gp t * f t = x
  simp [this]
lemma hcf_eq (m k) : hcf m k = (Polynomial.hermite m).coeff k := by
  induction m generalizing k with
  --> ⊢ hcf 0 k = ↑((Polynomial.hermite 0).coeff k)
  | zero => rw [hcf]; /-> ⊢ (if 0 < k then 0 else if 0 = 0 then 1 else (if k = 0 then 0 else hcf (0 - 1) (k - 1)) - ↑(k + 1) * hcf (0 - 1) (k + 1)) = ↑((Polynomial.hermite 0).coeff k) -/ cases k <;> simp [Polynomial.coeff_one]
  | succ m ih =>
    --> ih : ∀ (k : ℕ), hcf m k = ↑((Polynomial.hermite m).coeff k)
    --> ⊢ hcf (m + 1) k = ↑((Polynomial.hermite (m + 1)).coeff k)
    rw [hcf]; by_cases h : m+1 < k
    --> h : m + 1 < k
    --> ⊢ (if m + 1 < k then 0 else if m + 1 = 0 then 1 else (if k = 0 then 0 else hcf (m + 1 - 1) (k - 1)) - ↑(k + 1) * hcf (m + 1 - 1) (k + 1)) = …
    · rw [if_pos h, Polynomial.coeff_hermite_of_lt h]; /-> ⊢ 0 = ↑0 -/ simp
    --> h : ¬m + 1 < k
    --> ⊢ (if m + 1 < k then 0 else if m + 1 = 0 then 1 else (if k = 0 then 0 else hcf (m + 1 - 1) (k - 1)) - ↑(k + 1) * hcf (m + 1 - 1) (k + 1)) = …
    rw [if_neg h]; cases k <;> simp [ih, Polynomial.coeff_derivative]; /-> h : ¬m + 1 < n✝ + 1  ⊢ (↑n✝ + 1 + 1) * ↑((Polynomial.hermite m).coeff (n✝ + 1 + 1)) = ↑((Polynomial.hermite m).coeff (n✝ + 1 + 1)) * (↑n✝ + 1 + 1) -/ ring
lemma He_one (m) : HI g1 (He m) (if m = 0 then 1 else 0) := (He_orth m 0).cg (by simp) (by cases m <;> simp)
lemma cdf_HI (m x) : HI g1 ((Set.Iio x).indicator (He m)) (cdf m x) := by
  have i (m) := (g1_HI.1 (He_one m)).1
  --> i : ∀ (m : ℕ), Integrable (fun v => gp v * He m v) volume
  refine g1_HI.2 (HI.cg ⟨(i m).indicator (measurableSet_Iio (a := x)), integral_indicator measurableSet_Iio⟩ (by simp [Set.indicator]) ?_)
  --> ⊢ ∫ (x : ℝ) in Set.Iio x, gp x * He m x = cdf m x
  rw [← integral_Iic_eq_integral_Iio]
  --> ⊢ ∫ (t : ℝ) in Set.Iic x, gp t * He m t = cdf m x
  rcases m with _ | m
  --> ⊢ ∫ (t : ℝ) in Set.Iic x, gp t * He 0 t = cdf 0 x
  · rw [eq_add_of_sub_eq (intervalIntegral.integral_Iic_sub_Iic (a := 0) (i 0).integrableOn (i 0).integrableOn)]
    --> ⊢ (∫ (x : ℝ) in 0..x, gp x * He 0 x) + ∫ (x : ℝ) in Set.Iic 0, gp x * He 0 x ∂volume = cdf 0 x
    have h1 := integral_comp_neg_Iic 0 fun x => exp (-(1/2)*x^2)
    --> h1 : ∫ (x : ℝ) in Set.Iic 0, rexp (-(1 / 2) * (-x) ^ 2) = ∫ (x : ℝ) in Set.Ioi (-0), rexp (-(1 / 2) * x ^ 2)
    have h2 := intervalIntegral.integral_comp_div (a := 0) (b := x) (c := √2) (fun x => exp (-x^2)) (by simp)
    --> h2 : ∫ (x : ℝ) in 0..x, rexp (-(x / √2) ^ 2) = √2 • ∫ (x : ℝ) in 0 / √2..x / √2, rexp (-x ^ 2)
    rw [neg_zero, integral_gaussian_Ioi] at h1
    --> h1 : ∫ (x : ℝ) in Set.Iic 0, rexp (-(1 / 2) * (-x) ^ 2) = √(π / (1 / 2)) / 2
    simp [inv_mul_eq_div, div_pow] at h1 h2
    --> h1 : ∫ (x : ℝ) in Set.Iic 0, rexp (-(x ^ 2 / 2)) = √π * √2 / 2
    --> h2 : ∫ (x : ℝ) in 0..x, rexp (-(x ^ 2 / 2)) = √2 * ∫ (x : ℝ) in 0..x / √2, rexp (-x ^ 2)
    simp [gp, cdf, erf, integral_div, neg_div, h1, h2]; field_simp; /-> ⊢ (∫ (x : ℝ) in 0..x / √2, rexp (-x ^ 2)) * 2 + √π = √π + (∫ (x : ℝ) in 0..x / √2, rexp (-x ^ 2)) * 2 -/ ring
  --> ⊢ ∫ (t : ℝ) in Set.Iic x, gp t * He (m + 1) t = cdf (m + 1) x
  have d (x) : HasDerivAt (fun x => -(gp x*He m x)) (gp x*He (m+1) x) x :=
    ((((hasDerivAt_pow 2 x).fun_neg.div_const 2).exp.div_const _).mul (He_d m x)).neg.congr_deriv (by simp [gp, He_s]; /-> ⊢ -(rexp (-x ^ 2 / 2) / (√2 * √π) * (↑m * He (m - 1) x)) + -(rexp (-x ^ 2 / 2) * (-(2 * x) / 2) / (√2 * √π) * He m x) = rexp (-x ^ 2 / 2) / (√2 * √π) * (x * He m x - ↑m * He (m - 1) x) -/ ring)
  rw [integral_Iic_of_hasDerivAt_of_tendsto' (fun x _ => d x) (i _).integrableOn
    (tendsto_zero_of_hasDerivAt_of_integrableOn_Iic (a := 0) (fun x _ => d x) (i _).integrableOn (i _).neg.integrableOn)]
  --> ⊢ -(gp x * He m x) - 0 = cdf (m + 1) x
  simp [cdf, gp, hcf_eq, He, Polynomial.aeval_eq_sum_range]; /-> ⊢ rexp (-x ^ 2 / 2) / (√2 * √π) * ∑ x_1 ∈ range (m + 1), ↑((Polynomial.hermite m).coeff x_1) * x ^ x_1 = (∑ x_1 ∈ range (m + 1), ↑((Polynomial.hermite m).coeff x_1) * x ^ x_1) * (rexp (-x ^ 2 / 2) / (√2 * √π)) -/ ring
lemma bin_HI (H : AX a A) (F : ℕ → ℝ) (m) : HI g1 (fun v => F (bin A v)*He m v) (∑ b ∈ range NU, F b*BM a b m) := by
  have this (b) : HI g1 (fun v => if bin A v < b then He m v else 0) (CD a b m) := by
    by_cases h : b = 0
    --> h : b = 0
    · simp [h, CD, HI]
    --> h : ¬b = 0
    by_cases k : b < NU
    swap
    --> k : ¬b < NU
    · simpa [CD, h, k, (bin_lt H _).trans_le (not_lt.1 k)] using He_one m
    --> k : b < NU
    refine (cdf_HI m (tv a b)).cg (fun v => ?_) (by simp [CD, h, k])
    --> v : ℝ  ⊢ (Set.Iio (tv a b)).indicator (He m) v = if bin A v < b then He m v else 0
    have := H.n0
    --> this : 0 < ↑NU
    rw [Set.indicator_apply]; refine if_congr ?_ rfl rfl
    --> ⊢ v ∈ Set.Iio (tv a b) ↔ bin A v < b
    rw [Set.mem_Iio, ← H.eq.2.2.2.lt_iff_lt, tv, ← H.eq.1, A.st, bin, Nat.floor_lt (bin_nn ..)]
    --> ⊢ A.s v < 2 * ↑b / ↑NU - 1 ↔ (A.s v + 1) * ↑NU / 2 < ↑b
    · field_simp; /-> ⊢ A.s v * ↑NU < 2 * ↑b - ↑NU ↔ ↑NU * (A.s v + 1) < 2 * ↑b -/ constructor <;> intro <;> linarith
    --> ⊢ |2 * ↑b / ↑NU - 1| < 1
    · rify at k; /-> k : ↑b < ↑NU -/ exact abs_lt.2 ⟨by simp; positivity, by field_simp; /-> ⊢ 2 * ↑b - ↑NU < ↑NU -/ linarith⟩
  refine (HI.sum _ fun b _ => ((this (b+1)).sub (this b)).mul (F b)).cg (fun v => ?_) rfl
  --> v : ℝ
  --> ⊢ ∑ i ∈ range NU, F i * ((if bin A v < i + 1 then He m v else 0) - if bin A v < i then He m v else 0) = F (bin A v) * He m v
  rw [sum_eq_single_of_mem _ (mem_range.2 (bin_lt H v))]; /-> ⊢ F (bin A v) * ((if bin A v < bin A v + 1 then He m v else 0) - if bin A v < bin A v then He m v else 0) = F (bin A v) * He m v -/ simp
  --> ⊢ ∀ b ∈ range NU, b ≠ bin A v → F b * ((if bin A v < b + 1 then He m v else 0) - if bin A v < b then He m v else 0) = 0
  intro b _ h; /-> b : ℕ;  a✝ : b ∈ range NU;  h : b ≠ bin A v -/ split_ifs <;> first | omega | simp
lemma bin_sq (H : AX a A) {f : ℝ → ℝ} (m : Measurable f) (F : ℕ → ℝ)
    (h1 : ∀ v, 1-2e-6 ≤ |A.s v| → f v^2 ≤ 1e-9*exp (tt0 a |A.s v|^2/4))
    (h2 : ∀ v b, 0 ≤ ulo b ∧ ulo b ≤ |A.s v| ∧ |A.s v| ≤ uhi b ∧ uhi b < 1 → |f v| ≤ F b) :
    ∃ x, HI g1 (f ·^2) x ∧ x ≤ ∑ b ∈ range NU, (if b = 0 ∨ NU ≤ b+1 then 0 else F b)^2*BM a b 0+0.000000002 := by
  have : HI g1 (fun v => exp (v^2/4)) _ := g1_HI.2 ((HI.mul ⟨integrable_exp_neg_mul_sq (by simp), integral_gaussian (1/4)⟩ (√(2*π))⁻¹).cg
    (fun v => by rw [gp, div_mul_eq_mul_div, ← exp_add]; ring_nf) rfl)
  --> this : HI g1 (fun v => rexp (v ^ 2 / 4)) ((√(2 * π))⁻¹ * √(π / (1 / 4)))
  have I := (bin_HI H (fun b => (if b = 0 ∨ NU ≤ b+1 then 0 else F b)^2) 0).add (this.mul 1e-9)
  --> I : HI g1 (fun t => (if bin A t = 0 ∨ NU ≤ bin A t + 1 then 0 else F (bin A t)) ^ 2 * He 0 t + 1e-9 * rexp (t ^ 2 / 4)) (∑ b ∈ range NU, (if b = 0 ∨ NU ≤ b + 1 then 0 else F b) ^ 2 * BM a b 0 + 1e-9 * ((√(2 * π))⁻¹ * √(π / (1 / 4))))
  have l (v) : f v^2 ≤ (if bin A v = 0 ∨ NU ≤ bin A v+1 then 0 else F (bin A v))^2*He 0 v+1e-9*exp (v^2/4) := by
    have k := bin_cases H v
    --> k : if bin A v = 0 ∨ NU ≤ bin A v + 1 then 1 - 2e-6 ≤ |A.s v| else 0 ≤ ulo (bin A v) ∧ ulo (bin A v) ≤ |A.s v| ∧ |A.s v| ≤ uhi (bin A v) ∧ uhi (bin A v) < 1
    split_ifs at k ⊢
    --> h✝ : bin A v = 0 ∨ NU ≤ bin A v + 1;  k : 1 - 2e-6 ≤ |A.s v|
    --> ⊢ f v ^ 2 ≤ 0 ^ 2 * He 0 v + 1e-9 * rexp (v ^ 2 / 4)
    · grw [h1 v k, ← (tt_abs _ _).1, ← H.eq.1, A.ts]; /-> ⊢ 1e-9 * rexp (v ^ 2 / 4) ≤ 0 ^ 2 * He 0 v + 1e-9 * rexp (v ^ 2 / 4) -/ simp
    --> h✝ : ¬(bin A v = 0 ∨ NU ≤ bin A v + 1)
    --> k : 0 ≤ ulo (bin A v) ∧ ulo (bin A v) ≤ |A.s v| ∧ |A.s v| ≤ uhi (bin A v) ∧ uhi (bin A v) < 1
    --> ⊢ f v ^ 2 ≤ F (bin A v) ^ 2 * He 0 v + 1e-9 * rexp (v ^ 2 / 4)
    · grw [He0, ← h2 v _ k]; simp; /-> ⊢ 0 ≤ 1e-9 * rexp (v ^ 2 / 4) -/ positivity
  have i := I.1.mono' (m.pow_const 2).aestronglyMeasurable (ae_of_all _ fun v => by simpa only [norm_pow, norm_eq_abs, sq_abs] using l v)
  --> i : Integrable (fun x => f x ^ 2) g1
  refine ⟨_, ⟨i, rfl⟩, (integral_mono i I.1 l).trans (I.2.trans_le ?_)⟩
  --> ⊢ … + 1e-9 * ((√(2 * π))⁻¹ * √(π / (1 / 4))) ≤ ∑ b ∈ range NU, (if b = 0 ∨ NU ≤ b + 1 then 0 else F b) ^ 2 * BM a b 0 + 2e-9
  grw [inv_mul_eq_div, ← sqrt_div' _ (by positivity), sqrt_le_iff.2 ⟨zero_le_two, (by field_simp; norm_num : π/(1/4)/(2*π) ≤ 2^2)⟩]; /-> ⊢ … + 1e-9 * 2 ≤ … -/ linarith
lemma kin (H : AX a A) {q} (hq : 1 ≤ q) : Kin A q (kB a+(q-1)*kA a) := by
  have e1 : A.J = fun v => tt1 a (A.s v) := by ext; /-> ⊢ A.J x✝ = tt1 a (A.s x✝) -/ simp [Ax.J, H.eq]
  have e2 : A.B = fun v => sco a (A.s v) (A.s v) := by ext; rw [sco, ← H.eq.1, A.ts]; /-> ⊢ A.B x✝ = tt2 a (A.s x✝) / tt1 a (A.s x✝) - tt1 a (A.s x✝) * x✝ -/ simp [Ax.B, e1, H.eq]
  have mA : Measurable A.J := by rw [e1]; unfold tt1; /-> ⊢ Measurable fun v => tl a + ∑ j ∈ range NE, tc a j * (↑(2 * te j + 3) * A.s v ^ (2 * te j + 2)) + 2e-4 * ((1 + A.s v ^ 2) / (1 - A.s v ^ 2) ^ 2) -/ fun_prop
  have mB : Measurable A.B := by rw [e2]; unfold sco tt0 tt1 tt2; fun_prop
  obtain ⟨x, hx, lx⟩ := bin_sq H mA (fun b => tt1 a (uhi b)) (fun v h => by simpa [e1, (tt_abs a (A.s v)).2.1] using (tt_tail H.1 h (A.lt v)).1) fun v b ⟨_, _, c, d⟩ => by
    --> v : ℝ;  b : ℕ;  x✝ : 0 ≤ ulo b ∧ ulo b ≤ |A.s v| ∧ |A.s v| ≤ uhi b ∧ uhi b < 1;  left✝¹ : 0 ≤ ulo b
    --> left✝ : ulo b ≤ |A.s v|;  c : |A.s v| ≤ uhi b;  d : uhi b < 1  ⊢ |A.J v| ≤ tt1 a (uhi b)
    rw [e1, abs_of_pos (tt_pos H.1 (A.lt v)), (tt_abs _ _).2.1]; /-> ⊢ tt1 a |A.s v| ≤ tt1 a (uhi b) -/ exact (tt_mono H.1 (abs_nonneg _) c d).2.1
  --> x : ℝ;  hx : HI g1 (fun x => A.J x ^ 2) x
  --> lx : x ≤ ∑ b ∈ range NU, (if b = 0 ∨ NU ≤ b + 1 then 0 else tt1 a (uhi b)) ^ 2 * BM a b 0 + 2e-9
  obtain ⟨y, hy, ly⟩ := bin_sq H mB (fun b => max |sco a (ulo b) (uhi b)| |sco a (uhi b) (ulo b)|)
    (fun v h => by rw [e2, ← sq_abs, (tt_abs _ _).2.2]; exact (tt_tail H.1 h (A.lt v)).2) fun v b ⟨p, q, c, d⟩ => by
    --> hq : 1 ≤ q✝;  v : ℝ;  b : ℕ;  x✝ : 0 ≤ ulo b ∧ ulo b ≤ |A.s v| ∧ |A.s v| ≤ uhi b ∧ uhi b < 1
    --> p : 0 ≤ ulo b;  q : ulo b ≤ |A.s v|;  c : |A.s v| ≤ uhi b;  d : uhi b < 1
    --> ⊢ |A.B v| ≤ max |sco a (ulo b) (uhi b)| |sco a (uhi b) (ulo b)|
    have this {u u' w w'} (p : 0 ≤ u) (q : u ≤ u') (r : u' < 1) (p' : 0 ≤ w) (q' : w ≤ w') (r' : w' < 1) : sco a u w' ≤ sco a u' w := by
      obtain ⟨_, _, _⟩ := tt_mono H.1 p q r
      --> left✝¹ : tt0 a u ≤ tt0 a u';  left✝ : tt1 a u ≤ tt1 a u';  right✝ : tt2 a u ≤ tt2 a u'
      obtain ⟨_, _, _⟩ := tt_mono H.1 p' q' r'
      --> left✝¹ : tt0 a w ≤ tt0 a w';  left✝ : tt1 a w ≤ tt1 a w';  right✝ : tt2 a w ≤ tt2 a w'
      obtain ⟨_, _, _⟩ := tt_nn H.1 p (q.trans_lt r)
      --> left✝¹ : 0 ≤ tt0 a u;  left✝ : 1 ≤ tt1 a u;  right✝ : 0 ≤ tt2 a u
      obtain ⟨_, _, _⟩ := tt_nn H.1 p' (q'.trans_lt r')
      --> left✝¹ : 0 ≤ tt0 a w;  left✝ : 1 ≤ tt1 a w;  right✝ : 0 ≤ tt2 a w
      unfold sco; /-> ⊢ tt2 a u / tt1 a w' - tt1 a w' * tt0 a w' ≤ tt2 a u' / tt1 a w - tt1 a w * tt0 a w -/ gcongr <;> linarith
    rw [e2, (tt_abs _ _).2.2]
    --> ⊢ |sco a |A.s v| |A.s v|| ≤ max |sco a (ulo b) (uhi b)| |sco a (uhi b) (ulo b)|
    exact abs_le_max_abs_abs (this p q (A.lt v) (abs_nonneg _) c d) (this (abs_nonneg _) c d p q (A.lt v))
  --> y : ℝ;  hy : HI g1 (fun x => A.B x ^ 2) y
  --> ly : y ≤ ∑ b ∈ range NU, (if b = 0 ∨ NU ≤ b + 1 then 0 else max |sco a (ulo b) (uhi b)| |sco a (uhi b) (ulo b)|) ^ 2 * BM a b 0 + 2e-9
  exact ⟨mA, mB, x, y, hx, hy, add_le_add ly (mul_le_mul_of_nonneg_left lx (sub_nonneg.2 hq))⟩
def kap (H g b : ℕ) : ℝ := (if g = b/H then 1-frac (b%H) H else 0)+if g = b/H+1 then frac (b%H) H else 0
lemma sum_blocks (G H : ℕ) (f : ℕ → ℝ) : ∑ b ∈ range (G*H), f b = ∑ h ∈ range G, ∑ j ∈ range H, f (h*H+j) := by
  induction G <;> simp [*, add_mul, sum_range_add]
lemma kap_HI (H : AX a A) {l} (hl : l < 2) (g m) : HI g1 (fun v => kap (NH l a) g (bin A v)*He m v) (WW l a g m) := by
  refine (bin_HI H (kap _ g) m).cg (fun _ => rfl) ?_
  --> ⊢ ∑ b ∈ range NU, kap (NH l a) g b * BM a b m = WW l a g m
  rw [← H.gh l hl, sum_blocks]
  --> ⊢ ∑ h ∈ range (NG l a), ∑ j ∈ range (NH l a), kap (NH l a) g (h * NH l a + j) * BM a (h * NH l a + j) m = WW l a g m
  refine sum_congr rfl fun h _ => ?_
  --> h : ℕ;  x✝ : h ∈ range (NG l a)
  --> ⊢ … = (if g = h then ∑ j ∈ range (NH l a), (1 - frac j (NH l a)) * BM a (h * NH l a + j) m else 0) + if g = h + 1 then ∑ j ∈ range (NH l a), frac j (NH l a) * BM a (h * NH l a + j) m else 0
  rw [ite_sum_zero, ite_sum_zero, ← sum_add_distrib]
  --> ⊢ … = ∑ x ∈ range (NH l a), ((if g = h then (1 - frac x (NH l a)) * BM a (h * NH l a + x) m else 0) + if g = h + 1 then frac x (NH l a) * BM a (h * NH l a + x) m else 0)
  refine sum_congr rfl fun j hj => ?_
  --> j : ℕ;  hj : j ∈ range (NH l a)
  --> ⊢ … = (if g = h then (1 - frac j (NH l a)) * BM a (h * NH l a + j) m else 0) + if g = h + 1 then frac j (NH l a) * BM a (h * NH l a + j) m else 0
  rw [mem_range] at hj
  --> hj : j < NH l a
  have := (Nat.div_mod_unique (a := h*NH l a+j) (d := h) (by omega)).2 ⟨by ring, hj⟩
  --> this : (h * NH l a + j) / NH l a = h ∧ (h * NH l a + j) % NH l a = j
  simp only [kap, this, add_mul, ite_mul, zero_mul]
def K2 (A : Ax) (l a d : ℕ) (u v : ℝ) := ∑ g ∈ range (NG l a+1), if g ≤ d ∧ d ≤ g+NG l a then kap (NH l a) g (bin A u)*kap (NH l a) (g+NG l a-d) (bin A v) else 0
lemma K2_HI {B} (H : AX 0 A) (H' : AX 1 B) {l} (hl : l < 2) (p q a b c d) :
    HI (gm 1) (fun v => K2 A l 0 p (v 0) (v 2)*K2 B l 1 q (v 1) (v 3)*HH a b c d v) (XD l 0 a c p*XD l 1 b d q) := by
  simp only [K2, XD, sum_mul_sum]; simp only [sum_mul]
  refine HI.sum _ fun g _ => HI.sum _ fun h _ => ?_
  --> g : ℕ;  x✝¹ : g ∈ range (NG l 0 + 1);  h : ℕ;  x✝ : h ∈ range (NG l 1 + 1)  ⊢ (long)
  split_ifs
  --> h✝¹ : g ≤ p ∧ p ≤ g + NG l 0;  h✝ : h ≤ q ∧ q ≤ h + NG l 1
  --> ⊢ HI (gm 1) (fun v => kap (NH l 0) g (bin A (v 0)) * kap (NH l 0) (g + NG l 0 - p) (bin A (v 2)) * (kap (NH l 1) h (bin B (v 1)) * kap (NH l 1) (h + NG l 1 - q) (bin B (v 3))) * HH a b c d v) (WW l 0 g a * WW l 0 (g + NG l 0 - p) c * (WW l 1 h b * WW l 1 (h + NG l 1 - q) d))
  · exact (HI.prod4 (kap_HI H hl g a) (kap_HI H' hl h b) (kap_HI H hl (g+NG l 0-p) c) (kap_HI H' hl (h+NG l 1-q) d)).cg (fun _ => by unfold HH; ring) (by ring)
  --> h✝¹ : g ≤ p ∧ p ≤ g + NG l 0;  h✝ : ¬(h ≤ q ∧ q ≤ h + NG l 1)
  --> ⊢ HI (gm 1) (fun v => kap (NH l 0) g (bin A (v 0)) * kap (NH l 0) (g + NG l 0 - p) (bin A (v 2)) * 0 * HH a b c d v) (WW l 0 g a * WW l 0 (g + NG l 0 - p) c * 0)
  all_goals simp [HI]
lemma kap_nn {H} (h : 0 < H) (g b) : 0 ≤ kap H g b := by
  have : b%H+1 ≤ H := Nat.mod_lt b h
  have : 0 ≤ 1-frac (b%H) H := by generalize b%H = j at *; rify at this; unfold frac; field_simp; /-> j : ℕ;  this : ↑j + 1 ≤ ↑H  ⊢ 0 * 2 * ↑H ≤ 2 * ↑H - (↑j * 2 + 1) -/ linarith
  have : 0 ≤ frac (b%H) H := by unfold frac; /-> ⊢ 0 ≤ (↑(b % H) + 1 / 2) / ↑H -/ positivity
  unfold kap; /-> ⊢ 0 ≤ (if g = b / H then 1 - frac (b % H) H else 0) + if g = b / H + 1 then frac (b % H) H else 0 -/ positivity
lemma AOK.pos (H : AOK a) {l} (hl : l < 2) : 0 < NG l a ∧ 0 < NH l a := by
  rw [← CanonicallyOrderedAdd.mul_pos, H.gh l hl]; /-> ⊢ 0 < NU -/ linarith [H.nu]
lemma K2_nn (H : AX a A) {l} (hl : l < 2) (d u v) : 0 ≤ K2 A l a d u v :=
  sum_nonneg fun _ _ => ite_nonneg (mul_nonneg (kap_nn (H.pos hl).2 ..) (kap_nn (H.pos hl).2 ..)) le_rfl
def RD (A : Ax) (l a : ℕ) (u v : ℝ) (f : ℝ → ℝ) := ∑ d ∈ range (2*NG l a+1), f (node l a d)*K2 A l a d u v
lemma RD_mono (H : AX a A) {l} (hl : l < 2) {f g : ℝ → ℝ} (h : ∀ x, f x ≤ g x) : RD A l a u v f ≤ RD A l a u v g :=
  sum_le_sum fun _ _ => mul_le_mul_of_nonneg_right (h _) (K2_nn H hl ..)
lemma RD_quad (H : AX a A) {l} (hl : l < 2) (u v) : ∃ m s, |m-wd a*(A.s u-A.s v)| ≤ rerr a ∧ s ≤ rvar l a ∧
    ∀ x p q r, RD A l a u v (fun d => p+q*(x+d)+r*(x+d)^2) = p+q*(x+m)+r*((x+m)^2+s) := by
  obtain ⟨G0, H0⟩ := H.pos hl
  --> G0 : 0 < NG l a;  H0 : 0 < NH l a
  have w0 : 0 < wd a := ww_pos a
  let t (v) := frac (bin A v%NH l a) (NH l a)
  let m (v) := 2*((bin A v/NH l a:ℕ)+t v)/NG l a-1
  have hm (v) : |m v-A.s v| ≤ 1/NU := by
    convert bin_mid H v using 3
    --> ⊢ m v = (2 * ↑(bin A v) + 1) / ↑NU - 1
    conv_rhs => rw [← H.gh l hl, ← Nat.div_add_mod (bin A v) (NH l a)]
    --> ⊢ m v = (2 * ↑(NH l a * (bin A v / NH l a) + bin A v % NH l a) + 1) / ↑(NG l a * NH l a) - 1
    simp only [m, t, frac]; push_cast; field_simp; /-> ⊢ 2 * ↑(bin A v / NH l a) * ↑(NH l a) + (2 * ↑(bin A v % NH l a) + 1) - ↑(NH l a) * ↑(NG l a) = 2 * (↑(bin A v / NH l a) * ↑(NH l a) + ↑(bin A v % NH l a)) + 1 - ↑(NH l a) * ↑(NG l a) -/ ring
  refine ⟨wd a*(m u-m v), (wd a/NG l a)^2*(2-(2*t u-1)^2-(2*t v-1)^2), ?_, ?_, fun x p q r => ?_⟩
  --> ⊢ |wd a * (m u - m v) - wd a * (A.s u - A.s v)| ≤ rerr a
  · grw [← mul_sub, sub_sub_sub_comm, abs_mul, abs_of_pos w0, abs_sub (m u-_), hm, hm, rerr]; apply le_of_eq; /-> ⊢ wd a * (1 / ↑NU + 1 / ↑NU) = 2 * wd a / ↑NU -/ ring
  --> ⊢ (wd a / ↑(NG l a)) ^ 2 * (2 - (2 * t u - 1) ^ 2 - (2 * t v - 1) ^ 2) ≤ rvar l a
  · unfold rvar; /-> ⊢ (wd a / ↑(NG l a)) ^ 2 * (2 - (2 * t u - 1) ^ 2 - (2 * t v - 1) ^ 2) ≤ 2 * (wd a / ↑(NG l a)) ^ 2 -/ linear_combination (wd a/NG l a)^2*(sq_nonneg (2*t u-1)+sq_nonneg (2*t v-1))
  --> x p q r : ℝ
  --> ⊢ … = p + q * (x + wd a * (m u - m v)) + r * ((x + wd a * (m u - m v)) ^ 2 + (wd a / ↑(NG l a)) ^ 2 * (2 - (2 * t u - 1) ^ 2 - (2 * t v - 1) ^ 2))
  have k (v) (f : ℕ → ℝ) : ∑ g ∈ range (NG l a+1), kap (NH l a) g (bin A v)*f g = (1-t v)*f (bin A v/NH l a)+t v*f (bin A v/NH l a+1) := by
    have := (Nat.div_lt_iff_lt_mul H0).2 ((bin_lt H v).trans_eq (H.gh l hl).symm)
    --> this : bin A v / NH l a < NG l a
    simp [kap, add_mul, sum_add_distrib, this, this.le, t]
  have this (f) : RD A l a u v f = ∑ g ∈ range (NG l a+1), kap (NH l a) g (bin A u)*∑ h ∈ range (NG l a+1), kap (NH l a) h (bin A v)*f (2*wd a*(g-h)/NG l a) := by
    simp only [RD, K2, mul_sum, mul_ite, mul_zero]; rw [sum_comm]
    --> ⊢ (∑ y ∈ range (NG l a + 1), ∑ x ∈ range (2 * NG l a + 1), if y ≤ x ∧ x ≤ y + NG l a then f (node l a x) * (kap (NH l a) y (bin A u) * kap (NH l a) (y + NG l a - x) (bin A v)) else 0) = ∑ x ∈ range (NG l a + 1), ∑ i ∈ range (NG l a + 1), kap (NH l a) x (bin A u) * (kap (NH l a) i (bin A v) * f (2 * wd a * (↑x - ↑i) / ↑(NG l a)))
    refine sum_congr rfl fun g hg => .symm ?_
    --> g : ℕ;  hg : g ∈ range (NG l a + 1)
    --> ⊢ ∑ i ∈ range (NG l a + 1), kap (NH l a) g (bin A u) * (kap (NH l a) i (bin A v) * f (2 * wd a * (↑g - ↑i) / ↑(NG l a))) = ∑ x ∈ range (2 * NG l a + 1), if g ≤ x ∧ x ≤ g + NG l a then f (node l a x) * (kap (NH l a) g (bin A u) * kap (NH l a) (g + NG l a - x) (bin A v)) else 0
    rw [← sum_filter]; simp at hg
    --> hg : g ≤ NG l a
    --> ⊢ … = ∑ a_1 ∈ range (2 * NG l a + 1) with g ≤ a_1 ∧ a_1 ≤ g + NG l a, f (node l a a_1) * (kap (NH l a) g (bin A u) * kap (NH l a) (g + NG l a - a_1) (bin A v))
    refine sum_nbij' (g+NG l a-·) (g+NG l a-·) (by simp; omega) (by simp; omega) (by simp; omega) (by simp; omega) fun h hh => ?_
    --> h : ℕ;  hh : h ∈ range (NG l a + 1)
    --> ⊢ kap (NH l a) g (bin A u) * (kap (NH l a) h (bin A v) * f (2 * wd a * (↑g - ↑h) / ↑(NG l a))) = f (node l a (g + NG l a - h)) * (kap (NH l a) g (bin A u) * kap (NH l a) (g + NG l a - (g + NG l a - h)) (bin A v))
    have : h ≤ g+NG l a := by simp at hh; /-> hh : h ≤ NG l a -/ omega
    rw [Nat.sub_sub_self this, ← mul_assoc, mul_comm, node]; congr 2; push_cast [this]; field_simp; /-> ⊢ ↑g - ↑h = ↑g + ↑(NG l a) - ↑h - ↑(NG l a) -/ ring
  simp only [this, k, m, Nat.cast_succ]; ring
lemma RD_const (H : AX a A) {l} (hl : l < 2) (u v c) : RD A l a u v (fun _ => c) = c := by
  obtain ⟨m, s, -, -, h⟩ := RD_quad H hl u v
  --> m s : ℝ
  --> h : ∀ (x p q r : ℝ), (RD A l a u v fun d => p + q * (x + d) + r * (x + d) ^ 2) = p + q * (x + m) + r * ((x + m) ^ 2 + s)
  simpa using h 0 c 0 0
lemma gauss_tan {b : ℝ} (hb : 0 ≤ b) (x : ℝ) : ∃ q, |q| ≤ √b ∧ ∀ y, exp (-b*y^2) ≤ exp (-b*x^2)+q*(y-x)+2*b*(y-x)^2 := by
  have l (x) : (b*x^2+1)*exp (-b*x^2) ≤ 1 := by grw [add_one_le_exp, ← exp_add]; /-> ⊢ rexp (b * x ^ 2 + -b * x ^ 2) ≤ 1 -/ simp
  have d (x) := ((hasDerivAt_pow 2 x).const_mul (-b)).exp
  --> d : ∀ (x : ℝ), HasDerivAt (fun x => rexp (-b * x ^ 2)) (rexp (-b * x ^ 2) * (-b * (↑2 * x ^ (2 - 1)))) x
  have d1 (x) : HasDerivAt (fun x => 2*b*x^2-exp (-b*x^2)) (2*b*x*(2+exp (-b*x^2))) x := (((hasDerivAt_pow 2 x).const_mul _).sub (d x)).congr_deriv (by simp; /-> ⊢ 2 * b * (2 * x) + rexp (-(b * x ^ 2)) * (b * (2 * x)) = 2 * b * x * (2 + rexp (-(b * x ^ 2))) -/ ring)
  have c := convexOn_of_hasDerivWithinAt2_nonneg convex_univ (by fun_prop) (fun x _ => (d1 x).hasDerivWithinAt)
    (fun x _ => (((hasDerivAt_id' x).const_mul (2*b)).mul ((d x).const_add 2)).hasDerivWithinAt) fun x _ => by
      --> x✝ : x ∈ interior Set.univ
      --> ⊢ 0 ≤ 2 * b * 1 * (2 + rexp (-b * x ^ 2)) + 2 * b * x * (rexp (-b * x ^ 2) * (-b * (↑2 * x ^ (2 - 1))))
      push_cast; /-> ⊢ 0 ≤ 2 * b * 1 * (2 + rexp (-b * x ^ 2)) + 2 * b * x * (rexp (-b * x ^ 2) * (-b * (2 * x ^ 1))) -/ linear_combination 4*b*l x+6*b*exp_nonneg (-b*x^2)
  --> c : ConvexOn ℝ Set.univ fun x => 2 * b * x ^ 2 - rexp (-b * x ^ 2)
  refine ⟨-2*b*x*exp (-b*x^2), ?_, fun y => ?_⟩
  --> ⊢ |-2 * b * x * rexp (-b * x ^ 2)| ≤ √b
  · refine abs_le_sqrt ?_
    --> ⊢ (-2 * b * x * rexp (-b * x ^ 2)) ^ 2 ≤ b
    linear_combination b*pow_le_one₀ (n := 2) (by positivity) (l x)+b*sq_nonneg ((b*x^2-1)*exp (-b*x^2))
  --> y : ℝ
  --> ⊢ rexp (-b * y ^ 2) ≤ rexp (-b * x ^ 2) + -2 * b * x * rexp (-b * x ^ 2) * (y - x) + 2 * b * (y - x) ^ 2
  rcases lt_trichotomy x y with h | rfl | h
  --> h : x < y
  · have := c.le_slope_of_hasDerivAt trivial trivial h (d1 x)
    --> this : 2 * b * x * (2 + rexp (-b * x ^ 2)) ≤ slope (fun x => 2 * b * x ^ 2 - rexp (-b * x ^ 2)) x y
    rw [slope_def_field, le_div_iff₀ (by linarith)] at this; /-> this : 2 * b * x * (2 + rexp (-b * x ^ 2)) * (y - x) ≤ 2 * b * y ^ 2 - rexp (-b * y ^ 2) - (2 * b * x ^ 2 - rexp (-b * x ^ 2)) -/ linarith
  --> ⊢ rexp (-b * x ^ 2) ≤ rexp (-b * x ^ 2) + -2 * b * x * rexp (-b * x ^ 2) * (x - x) + 2 * b * (x - x) ^ 2
  · simp
  --> h : y < x
  · have := c.slope_le_of_hasDerivAt trivial trivial h (d1 x)
    --> this : slope (fun x => 2 * b * x ^ 2 - rexp (-b * x ^ 2)) y x ≤ 2 * b * x * (2 + rexp (-b * x ^ 2))
    rw [slope_def_field, div_le_iff₀ (by linarith)] at this; /-> this : 2 * b * x ^ 2 - rexp (-b * x ^ 2) - (2 * b * y ^ 2 - rexp (-b * y ^ 2)) ≤ 2 * b * x * (2 + rexp (-b * x ^ 2)) * (x - y) -/ linarith
lemma RD_gauss (H : AX a A) {b} (hb : 0 ≤ b) (x u v) : RD A 0 a u v (fun d => exp (-b*(x+d)^2)) ≤ exp (-b*(x+wd a*(A.s u-A.s v))^2)+gerr a b := by
  obtain ⟨m, s, hm, hs, h⟩ := RD_quad H two_pos u v
  --> m s : ℝ;  hm : |m - wd a * (A.s u - A.s v)| ≤ rerr a;  hs : s ≤ rvar 0 a
  --> h : ∀ (x p q r : ℝ), (RD A 0 a u v fun d => p + q * (x + d) + r * (x + d) ^ 2) = p + q * (x + m) + r * ((x + m) ^ 2 + s)
  generalize wd a*_ = z at *
  --> z : ℝ;  hm : |m - z| ≤ rerr a
  --> ⊢ (RD A 0 a u v fun d => rexp (-b * (x + d) ^ 2)) ≤ rexp (-b * (x + z) ^ 2) + gerr a b
  obtain ⟨q, hq, l⟩ := gauss_tan hb (x+z)
  --> q : ℝ;  hq : |q| ≤ √b
  --> l : ∀ (y : ℝ), rexp (-b * y ^ 2) ≤ rexp (-b * (x + z) ^ 2) + q * (y - (x + z)) + 2 * b * (y - (x + z)) ^ 2
  refine (RD_mono H two_pos fun d => (l _).trans_eq (by ring)).trans ((h (-z) (exp (-b*(x+z)^2)) q (2*b)).trans_le ?_)
  --> ⊢ rexp (-b * (x + z) ^ 2) + q * (-z + m) + 2 * b * ((-z + m) ^ 2 + s) ≤ rexp (-b * (x + z) ^ 2) + gerr a b
  grw [neg_add_eq_sub, le_abs_self (q*_), abs_mul, ← sq_abs (m-z), hm, hq, hs, gerr]; /-> ⊢ rexp (-b * (x + z) ^ 2) + √b * rerr a + 2 * b * (rerr a ^ 2 + rvar 0 a) ≤ rexp (-b * (x + z) ^ 2) + (2 * b * (rvar 0 a + rerr a ^ 2) + √b * rerr a) -/ linarith
  --> ⊢ 0 ≤ rerr a
  exact (abs_nonneg _).trans hm
end WC
end

/-! ## The mean repulsion of one pair -/
set_option maxHeartbeats 1000000
open MeasureTheory Filter Topology Real Finset
noncomputable section
namespace WC
open Numerics Matrix
variable {A B : Ax} {r : M2}
def DU (R : Space) (u : R4) : Space := R+!₂[wd 0*(u 0-u 2), wd 1*(u 1-u 3)]
def DV (A B : Ax) (R : Space) (v : R4) := DU R (Sm ![A,B,A,B] v)
@[fun_prop] lemma DU_cont (R) : Continuous (DU R) := by unfold DU; /-> ⊢ Continuous fun u => R + !₂[wd 0 * (u 0 - u 2), wd 1 * (u 1 - u 3)] -/ fun_prop
@[fun_prop] lemma DV_cont (R) : Continuous (DV A B R) := by unfold DV; /-> ⊢ Continuous fun v => DU R (Sm ![A, B, A, B] v) -/ fun_prop
lemma DV_sq (R v) : ‖DV A B R v‖^2 = (R 0+wd 0*(A.s (v 0)-A.s (v 2)))^2+(R 1+wd 1*(B.s (v 1)-B.s (v 3)))^2 := by
  rw [← dot_self]; /-> ⊢ dot (DV A B R v) (DV A B R v) = … -/ simp [dot, DV, DU, Sm, sq]
lemma phi_bd {c p} (c0 : 0 < c) (r0 : 0 < core) : 2*max 0 (c-p)/(c*core) ≤ phi c p ∧ (-c ≤ p → phi c p ≤ 3/√(c/2)+4/core) := by
  have e := sq_sqrt (x := max p (c/2)) (by positivity)
  --> e : √(max p (c / 2)) ^ 2 = max p (c / 2)
  obtain ⟨a, b⟩ := max_le_iff.1 e.ge
  --> a : p ≤ √(max p (c / 2)) ^ 2;  b : c / 2 ≤ √(max p (c / 2)) ^ 2
  refine ⟨le_add_of_nonneg_left (div_nonneg (by linarith) (by positivity)), fun h => add_le_add ?_ ?_⟩
  --> h : -c ≤ p  ⊢ (3 * √(max p (c / 2)) ^ 2 - p) / (2 * √(max p (c / 2)) ^ 3) ≤ 3 / √(c / 2)
  · trans 3/√(max p (c/2))
    --> ⊢ (3 * √(max p (c / 2)) ^ 2 - p) / (2 * √(max p (c / 2)) ^ 3) ≤ 3 / √(max p (c / 2))
    · field_simp; /-> ⊢ 3 * √(max p (c / 2)) ^ 2 - p ≤ 3 * 2 * √(max p (c / 2)) ^ 2 -/ linarith
    --> ⊢ 3 / √(max p (c / 2)) ≤ 3 / √(c / 2)
    · gcongr; /-> ⊢ c / 2 ≤ max p (c / 2) -/ simp
  --> h : -c ≤ p  ⊢ 2 * max 0 (c - p) / (c * core) ≤ 4 / core
  · grw [max_le (c := 2*c) (by linarith) (by linarith)]; field_simp; /-> ⊢ 2 ^ 2 ≤ 4 -/ norm_num
lemma phi_nn {c p} (c0 : 0 < c) (r0 : 0 < core) : 0 ≤ phi c p := le_trans (by positivity) (phi_bd c0 r0).1
def Sg (r : Space) := if ‖r‖ < core then 1/‖r‖ else 0
lemma Sg_nn (r) : 0 ≤ Sg r := by unfold Sg; /-> ⊢ 0 ≤ if ‖r‖ < core then 1 / ‖r‖ else 0 -/ positivity
@[fun_prop] lemma Sg_meas : Measurable Sg := .ite (measurableSet_lt measurable_norm measurable_const) (by fun_prop) measurable_const
lemma phi_tan {c} (c0 : 0 < c) (r0 : 0 < core) (r) : ∃ a b, 0 ≤ b ∧ 1/‖r‖ ≤ a-b*‖r‖^2+Sg r ∧ ∀ p, a-b*p ≤ phi c p := by
  unfold Sg; generalize ‖r‖ = x
  --> x : ℝ
  --> ⊢ ∃ a b, 0 ≤ b ∧ (1 / x ≤ a - b * x ^ 2 + if x < core then 1 / x else 0) ∧ ∀ (p : ℝ), a - b * p ≤ phi c p
  split_ifs with h
  --> h : x < core  ⊢ ∃ a b, 0 ≤ b ∧ 1 / x ≤ a - b * x ^ 2 + 1 / x ∧ ∀ (p : ℝ), a - b * p ≤ phi c p
  · exact ⟨0, 0, by simp [phi_nn c0 r0]⟩
  --> h : ¬x < core  ⊢ ∃ a b, 0 ≤ b ∧ 1 / x ≤ a - b * x ^ 2 + 0 ∧ ∀ (p : ℝ), a - b * p ≤ phi c p
  have x0 : 0 < x := by linarith
  rcases le_total (x^2) (c/2) with k | k
  --> k : x ^ 2 ≤ c / 2
  · refine ⟨2/core, 2/(c*core), by positivity, ?_, fun p => ?_⟩
    --> ⊢ 1 / x ≤ 2 / core - 2 / (c * core) * x ^ 2 + 0
    · grw [k, ← not_lt.1 h]; field_simp; /-> ⊢ 1 ≤ 2 - 1 + core * 0 -/ linarith
    --> p : ℝ  ⊢ 2 / core - 2 / (c * core) * p ≤ phi c p
    · grw [← (phi_bd c0 r0).1, ← le_max_right]; field_simp; /-> ⊢ c - p ≤ c - p -/ rfl
  --> k : c / 2 ≤ x ^ 2
  refine ⟨3/(2*x), 1/(2*x^3), by positivity, by field_simp; linarith, fun p => le_add_of_le_of_nonneg ?_ (by positivity)⟩
  --> p : ℝ
  --> ⊢ 3 / (2 * x) - 1 / (2 * x ^ 3) * p ≤ (3 * √(max p (c / 2)) ^ 2 - p) / (2 * √(max p (c / 2)) ^ 3)
  have e := sq_sqrt (x := max p (c/2)) (by positivity)
  --> e : √(max p (c / 2)) ^ 2 = max p (c / 2)
  have y0 : 0 < √(max p (c/2)) := by positivity
  generalize √_ = y at *
  --> y : ℝ;  e : y ^ 2 = max p (c / 2);  y0 : 0 < y
  --> ⊢ 3 / (2 * x) - 1 / (2 * x ^ 3) * p ≤ (3 * y ^ 2 - p) / (2 * y ^ 3)
  have : 0 ≤ (y^2-p)*(x^3-y^3) := by
    rcases max_cases p (c/2) with h | h
    --> h : max p (c / 2) = p ∧ c / 2 ≤ p
    · simp [e, h.1]
    --> h : max p (c / 2) = c / 2 ∧ p < c / 2
    · exact mul_nonneg (by linarith [h.1]) (sub_nonneg.2 (by gcongr; /-> ⊢ y ≤ x -/ nlinarith [h.1]))
  field_simp; /-> ⊢ (3 * x ^ 2 - p) * y ^ 3 ≤ x ^ 3 * (3 * y ^ 2 - p) -/ linear_combination this+y^2*(2*x+y)*sq_nonneg (x-y)
lemma RD_lin (H : AX a A) {l} (hl : l < 2) (u v x p q c) (f : ℝ → ℝ) (q0 : 0 ≤ q) (h : ∀ d, p-q*((c+(x+d)^2)/1.000001) ≤ f d) :
    p-q*((x+wd a*(A.s u-A.s v))^2+(c+rvar l a+1000001*rerr a^2)/1.000001) ≤ RD A l a u v f := by
  obtain ⟨m, s, hm, hs, e⟩ := RD_quad H hl u v
  --> m s : ℝ;  hm : |m - wd a * (A.s u - A.s v)| ≤ rerr a;  hs : s ≤ rvar l a
  --> e : ∀ (x p q r : ℝ), (RD A l a u v fun d => p + q * (x + d) + r * (x + d) ^ 2) = p + q * (x + m) + r * ((x + m) ^ 2 + s)
  generalize wd a*_ = z at *
  --> z : ℝ;  hm : |m - z| ≤ rerr a
  --> ⊢ p - q * ((x + z) ^ 2 + (c + rvar l a + 1000001 * rerr a ^ 2) / 1.000001) ≤ RD A l a u v f
  refine le_trans (le_of_le_of_eq ?_ (e x (p-q*c/1.000001) 0 (-q/1.000001)).symm) (RD_mono H hl fun d => by linear_combination h d)
  --> ⊢ … ≤ p - q * c / 1.000001 + 0 * (x + m) + -q / 1.000001 * ((x + m) ^ 2 + s)
  grw [← hm, ← hs, sq_abs]
  --> ⊢ p - q * ((x + z) ^ 2 + (c + s + 1000001 * (m - z) ^ 2) / 1.000001) ≤ …
  linear_combination q/1.000001*sq_nonneg ((x+z)/1000-1000*(m-z))
lemma hm_eq {i j} (h : fro (cv i j) ≤ 1/9) (a b c d) (ha : a < deg i j) (hb : b < deg i j) : hm i j a b c d = HM (cv i j) a b c d := by
  rw [hm, HM_rec h, if_neg (by omega)]
  split_ifs
  --> h✝ : 0 < a
  --> ⊢ cv i j 0 0 * ↑c * hm i j (a - 1) b (c - 1) d + cv i j 0 1 * ↑d * hm i j (a - 1) b c (d - 1) = cv i j 0 0 * ↑c * HM (cv i j) (a - 1) b (c - 1) d + cv i j 0 1 * ↑d * HM (cv i j) (a - 1) b c (d - 1)
  iterate 2 rw [hm_eq h _ _ _ _ (by omega) (by omega), hm_eq h _ _ _ _ (by omega) (by omega)]
  --> h✝² : ¬0 < a;  h✝¹ : ¬0 < b;  h✝ : c + d = 0  ⊢ 1 = 1
  all_goals rfl
termination_by a+b
lemma shell_le (H : AX 0 A) (H' : AX 1 B) {i j l} (h : fro (cv i j) ≤ 1/9) (hl : l < 2) (r0 : 0 < core) (R : Space) :
    ∃ F, Integrable F (gm (C4 (cv i j))) ∧ ∫ v, F v ∂gm (C4 (cv i j)) ≤ shell i j l (R 0) (R 1) ∧ ∀ v, 1/‖DV A B R v‖ ≤ F v+Sg (DV A B R v) := by
  have c0 : 0 < shift l := by
    have := H.n0; have : 0 < wd 0 := ww_pos 0
    unfold shift rvar rerr; /-> ⊢ 0 < 2 * (wd 0 / ↑(NG l 0)) ^ 2 + 2 * (wd 1 / ↑(NG l 1)) ^ 2 + 1000001 * ((2 * wd 0 / ↑NU) ^ 2 + (2 * wd 1 / ↑NU) ^ 2) -/ positivity
  let f (x y) := phi (shift l) (((R 0+x)^2+(R 1+y)^2-shift l)/1.000001)
  let F (v : R4) := RD A l 0 (v 0) (v 2) fun x => RD B l 1 (v 1) (v 3) (f x)
  have bd (v) : |F v| ≤ 3/√(shift l/2)+4/core := by
    rw [abs_of_nonneg ((RD_const H hl _ _ 0).ge.trans (RD_mono H hl fun x => (RD_const H' hl _ _ 0).ge.trans (RD_mono H' hl fun y => phi_nn c0 r0)) : 0 ≤ F v)]
    --> ⊢ F v ≤ 3 / √(shift l / 2) + 4 / core
    refine (RD_mono H hl fun x => (RD_mono H' hl fun y => (phi_bd c0 r0).2 ?_).trans (RD_const H' hl ..).le).trans (RD_const H hl ..).le
    --> x y : ℝ  ⊢ -shift l ≤ ((R.ofLp 0 + x) ^ 2 + (R.ofLp 1 + y) ^ 2 - shift l) / 1.000001
    linear_combination (sq_nonneg (R 0+x)+sq_nonneg (R 1+y)+c0.le/1000000)/1.000001
  have I : Integrable F (gm (C4 (cv i j))) := by
    refine .of_bound (Measurable.aestronglyMeasurable ?_) _ (ae_of_all _ bd)
    --> ⊢ Measurable F
    have this (A a d i j) : Measurable fun v : R4 => K2 A l a d (v i) (v j) := Finset.measurable_sum _ fun g _ => by split_ifs <;> fun_prop
    exact Finset.measurable_sum _ fun _ _ => (Finset.measurable_sum _ fun _ _ => (this ..).const_mul _).mul (this _ _ _ _ _)
  refine ⟨F, I, ?_, fun v => ?_⟩
  --> ⊢ ∫ (v : Fin 4 → ℝ), F v ∂gm (C4 (cv i j)) ≤ shell i j l (R.ofLp 0) (R.ofLp 1)
  · refine (mehler h (range (deg i j)) I bd fun a b c d => (HI.sum (range (2*NG l 0+1)) fun p _ => HI.sum (range (2*NG l 1+1)) fun q _ =>
      (K2_HI H H' hl p q a b c d).mul (f (node l 0 p) (node l 1 q))).cg (fun v => by simp only [F, RD]; sums; congr! 1; ring) rfl).trans_eq ?_
    simp +contextual only [← hm_eq h, ← mem_range]
    simp only [shell]; refine congrArg₂ _ ?_ rfl
    simp only [mul_sum (range (2*NG l 0+1)), sum_comm (s := range (deg i j)) (t := range (2*NG l 0+1)), sum_mul]
    simp only [mul_sum]; congr! 6; simp only [f, nf]; /-> a✝⁵ : x✝⁵ ∈ range (2 * NG l 0 + 1);  a✝⁴ : x✝⁴ ∈ range (deg i j);  a✝³ : x✝³ ∈ range (deg i j);  a✝² : x✝² ∈ range (deg i j);  a✝¹ : x✝¹ ∈ range (deg i j);  a✝ : x✝ ∈ range (2 * NG l 1 + 1)  ⊢ (long) -/ ring
  --> v : R4
  obtain ⟨a, b, b0, l1, l2⟩ := phi_tan c0 r0 (DV A B R v)
  --> a b : ℝ;  b0 : 0 ≤ b;  l1 : 1 / ‖DV A B R v‖ ≤ a - b * ‖DV A B R v‖ ^ 2 + Sg (DV A B R v)
  --> l2 : ∀ (p : ℝ), a - b * p ≤ phi (shift l) p
  rw [DV_sq] at l1
  --> l1 : 1 / ‖DV A B R v‖ ≤ a - b * ((R.ofLp 0 + wd 0 * (A.s (v 0) - A.s (v 2))) ^ 2 + (R.ofLp 1 + wd 1 * (B.s (v 1) - B.s (v 3))) ^ 2) + Sg (DV A B R v)
  refine le_trans ?_ (add_le_add (RD_lin H hl _ _ (R 0) (a-b*(R 1+wd 1*(B.s (v 1)-B.s (v 3)))^2) b (rvar l 1+1000001*rerr 1^2-shift l) _ b0 fun x =>
    le_trans ?_ (RD_lin H' hl _ _ (R 1) a b ((R 0+x)^2-shift l) _ b0 fun y => le_trans ?_ (l2 _))) le_rfl)
  --> ⊢ 1 / ‖DV A B R v‖ ≤ a - b * (R.ofLp 1 + wd 1 * (B.s (v 1) - B.s (v 3))) ^ 2 - b * ((R.ofLp 0 + wd 0 * (A.s (v 0) - A.s (v 2))) ^ 2 + (rvar l 1 + 1000001 * rerr 1 ^ 2 - shift l + rvar l 0 + 1000001 * rerr 0 ^ 2) / 1.000001) + Sg (DV A B R v)
  · unfold shift; /-> ⊢ 1 / ‖DV A B R v‖ ≤ … - b * (… + (rvar l 1 + 1000001 * rerr 1 ^ 2 - (rvar l 0 + rvar l 1 + 1000001 * (rerr 0 ^ 2 + rerr 1 ^ 2)) + rvar l 0 + 1000001 * rerr 0 ^ 2) / 1.000001) + Sg (DV A B R v) -/ linear_combination l1
  --> x : ℝ
  --> ⊢ a - b * (R.ofLp 1 + wd 1 * (B.s (v 1) - B.s (v 3))) ^ 2 - b * ((rvar l 1 + 1000001 * rerr 1 ^ 2 - shift l + (R.ofLp 0 + x) ^ 2) / 1.000001) ≤ a - b * ((R.ofLp 1 + wd 1 * (B.s (v 1) - B.s (v 3))) ^ 2 + ((R.ofLp 0 + x) ^ 2 - shift l + rvar l 1 + 1000001 * rerr 1 ^ 2) / 1.000001)
  all_goals apply le_of_eq; ring
lemma Lk_bd {a} (ha : 0 ≤ a) (r) : 0 ≤ Lk a r ∧ Lk a r ≤ a*(2/√π) :=
  ⟨integral_nonneg fun _ => (Gt_pos ..).le, (integral_mono (Gt_ioc ..) (integrable_const (2/√π)) fun t =>
    mul_le_of_le_one_right (by positivity) (by simp; positivity)).trans (by simp [ha])⟩
lemma Sg_int (r0 : 0 < core) (R) : ∃ x ≤ 16*rho*core, HI volume (fun t => Sg (R+lat t)) x := by
  have a0 : 0 < √π/(4*core) := by positivity
  have K := (Kl_int a0).mul 2
  --> K : HI volume (fun t => 2 * Kk (√π / (4 * core)) (lat t)) (2 * k0 (√π / (4 * core)))
  have l : ∀ᵐ t, Sg (lat t) ≤ 2*Kk (√π/(4*core)) (lat t) := (Measure.ae_ne volume 0).mono fun t h => by
    --> t : R2;  h : t ≠ 0  ⊢ Sg (lat t) ≤ 2 * Kk (√π / (4 * core)) (lat t)
    have h : lat t ≠ 0 := by simpa using h
    unfold Sg; split_ifs with c
    --> c : ‖lat t‖ < core  ⊢ 1 / ‖lat t‖ ≤ 2 * Kk (√π / (4 * core)) (lat t)
    · grw [Kk, (Lk_bd a0.le _).2]; field_simp; /-> ⊢ 4 * core ≤ 2 * (4 * core - ‖lat t‖ * 2) -/ linarith
    --> c : ¬‖lat t‖ < core  ⊢ 0 ≤ 2 * Kk (√π / (4 * core)) (lat t)
    · linarith [Kk_nn a0.le h]
  have i : Integrable fun t => Sg (lat t) := K.1.mono' (Measurable.aestronglyMeasurable (by fun_prop)) (by simpa [abs_of_nonneg, Sg_nn] using l)
  obtain ⟨p, rfl⟩ := lat.surjective R
  --> p : R2  ⊢ ∃ x ≤ 16 * rho * core, HI volume (fun t => Sg (lat p + lat t)) x
  exact ⟨_, (integral_mono_ae i K.1 l).trans (by rw [K.2, k0]; field_simp; linarith), (HI.mp ⟨i, rfl⟩ (measurePreserving_add_left _ p)).cg (by simp) rfl⟩
lemma gden_le (h : fro r ≤ 1/9) (v) : gden (C4 r) v ≤ 1/32*∏ i, exp (-(3/8*v i^2)) := by
  have p := C4_pd h
  --> p : (C4 r).PosDef
  rw [gden, ← exp_sum]; gcongr ?_*exp ?_
  --> ⊢ (√(C4 r).det)⁻¹ * (√(2 * π))⁻¹ ^ Fintype.card (Fin 4) ≤ 1 / 32
  · have : 8/9 ≤ √(C4 r).det := le_sqrt_of_sq_le (by grw [C4_det, dt4, h, ← sq_nonneg (_-_:ℝ)]; /-> ⊢ (8 / 9) ^ 2 ≤ 1 - 1 / 9 + 0 -/ norm_num)
    grw [← this, show Fintype.card (Fin 4) = 2*2 from rfl, pow_mul, inv_pow, sq_sqrt (by positivity), ← pi_gt_three]; /-> ⊢ (8 / 9)⁻¹ * (2 * 3)⁻¹ ^ 2 ≤ 1 / 32 -/ norm_num
  --> ⊢ -(v ⬝ᵥ (C4 r)⁻¹ *ᵥ v) / 2 ≤ ∑ x, -(3 / 8 * v x ^ 2)
  have h1 := p.posSemidef.dotProduct_mulVec_nonneg ((C4 r)⁻¹ *ᵥ v-(3/4:ℝ)•v)
  --> h1 : 0 ≤ star ((C4 r)⁻¹ *ᵥ v - (3 / 4) • v) ⬝ᵥ C4 r *ᵥ ((C4 r)⁻¹ *ᵥ v - (3 / 4) • v)
  have e : C4 r *ᵥ (C4 r)⁻¹ *ᵥ v = v := by simp [p.det_pos.ne']
  have e2 : (C4 r)⁻¹ *ᵥ v ⬝ᵥ C4 r *ᵥ v = v ⬝ᵥ v := by rw [dotProduct_mulVec, ← mulVec_transpose, show (C4 r)ᵀ = C4 r from p.1, e]
  simp only [star_trivial, mulVec_sub, mulVec_smul, e, dotProduct_sub, sub_dotProduct, dotProduct_smul, smul_dotProduct, e2, smul_eq_mul, dotProduct_comm _ v] at h1
  --> h1 : 0 ≤ v ⬝ᵥ (C4 r)⁻¹ *ᵥ v - 3 / 4 * v ⬝ᵥ v - 3 / 4 * (v ⬝ᵥ v - 3 / 4 * v ⬝ᵥ C4 r *ᵥ v)
  rw [sum_neg_distrib, ← mul_sum, show ∑ i, v i^2 = v ⬝ᵥ v by simp [dotProduct, sq]]
  --> ⊢ -(v ⬝ᵥ (C4 r)⁻¹ *ᵥ v) / 2 ≤ -(3 / 8 * v ⬝ᵥ v)
  linarith [(C4_bd h v).2]
lemma sing_le (H : AX 0 A) (H' : AX 1 B) (h : fro r ≤ 1/9) (r0 : 0 < core) (R : Space) :
    Integrable (fun v => Sg (DV A B R v)) (gm (C4 r)) ∧ ∫ v, Sg (DV A B R v) ∂gm (C4 r) ≤ sing (R 0) (R 1) := by
  obtain ⟨x, hx, I⟩ := Sg_int r0 R
  --> x : ℝ;  hx : x ≤ 16 * rho * core;  I : HI volume (fun t => Sg (R + lat t)) x
  let G (t : R2) := ∏ a : Fin 2, exp (-(ec a/2)*t a^2)
  have J : HI volume G (√(π/(ec 0/2))*√(π/(ec 1/2))) :=
    ⟨Integrable.fintype_prod (f := fun (a : Fin 2) x => exp (-(ec a/2)*x^2)) fun a => integrable_exp_neg_mul_sq (by fin_cases a <;> simp [H.e0, H'.e0]),
     (integral_fintype_prod_volume_eq_prod fun (a : Fin 2) x => exp (-(ec a/2)*x^2)).trans (by simp only [integral_gaussian, Fin.prod_univ_two]; /-> ⊢ √(π / (ec ↑0 / 2)) * √(π / (ec ↑1 / 2)) = √(π / (ec 0 / 2)) * √(π / (ec 1 / 2)) -/ rfl)⟩
  let M : Matrix (Fin 4) (Fin 4) ℝ := !![1/2,-1/2,-1/2,1/2;0,1,0,-1;1,0,1,0;0,1,0,1]
  have d : M.det = 2 := by simp [M, det_succ_row_zero, Fin.sum_univ_succ, Fin.succAbove]; /-> ⊢ 2⁻¹ * (1 + 1) + -1 / 2 * (-1 + -1) = 2 -/ norm_num
  have K := HI.mp ⟨I.1.mul_prod J.1, integral_prod_mul (fun t => Sg (R+lat t)) G⟩ ((volume_measurePreserving_sumPiEquivProdPi fun _ => ℝ).comp
    (volume_preserving_arrowCongr' (finSumFinEquiv (m := 2) (n := 2)).symm (.refl ℝ) (.id _)))
  --> K : HI volume (fun x => Sg (R + lat ((⇑(MeasurableEquiv.sumPiEquivProdPi fun x => ℝ) ∘ ⇑(MeasurableEquiv.arrowCongr' finSumFinEquiv.symm (MeasurableEquiv.refl ℝ))) x).1) * G ((⇑(MeasurableEquiv.sumPiEquivProdPi fun x => ℝ) ∘ ⇑(MeasurableEquiv.arrowCongr' finSumFinEquiv.symm (MeasurableEquiv.refl ℝ))) x).2) ((∫ (x : R2), Sg (R + lat x) ∂volume) * ∫ (y : R2), G y ∂volume)
  have K := (HI.mp ⟨K.1.smul_measure ENNReal.ofReal_ne_top, (integral_smul_measure _ _).trans (congrArg _ K.2)⟩
    ⟨(LinearMap.continuous_on_pi _).measurable, map_matrix_volume_pi_eq_smul_volume_pi (M := M) (by simp [d])⟩).mul (env 0 (R 0)*env 1 (R 1)/32)
  --> K : HI volume (fun t => env 0 (R.ofLp 0) * env 1 (R.ofLp 1) / 32 * (Sg (R + lat (… ((toLin' M) t)).1) * G (… ((toLin' M) t)).2)) (env 0 (R.ofLp 0) * env 1 (R.ofLp 1) / 32 * (ENNReal.ofReal |M.det⁻¹|).toReal • …)
  have K := K.cg (g := fun u => env 0 (R 0)*env 1 (R 1)/32*(Sg (DU R u)*G ![u 0+u 2, u 1+u 3])) (fun u => by
    --> u : R4  ⊢ (long)
    change _*(Sg (R+lat fun a => (M *ᵥ u) (Fin.castAdd 2 a))*G fun a => (M *ᵥ u) (Fin.natAdd 2 a)) = _
    --> ⊢ env 0 (R.ofLp 0) * env 1 (R.ofLp 1) / 32 * (Sg (R + lat fun a => (M *ᵥ u) (Fin.castAdd 2 a)) * G fun a => (M *ᵥ u) (Fin.natAdd 2 a)) = env 0 (R.ofLp 0) * env 1 (R.ofLp 1) / 32 * (Sg (DU R u) * G ![u 0 + u 2, u 1 + u 3])
    congr 3 <;> ext a <;> fin_cases a <;> simp [DU, lat0, lat1, M, wd, dotProduct, Fin.sum_univ_four, Fin.castAdd, Fin.castLE, Fin.addNat, sub_eq_add_neg]; ring) rfl
  --> K : HI volume (fun u => … * (Sg (DU R u) * G ![u 0 + u 2, u 1 + u 3])) …
  have l (u) (hu : u ∈ Bx _) : ‖uden ![A,B,A,B] (C4 r) u*Sg (DU R u)‖ ≤ env 0 (R 0)*env 1 (R 1)/32*(Sg (DU R u)*G ![u 0+u 2, u 1+u 3]) := by
    by_cases k : ‖DU R u‖ < core
    swap
    --> k : ¬‖DU R u‖ < core
    · simp [Sg, k]
    --> k : ‖DU R u‖ < core
    have s0 := Sg_nn (DU R u)
    --> s0 : 0 ≤ Sg (DU R u)
    have e {a} (H : AOK a) (x u v) (k : |x+wd a*(u-v)| < core) : eA a*exp (-(ec a*u^2))*(eA a*exp (-(ec a*v^2))) ≤ env a x*exp (-(ec a/2)*(u+v)^2) := by
      have w0 : 0 < wd a := ww_pos a
      have e0 := H.e0
      --> e0 : 0 < ec a
      have : (max 0 (|x|-core)/wd a)^2 ≤ (u-v)^2 := by
        rw [← sq_abs (u-v)]; gcongr; rw [div_le_iff₀' w0, ← abs_of_pos w0, ← abs_mul]; generalize wd a*_ = z at k ⊢; clear * - k; /-> z : ℝ;  k : |x + z| < core  ⊢ max 0 (|x| - core) ≤ |z| -/ grind
      rw [mul_mul_mul_comm, ← sq, env, mul_assoc, ← exp_add, ← exp_add]; gcongr _*exp ?_; /-> ⊢ -(ec a * u ^ 2) + -(ec a * v ^ 2) ≤ -(ec a / 2) * (max 0 (|x| - core) / wd a) ^ 2 + -(ec a / 2) * (u + v) ^ 2 -/ linear_combination ec a/2*this
    have p {a} (H : AOK a) : 0 < eA a := by linarith only [H.e1, exp_pos (ec a)]
    have p0 := p H.1; have p1 := p H'.1
    --> p0 : 0 < eA 0;  p1 : 0 < eA 1
    have e := mul_le_mul (e H.1 (R 0) (u 0) (u 2) ((PiLp.norm_apply_le (DU R u) 0).trans_lt k)) (e H'.1 (R 1) (u 1) (u 3) ((PiLp.norm_apply_le (DU R u) 1).trans_lt k)) (by positivity) (by unfold env; /-> ⊢ 0 ≤ eA 0 ^ 2 * rexp (-(ec 0 / 2) * (max 0 (|R.ofLp 0| - core) / wd 0) ^ 2) * rexp (-(ec 0 / 2) * (u 0 + u 2) ^ 2) -/ positivity)
    --> e : eA 0 * rexp (-(ec 0 * u 0 ^ 2)) * (eA 0 * rexp (-(ec 0 * u 2 ^ 2))) * (eA 1 * rexp (-(ec 1 * u 1 ^ 2)) * (eA 1 * rexp (-(ec 1 * u 3 ^ 2)))) ≤ env 0 (R.ofLp 0) * rexp (-(ec 0 / 2) * (u 0 + u 2) ^ 2) * (env 1 (R.ofLp 1) * rexp (-(ec 1 / 2) * (u 1 + u 3) ^ 2))
    have q (i) := (![A,B,A,B] i).pos _ (hu i)
    --> q : ∀ (i : Fin (Nat.succ 0).succ.succ.succ), 0 < (![A, B, A, B] i).t1 (u i)
    have q1 := prod_pos (s := univ) fun i _ => q i
    --> q1 : 0 < ∏ i, (![A, B, A, B] i).t1 (u i)
    have := prod_le_prod (s := univ) (fun i _ => (mul_pos (exp_pos _) (q i)).le) fun i _ => env_le (a := ![0,1,0,1] i) (A := ![A,B,A,B] i) (by fin_cases i; exacts [H, H', H, H']) (hu i)
    --> this : ∏ i, rexp (-(3 / 8 * (![A, B, A, B] i).t (u i) ^ 2)) * (![A, B, A, B] i).t1 (u i) ≤ ∏ i, eA (![0, 1, 0, 1] i) * rexp (-(ec (![0, 1, 0, 1] i) * u i ^ 2))
    grw [norm_of_nonneg (mul_nonneg (uden_pos _ (C4_pd h) hu).le s0), uden, gden_le h, mul_assoc (1/32), ← prod_mul_distrib]
    --> ⊢ (1 / 32 * ∏ x, rexp (-(3 / 8 * Tm ![A, B, A, B] u x ^ 2)) * (![A, B, A, B] x).t1 (u x)) * Sg (DU R u) ≤ …
    unfold Tm; grw [this]; simp [G, Fin.prod_univ_four] at e ⊢; /-> e : … ≤ env 0 (R.ofLp 0) * rexp (-(ec 0 / 2 * (u 0 + u 2) ^ 2)) * (env 1 (R.ofLp 1) * rexp (-(ec 1 / 2 * (u 1 + u 3) ^ 2)))  ⊢ 32⁻¹ * (eA 0 * rexp (-(ec 0 * u 0 ^ 2)) * (eA 1 * rexp (-(ec 1 * u 1 ^ 2))) * (eA 0 * rexp (-(ec 0 * u 2 ^ 2))) * (eA 1 * rexp (-(ec 1 * u 3 ^ 2)))) * Sg (DU R u) ≤ … * (Sg (DU R u) * (rexp (-(ec 0 / 2 * (u 0 + u 2) ^ 2)) * rexp (-(ec 1 / 2 * (u 1 + u 3) ^ 2)))) -/ linear_combination Sg (DU R u)/32*e
  have c := cov ![A,B,A,B] (C4_pd h) fun u => Sg (DU R u)
  --> c : ∫ (v : Fin (Nat.succ 0).succ.succ.succ → ℝ), Sg (DU R (Sm ![A, B, A, B] v)) ∂gm (C4 r) = ∫ (u : Fin (Nat.succ 0).succ.succ.succ → ℝ) in Bx (Fin (Nat.succ 0).succ.succ.succ), uden ![A, B, A, B] (C4 r) u * Sg (DU R u) ∧ (Integrable (fun v => Sg (DU R (Sm ![A, B, A, B] v))) (gm (C4 r)) ↔ IntegrableOn (fun u => uden ![A, B, A, B] (C4 r) u * Sg (DU R u)) (Bx (Fin (Nat.succ 0).succ.succ.succ)) volume)
  have m := (Bx_open (ι := Fin 4)).measurableSet
  --> m : MeasurableSet (Bx (Fin 4))
  have l := ae_restrict_of_forall_mem (μ := volume) m l
  --> l : ∀ᵐ (x : Fin 4 → ℝ) ∂volume.restrict (Bx (Fin 4)), ‖uden ![A, B, A, B] (C4 r) x * Sg (DU R x)‖ ≤ … * (Sg (DU R x) * G ![x 0 + x 2, x 1 + x 3])
  have p (a x) : 0 ≤ env a x := by unfold env; /-> ⊢ 0 ≤ eA a ^ 2 * rexp (-(ec a / 2) * (max 0 (|x| - core) / wd a) ^ 2) -/ positivity
  have p0 := p 0 (R 0); have p1 := p 1 (R 1)
  --> p0 : 0 ≤ env 0 (R.ofLp 0);  p1 : 0 ≤ env 1 (R.ofLp 1)
  refine ⟨c.2.2 (K.1.restrict.mono' (.mul (ContinuousOn.aestronglyMeasurable (fun u hu => ContinuousAt.continuousWithinAt ?_) m) (Measurable.aestronglyMeasurable (by fun_prop))) l),
    c.1.trans_le ((le_norm_self _).trans ((norm_integral_le_of_norm_le K.1.restrict l).trans ((setIntegral_le_integral K.1 (ae_of_all _ fun u => ?_)).trans (K.2.trans_le ?_))))⟩
  --> u : R4;  hu : u ∈ Bx (Fin (Nat.succ 0).succ.succ.succ)  ⊢ ContinuousAt (uden ![A, B, A, B] (C4 r)) u
  · exact (gden_cont.continuousAt.comp (continuousAt_pi.2 fun a => (Ax.d1 _ _ (hu a)).continuousAt.tendsto.comp (continuousAt_apply a u))).mul
      (tendsto_finset_prod _ fun a _ => (Ax.d2 _ _ (hu a)).continuousAt.tendsto.comp (continuousAt_apply a u))
  --> u : R4
  --> ⊢ 0 u ≤ (fun u => env 0 (R.ofLp 0) * env 1 (R.ofLp 1) / 32 * (Sg (DU R u) * G ![u 0 + u 2, u 1 + u 3])) u
  · have := Sg_nn (DU R u); simp only [G, Pi.zero_apply]; /-> this : 0 ≤ Sg (DU R u)  ⊢ 0 ≤ … * (Sg (DU R u) * ∏ a, rexp (-(ec ↑a / 2) * ![u 0 + u 2, u 1 + u 3] a ^ 2)) -/ positivity
  --> ⊢ env 0 (R.ofLp 0) * env 1 (R.ofLp 1) / 32 * (ENNReal.ofReal |M.det⁻¹|).toReal • ((∫ (x : R2), Sg (R + lat x) ∂volume) * ∫ (y : R2), G y ∂volume) ≤ sing (R.ofLp 0) (R.ofLp 1)
  · grw [I.2, J.2, d, ENNReal.toReal_ofReal (abs_nonneg _), smul_eq_mul, hx, sing, show dens = rho from rfl, abs_inv, abs_two]; apply le_of_eq; /-> ⊢ … * (2⁻¹ * (16 * rho * core * (√(π / (ec 0 / 2)) * √(π / (ec 1 / 2))))) = env 0 (R.ofLp 0) * env 1 (R.ofLp 1) / 32 * (8 * rho * core * (√(π / (ec 0 / 2)) * √(π / (ec 1 / 2)))) -/ ring
lemma coul_le (H : AX 0 A) (H' : AX 1 B) {i j l} (h : fro (cv i j) ≤ 1/9) (hl : l < 2) (r0 : 0 < core) (R : Space) :
    ∃ x ≤ shell i j l (R 0) (R 1)+sing (R 0) (R 1), HI (gm (C4 (cv i j))) (fun v => 1/‖DV A B R v‖) x := by
  obtain ⟨F, a, b, c⟩ := shell_le H H' h hl r0 R
  --> F : (Fin 4 → ℝ) → ℝ;  a : Integrable F (gm (C4 (cv i j)))
  --> b : ∫ (v : Fin 4 → ℝ), F v ∂gm (C4 (cv i j)) ≤ shell i j l (R.ofLp 0) (R.ofLp 1)
  --> c : ∀ (v : R4), 1 / ‖DV A B R v‖ ≤ F v + Sg (DV A B R v)
  obtain ⟨d, e⟩ := sing_le H H' h r0 R
  --> d : Integrable (fun v => Sg (DV A B R v)) (gm (C4 (cv i j)))
  --> e : ∫ (v : Fin 4 → ℝ), Sg (DV A B R v) ∂gm (C4 (cv i j)) ≤ sing (R.ofLp 0) (R.ofLp 1)
  have i := (a.add d).mono' (f := fun v => 1/‖DV A B R v‖) (Measurable.aestronglyMeasurable (by fun_prop)) (ae_of_all _ (by simpa using c))
  --> h : fro (cv i✝ j) ≤ 1 / 9;  a : Integrable F (gm (C4 (cv i✝ j)))
  --> b : ∫ (v : Fin 4 → ℝ), F v ∂gm (C4 (cv i✝ j)) ≤ shell i✝ j l (R.ofLp 0) (R.ofLp 1)
  --> d : Integrable (fun v => Sg (DV A B R v)) (gm (C4 (cv i✝ j)))
  --> e : ∫ (v : Fin 4 → ℝ), Sg (DV A B R v) ∂gm (C4 (cv i✝ j)) ≤ sing (R.ofLp 0) (R.ofLp 1)
  --> i : Integrable (fun v => 1 / ‖DV A B R v‖) (gm (C4 (cv i✝ j)))
  --> ⊢ ∃ x ≤ shell i✝ j l (R.ofLp 0) (R.ofLp 1) + sing (R.ofLp 0) (R.ofLp 1), HI (gm (C4 (cv i✝ j))) (fun v => 1 / ‖DV A B R v‖) x
  exact ⟨_, (integral_mono i (a.add d) c).trans ((integral_add a d).trans_le (add_le_add b e)), i, rfl⟩
lemma Lk_ig {a} (ha : 0 ≤ a) (C R) : Integrable (fun v => Lk a (DV A B R v)) (gm C) :=
  .of_mem_Icc _ _ (by fun_prop) (ae_of_all _ fun _ => Lk_bd ha _)
lemma long_le (H : AX 0 A) (H' : AX 1 B) (a0 : 0 < alpha) (n0 : 0 < NL) {i j} {R : Space} (e0 : R 0 = site 0 (2*i+j)) (e1 : R 1 = site 1 (j+2*NC)) :
    long i j ≤ ∫ v, Lk alpha (DV A B R v) ∂gm 1 := by
  have I (b) : HI (gm 1) (fun v : R4 => RD A 0 0 (v 0) (v 2) (fun d => exp (-b*(R 0+d)^2))*RD B 0 1 (v 1) (v 3) fun d => exp (-b*(R 1+d)^2)) (gsum 0 b (R 0)*gsum 1 b (R 1)) := by
    simp only [RD, gsum, sum_mul_sum]
    --> ⊢ HI (gm 1) (fun v => ∑ i ∈ range (2 * NG 0 0 + 1), ∑ j ∈ range (2 * NG 0 1 + 1), rexp (-b * (R.ofLp 0 + node 0 0 i) ^ 2) * K2 A 0 0 i (v 0) (v 2) * (rexp (-b * (R.ofLp 1 + node 0 1 j) ^ 2) * K2 B 0 1 j (v 1) (v 3))) (∑ i ∈ range (2 * NG 0 0 + 1), ∑ j ∈ range (2 * NG 0 1 + 1), rexp (-b * (R.ofLp 0 + node 0 0 i) ^ 2) * XD 0 0 0 0 i * (rexp (-b * (R.ofLp 1 + node 0 1 j) ^ 2) * XD 0 1 0 0 j))
    refine HI.sum _ fun p _ => HI.sum _ fun q _ => ?_
    --> p : ℕ;  x✝¹ : p ∈ range (2 * NG 0 0 + 1);  q : ℕ;  x✝ : q ∈ range (2 * NG 0 1 + 1)
    --> ⊢ HI (gm 1) (fun v => rexp (-b * (R.ofLp 0 + node 0 0 p) ^ 2) * K2 A 0 0 p (v 0) (v 2) * (rexp (-b * (R.ofLp 1 + node 0 1 q) ^ 2) * K2 B 0 1 q (v 1) (v 3))) (rexp (-b * (R.ofLp 0 + node 0 0 p) ^ 2) * XD 0 0 0 0 p * (rexp (-b * (R.ofLp 1 + node 0 1 q) ^ 2) * XD 0 1 0 0 q))
    exact ((K2_HI H H' two_pos p q 0 0 0 0).mul (exp (-b*(R 0+node 0 0 p)^2)*exp (-b*(R 1+node 0 1 q)^2))).cg (fun _ => by simp only [HH, He0]; ring) (by ring)
  have I := HI.sum (range NL) fun k _ => (((I (lb k)).sub (.const (gerr 0 (lb k)))).sub (.const (gerr 1 (lb k)))).mul (2/√π*(gl (k+1)-gl k))
  --> I : HI (gm 1) (fun t => ∑ i ∈ range NL, 2 / √π * (gl (i + 1) - gl i) * (((RD A 0 0 (t 0) (t 2) fun d => rexp (-lb i * (R.ofLp 0 + d) ^ 2)) * RD B 0 1 (t 1) (t 3) fun d => rexp (-lb i * (R.ofLp 1 + d) ^ 2)) - gerr 0 (lb i) - gerr 1 (lb i))) (∑ i ∈ range NL, 2 / √π * (gl (i + 1) - gl i) * (gsum 0 (lb i) (R.ofLp 0) * gsum 1 (lb i) (R.ofLp 1) - gerr 0 (lb i) - gerr 1 (lb i)))
  simp only [long, gg, ← e0, ← e1]
  --> ⊢ ∑ x ∈ range NL, 2 / √π * (gl (x + 1) - gl x) * (gsum 0 (lb x) (R.ofLp 0) * gsum 1 (lb x) (R.ofLp 1) - gerr 0 (lb x) - gerr 1 (lb x)) ≤ …
  refine I.2.ge.trans (integral_mono I.1 (Lk_ig a0.le ..) fun v => le_trans (sum_le_sum fun k _ => ?_)
    ((jensen gl (fun j _ => by unfold gl; gcongr; simp) (DV A B R v)).trans (by simp [gl, Lk, n0.ne'])))
  --> v : Fin 4 → ℝ;  k : ℕ;  x✝ : k ∈ range NL
  --> ⊢ 2 / √π * (gl (k + 1) - gl k) * (((RD A 0 0 (v 0) (v 2) fun d => rexp (-lb k * (R.ofLp 0 + d) ^ 2)) * RD B 0 1 (v 1) (v 3) fun d => rexp (-lb k * (R.ofLp 1 + d) ^ 2)) - gerr 0 (lb k) - gerr 1 (lb k)) ≤ 2 / √π * (gl (k + 1) - gl k) * rexp (-((gl k ^ 2 + gl k * gl (k + 1) + gl (k + 1) ^ 2) / 3) * dot (DV A B R v) (DV A B R v))
  have : 0 ≤ gl (k+1)-gl k := sub_nonneg.2 (by unfold gl; gcongr; /-> ⊢ k ≤ k + 1 -/ simp)
  gcongr _*?_
  --> ⊢ … - gerr 1 (lb k) ≤ …
  have b0 : 0 ≤ lb k := by unfold lb gl; /-> ⊢ 0 ≤ ((alpha * ↑k / ↑NL) ^ 2 + alpha * ↑k / ↑NL * (alpha * ↑(k + 1) / ↑NL) + (alpha * ↑(k + 1) / ↑NL) ^ 2) / 3 -/ positivity
  rw [← lb, dot_self, DV_sq, mul_add, exp_add]
  --> ⊢ … ≤ rexp (-lb k * (R.ofLp 0 + wd 0 * (A.s (v 0) - A.s (v 2))) ^ 2) * rexp (-lb k * (R.ofLp 1 + wd 1 * (B.s (v 1) - B.s (v 3))) ^ 2)
  generalize lb k = b at b0
  --> b : ℝ;  b0 : 0 ≤ b
  --> ⊢ ((RD A 0 0 (v 0) (v 2) fun d => rexp (-b * (R.ofLp 0 + d) ^ 2)) * RD B 0 1 (v 1) (v 3) fun d => rexp (-b * (R.ofLp 1 + d) ^ 2)) - gerr 0 b - gerr 1 b ≤ rexp (-b * …) * rexp (-b * …)
  have l {a A} (H : AX a A) (x u v) : RD A 0 a u v (fun d => exp (-b*(x+d)^2)) ∈ Set.Icc 0 1 ∧ 0 ≤ gerr a b :=
    ⟨⟨(RD_const H two_pos ..).ge.trans (RD_mono H two_pos fun _ => exp_nonneg _), (RD_mono H two_pos fun _ => by simp; positivity).trans (RD_const H two_pos u v 1).le⟩,
    by have : 0 < wd a := ww_pos a
       --> H✝ : AX 0 A✝
       --> I✝ : ∀ (b : ℝ), HI (gm 1) (fun v => (RD A✝ 0 0 (v 0) (v 2) fun d => rexp (-b * (R.ofLp 0 + d) ^ 2)) * RD B 0 1 (v 1) (v 3) fun d => rexp (-b * (R.ofLp 1 + d) ^ 2)) (gsum 0 b (R.ofLp 0) * gsum 1 b (R.ofLp 1))
       --> I : HI (gm 1) (fun t => ∑ i ∈ range NL, 2 / √π * (gl (i + 1) - gl i) * (((RD A✝ 0 0 (t 0) (t 2) …) * …) - gerr 0 (lb i) - gerr 1 (lb i))) …
       --> a : ℕ;  H : AX a A;  x u v : ℝ  ⊢ 0 ≤ gerr a b
       unfold gerr rvar rerr; /-> ⊢ 0 ≤ 2 * b * (2 * (wd a / ↑(NG 0 a)) ^ 2 + (2 * wd a / ↑NU) ^ 2) + √b * (2 * wd a / ↑NU) -/ positivity⟩
  have this {p q x y e f : ℝ} (a : p ≤ x+e) (b : q ≤ y+f) (c : p ∈ Set.Icc 0 1 ∧ 0 ≤ e) (d : q ∈ Set.Icc 0 1 ∧ 0 ≤ f) (x0 : 0 ≤ x) (x1 : x ≤ 1) : p*q-e-f ≤ x*y := by
    nlinarith only [a, b, c.2, d.1.1, d.1.2, d.2, x0, x1]
  exact this (RD_gauss H b0 ..) (RD_gauss H' b0 ..) (l H ..) (l H' ..) (exp_nonneg _) (by simp; /-> ⊢ 0 ≤ b * (R.ofLp 0 + wd 0 * (A.s (v 0) - A.s (v 2))) ^ 2 -/ positivity)
end WC
end

/-! ## Lattice sums, long distances and the covariance -/
set_option maxHeartbeats 1000000
open MeasureTheory Filter Topology Real Finset
noncomputable section
namespace WC
abbrev ZZ := ℤ×ℤ
def zr (z : ZZ) : R2 := ![z.1, z.2]
lemma zr_sub (z w) : zr (z-w) = zr z-zr w := by simp [zr]
lemma poisson {b : ℝ} (b0 : 0 < b) (b1 : b ≤ 1/3) (x : ℝ) (S : Finset ℤ) : ∑ k ∈ S, exp (-b*(k+x)^2) ≤ √(π/b)*(1+1e-9*b) := by
  let q := exp (-(π^2/b))
  have q0 : 0 < q := exp_pos _
  have q1 : q ≤ 2e-10*b := by
    unfold q; grw [exp_neg, ← pi_gt_three, ← pow_div_factorial_le_exp _ (by positivity) 20]
    --> ⊢ ((3 ^ 2 / b) ^ 20 / ↑(Nat.factorial 20))⁻¹ ≤ 2e-10 * b
    field_simp; grw [b1]; /-> ⊢ (1 / 3) ^ 19 * ↑(Nat.factorial 20) ≤ 3 ^ 40 * 2e-10 -/ norm_num [Nat.factorial]
  have g := hasSum_geometric_of_lt_one q0.le (by linarith)
  --> g : HasSum (fun n => q ^ n) (1 - q)⁻¹
  have g : HasSum (fun n : ℤ => q^n.natAbs) ((1-q)⁻¹+(1-q)⁻¹*q) := .of_nat_of_neg_add_one g (g.mul_right q)
  have P := Complex.tsum_exp_neg_quadratic (a := (π/b:ℝ)) (by rw [Complex.ofReal_re]; positivity) (-Complex.I*x)
  --> P : ∑' (n : ℤ), Complex.exp (-↑π * ↑(π / b) * ↑n ^ 2 + 2 * ↑π * (-Complex.I * ↑x) * ↑n) = 1 / ↑(π / b) ^ (1 / 2) * ∑' (n : ℤ), Complex.exp (-↑π / ↑(π / b) * (↑n + Complex.I * (-Complex.I * ↑x)) ^ 2)
  have e (n : ℤ) : Complex.exp (-π/(π/b:ℝ)*(n+Complex.I*(-Complex.I*x))^2) = (exp (-b*(n+x)^2):ℝ) := by simp [← mul_assoc, neg_div, div_div_cancel₀]
  simp only [e] at P
  --> P : … = 1 / ↑(π / b) ^ (1 / 2) * ∑' (n : ℤ), ↑(rexp (-b * (↑n + x) ^ 2))
  rw [show (1/2:ℂ) = (1/2:ℝ) by simp, ← Complex.ofReal_cpow (by positivity), ← sqrt_eq_rpow, ← Complex.ofReal_tsum] at P
  --> P : … = 1 / ↑√(π / b) * ↑(∑' (a : ℤ), rexp (-b * (↑a + x) ^ 2))
  have l := (congrArg norm P).ge.trans (tsum_of_norm_bounded g fun n => ?_)
  swap
  --> n : ℤ  ⊢ ‖Complex.exp (-↑π * ↑(π / b) * ↑n ^ 2 + 2 * ↑π * (-Complex.I * ↑x) * ↑n)‖ ≤ q ^ n.natAbs
  · rw [Complex.norm_exp, ← exp_nat_mul]; gcongr
    --> ⊢ (-↑π * ↑(π / b) * ↑n ^ 2 + 2 * ↑π * (-Complex.I * ↑x) * ↑n).re ≤ ↑n.natAbs * -(π ^ 2 / b)
    have := Int.natAbs_le_self_sq n
    --> this : ↑n.natAbs ≤ n ^ 2
    rify at this; simp [sq]; /-> this : |↑n| ≤ ↑n ^ 2  ⊢ |↑n| * (π * π / b) ≤ π * (π / b) * (↑n * ↑n) -/ linear_combination π^2/b*this
  --> l : ‖1 / ↑√(π / b) * ↑(∑' (a : ℤ), rexp (-b * (↑a + x) ^ 2))‖ ≤ (1 - q)⁻¹ + (1 - q)⁻¹ * q
  have s : Summable fun n : ℤ => exp (-b*(n+x)^2) := by
    refine (((summable_jacobiTheta₂_term_iff ((b*x/π:ℝ)*Complex.I) ((b/π:ℝ)*Complex.I)).2 (by simp; positivity)).norm.mul_left (exp (-b*x^2))).congr fun n => ?_
    --> n : ℤ
    --> ⊢ rexp (-b * x ^ 2) * ‖jacobiTheta₂_term n (↑(b * x / π) * Complex.I) (↑(b / π) * Complex.I)‖ = rexp (-b * (↑n + x) ^ 2)
    simp [norm_jacobiTheta₂_term, ← exp_add]; field_simp; /-> ⊢ -x ^ 2 + ↑n * (-↑n - x * 2) = -(↑n + x) ^ 2 -/ ring
  rw [norm_mul, one_div, norm_inv, Complex.norm_of_nonneg (by positivity), Complex.norm_of_nonneg (by positivity), inv_mul_le_iff₀ (by positivity)] at l
  --> l : ∑' (a : ℤ), rexp (-b * (↑a + x) ^ 2) ≤ √(π / b) * ((1 - q)⁻¹ + (1 - q)⁻¹ * q)
  grw [s.sum_le_tsum S fun _ _ => exp_nonneg _, l]; gcongr _*?_
  --> ⊢ (1 - q)⁻¹ + (1 - q)⁻¹ * q ≤ 1 + 1e-9 * b
  have : 0 < 1-q := by linarith
  field_simp; /-> ⊢ 1 + q ≤ (1 - q) * (1 + 1e-9 * b) -/ nlinarith only [q1, b1, b0]
lemma poisson2 {b : ℝ} (b0 : 0 < b) (b1 : b ≤ 0.0075^2) (d : Space) (S : Finset ZZ) : ∑ z ∈ S, exp (-b*‖lat (zr z)+d‖^2) ≤ rho*π/b+1e-7 := by
  have s3 : √3^2 = 3 := by simp
  grw [sum_le_sum_of_subset_of_nonneg (subset_product (s := S)) fun _ _ _ => exp_nonneg _, sum_product_right]
  --> ⊢ ∑ y ∈ image Prod.snd S, ∑ x ∈ image Prod.fst S, rexp (-b * ‖lat (zr (x, y)) + d‖ ^ 2) ≤ rho * π / b + 1e-7
  have e (i j : ℤ) : -b*‖lat (zr (i,j))+d‖^2 = -(b*76.18^2)*(i+(38.09*j+d 0)/76.18)^2+-(b*(38.09*√3)^2)*(j+d 1/(38.09*√3))^2 := by
    rw [← dot_self]; simp [dot, lat0, lat1, zr]; field_simp; /-> ⊢ -((76.18 * ↑i + 38.09 * ↑j + d.ofLp 0) ^ 2 + (38.09 * ↑j * √3 + d.ofLp 1) ^ 2) = -(76.18 * ↑i + (38.09 * ↑j + d.ofLp 0)) ^ 2 + -(38.09 * ↑j * √3 + d.ofLp 1) ^ 2 -/ ring
  simp only [e, exp_add, ← sum_mul]
  --> ⊢ ∑ x ∈ image Prod.snd S, (∑ i ∈ image Prod.fst S, rexp (-(b * 76.18 ^ 2) * (↑i + (38.09 * ↑x + d.ofLp 0) / 76.18) ^ 2)) * rexp (-(b * (38.09 * √3) ^ 2) * (↑x + d.ofLp 1 / (38.09 * √3)) ^ 2) ≤ rho * π / b + 1e-7
  grw [poisson (b := b*76.18^2) (by positivity) (by linarith), ← mul_sum, poisson (by positivity) (by rw [mul_pow, s3]; /-> ⊢ b * (38.09 ^ 2 * 3) ≤ 1 / 3 -/ linarith)]
  --> ⊢ √(π / (b * 76.18 ^ 2)) * (1 + 1e-9 * (b * 76.18 ^ 2)) * (√(π / (b * (38.09 * √3) ^ 2)) * (1 + 1e-9 * (b * (38.09 * √3) ^ 2))) ≤ rho * π / b + 1e-7
  rw [← div_div, ← div_div, sqrt_div' (π/b) (sq_nonneg _), sqrt_div' (π/b) (sq_nonneg _), sqrt_sq (by positivity), sqrt_sq (by positivity), mul_mul_mul_comm,
    div_mul_div_comm, mul_self_sqrt (by positivity), mul_pow, s3, ← mul_assoc 76.18, div_eq_mul_one_div (π/b), ← rho]
  --> ⊢ π / b * rho * ((1 + 1e-9 * (b * 76.18 ^ 2)) * (1 + 1e-9 * (b * (38.09 ^ 2 * 3)))) ≤ rho * π / b + 1e-7
  have : rho*π ≤ 1/700 := by grw [rho, pi_le_four, ← one_le_sqrt.2 (by simp : (1:ℝ) ≤ 3)]; /-> ⊢ 1 / (76.18 * 38.09 * 1) * 4 ≤ 1 / 700 -/ norm_num
  have r0 := rho_pos
  --> r0 : 0 < rho
  grw [show (1+1e-9*(b*76.18^2))*(1+1e-9*(b*(38.09^2*3))) ≤ 1+2e-5*b by nlinarith only [b0, b1]]
  --> ⊢ π / b * rho * (1 + 2e-5 * b) ≤ rho * π / b + 1e-7
  field_simp; /-> ⊢ π * rho * (1 + b * 2e-5) ≤ π * rho + b * 1e-7 -/ nlinarith only [this, b0]
lemma mid_sum {a c : ℝ} (a0 : 0 < a) (h : a ≤ c) (c1 : c ≤ 0.0075) (d : Space) (S : Finset ZZ) :
    ∑ z ∈ S, (Lk c (lat (zr z)+d)-Lk a (lat (zr z)+d)) ≤ k0 a-k0 c+1e-8 := by
  have e (r) : Lk c r-Lk a r = ∫ t in Set.Ioc a c, Gt t r := by
    rw [Lk, ← Set.Ioc_union_Ioc_eq_Ioc a0.le h, setIntegral_union (by simp) measurableSet_Ioc (Gt_ioc ..) (Gt_ioc ..), Lk]; /-> ⊢ ((∫ (x : ℝ) in Set.Ioc 0 a, Gt x r) + ∫ (x : ℝ) in Set.Ioc a c, Gt x r) - ∫ (t : ℝ) in Set.Ioc 0 a, Gt t r = ∫ (t : ℝ) in Set.Ioc a c, Gt t r -/ ring
  have A := inv_sq_int a0
  --> A : HI (volume.restrict (Set.Ioi a)) (fun t => 1 / t ^ 2) (1 / a)
  have I : HI (volume.restrict (Set.Ioc a c)) (fun t => 1/t^2) (1/a-1/c) := ⟨IntegrableOn.mono_set A.1 Set.Ioc_subset_Ioi_self, by
    --> ⊢ ∫ (t : ℝ) in Set.Ioc a c, (fun t => 1 / t ^ 2) t = 1 / a - 1 / c
    rw [← Set.Ioi_diff_Ioi, integral_diff measurableSet_Ioi A.1 (Set.Ioi_subset_Ioi h), A.2, (inv_sq_int (a0.trans_le h)).2]⟩
  have I := ((I.mul (rho*π)).add ⟨integrable_const 1e-7, rfl⟩).mul (2/√π)
  --> I : HI (volume.restrict (Set.Ioc a c)) (fun t => 2 / √π * (rho * π * (1 / t ^ 2) + 1e-7)) (2 / √π * (rho * π * (1 / a - 1 / c) + ∫ (t : ℝ) in Set.Ioc a c, 1e-7))
  simp only [e]
  --> ⊢ ∑ x ∈ S, ∫ (t : ℝ) in Set.Ioc a c, Gt t (lat (zr x) + d) ≤ k0 a - k0 c + 1e-8
  have J := HI.sum S fun z _ => ⟨Gt_ioc (lat (zr z)+d) a c, rfl⟩
  --> J : HI (volume.restrict (Set.Ioc a c)) (fun t => ∑ i ∈ S, Gt t (lat (zr i) + d)) (∑ i ∈ S, ∫ (t : ℝ) in Set.Ioc a c, Gt t (lat (zr i) + d))
  refine J.2.ge.trans ((setIntegral_mono_on J.1 I.1 measurableSet_Ioc fun t ⟨t1, t2⟩ => ?_).trans (I.2.trans_le ?_))
  --> t : ℝ;  x✝ : t ∈ Set.Ioc a c;  t1 : a < t;  t2 : t ≤ c
  --> ⊢ ∑ i ∈ S, Gt t (lat (zr i) + d) ≤ 2 / √π * (rho * π * (1 / t ^ 2) + 1e-7)
  · have t0 := a0.trans t1
    --> t0 : 0 < t
    simp only [Gt, ← mul_sum]; gcongr _*?_
    --> ⊢ ∑ i ∈ S, rexp (-‖lat (zr i) + d‖ ^ 2 * t ^ 2) ≤ rho * π * (1 / t ^ 2) + 1e-7
    simpa [mul_comm, div_eq_mul_inv] using poisson2 (pow_pos t0 2) (by grw [t2.trans c1]) d S
  --> ⊢ 2 / √π * (rho * π * (1 / a - 1 / c) + ∫ (t : ℝ) in Set.Ioc a c, 1e-7) ≤ k0 a - k0 c + 1e-8
  · rw [mul_add]; gcongr ?_+?_
    --> ⊢ 2 / √π * (rho * π * (1 / a - 1 / c)) ≤ k0 a - k0 c
    · unfold k0; /-> ⊢ 2 / √π * (rho * π * (1 / a - 1 / c)) ≤ rho * (2 * √π / a) - rho * (2 * √π / c) -/ linear_combination 2*rho*(1/a-1/c)*div_sqrt (x := π)
    --> ⊢ 2 / √π * ∫ (t : ℝ) in Set.Ioc a c, 1e-7 ≤ 1e-8
    · simp [h]; grw [← a0, c1, ← one_le_sqrt.2 (by linarith [pi_gt_three] : 1 ≤ π)]; /-> ⊢ 2 / 1 * ((75e-4 - 0) * 1e-7) ≤ 1e-8 -/ norm_num
lemma Kk_far {a m r} (a0 : 0 < a) (m0 : 0 < m) (h : m ≤ ‖r‖) : Kk a r ≤ exp (-0.9*a^2*m^2)/m*exp (-(a^2/10)*‖r‖^2) := by
  have r0 : r ≠ 0 := norm_pos_iff.1 (m0.trans_le h)
  trans exp (-‖r‖^2*a^2)*Kk 0 r
  --> ⊢ Kk a r ≤ rexp (-‖r‖ ^ 2 * a ^ 2) * Kk 0 r
  · rw [Kk_eq a0.le r0, Kk_eq le_rfl r0, ← integral_const_mul, ← (measurePreserving_add_left volume a).setIntegral_preimage_emb (measurableEmbedding_addLeft a),
      Set.preimage_const_add_Ioi, sub_self]
    --> ⊢ ∫ (x : ℝ) in Set.Ioi 0, Gt (a + x) r ≤ ∫ (a_1 : ℝ) in Set.Ioi 0, rexp (-‖r‖ ^ 2 * a ^ 2) * Gt a_1 r
    refine setIntegral_mono_on ((Gt_int r0).comp_add_left a).restrict ((Gt_int r0).const_mul _).restrict measurableSet_Ioi fun t (t0 : 0 < t) => ?_
    --> t : ℝ;  t0 : 0 < t  ⊢ Gt (a + t) r ≤ rexp (-‖r‖ ^ 2 * a ^ 2) * Gt t r
    unfold Gt; rw [mul_left_comm, ← exp_add]; gcongr _*exp ?_; /-> ⊢ -‖r‖ ^ 2 * (a + t) ^ 2 ≤ -‖r‖ ^ 2 * a ^ 2 + -‖r‖ ^ 2 * t ^ 2 -/ linear_combination 2*a*‖r‖^2*t0.le
  --> ⊢ rexp (-‖r‖ ^ 2 * a ^ 2) * Kk 0 r ≤ rexp (-0.9 * a ^ 2 * m ^ 2) / m * rexp (-(a ^ 2 / 10) * ‖r‖ ^ 2)
  · rw [show Kk 0 r = 1/‖r‖ by simp [Kk, Lk], mul_one_div, div_mul_eq_mul_div, ← exp_add]; gcongr exp ?_/?_
    --> ⊢ -‖r‖ ^ 2 * a ^ 2 ≤ -0.9 * a ^ 2 * m ^ 2 + -(a ^ 2 / 10) * ‖r‖ ^ 2
    linear_combination 0.9*a^2*pow_le_pow_left₀ m0.le h 2
lemma gauss_lin {t : ℝ} (t0 : 0 < t) (t1 : t ≤ 0.0075) (R d : Space) (h : ‖d‖ ≤ 400) :
    |exp (-‖R+d‖^2*t^2)-exp (-‖R‖^2*t^2)*(1-2*t^2*inner ℝ R d)| ≤ (400*t)^2*exp 63*exp (-(t^2/2)*‖R‖^2) := by
  let z := -(t^2*(2*inner ℝ R d+‖d‖^2))
  have hz : |z| ≤ 400*t*(2*t*‖R‖+2+1) := by
    simp only [z, abs_neg, abs_mul]; grw [abs_add_le, abs_mul, abs_real_inner_le_norm]; simp; grw [h]; /-> ⊢ t ^ 2 * (2 * (‖R‖ * 400) + 400 ^ 2) ≤ 400 * t * (2 * t * ‖R‖ + 2 + 1) -/ linear_combination 160000*t*t1
  have e : |exp z-(1+z)| ≤ |z|^2*exp |z| := by
    have := Complex.norm_exp_sub_sum_le_norm_mul_exp z 2
    --> this : ‖Complex.exp ↑z - ∑ m ∈ range 2, ↑z ^ m / ↑m.factorial‖ ≤ ‖↑z‖ ^ 2 * rexp ‖↑z‖
    simp only [sum_range_succ] at this; norm_cast at this; /-> this : ‖rexp z - (∑ i ∈ range 0, z ^ i / ↑i.factorial + z ^ 0 / ↑(Nat.factorial 0) + z ^ 1 / ↑(Nat.factorial 1))‖ ≤ ‖z‖ ^ 2 * rexp ‖z‖ -/ simpa using this
  have hz2 : |z| ≤ 6*t*‖R‖+9 := by grw [hz, show 400*t ≤ 3 by linarith]; /-> ⊢ 3 * (2 * t * ‖R‖ + 2 + 1) ≤ 6 * t * ‖R‖ + 9 -/ linarith
  have l : |exp z-(1-2*t^2*inner ℝ R d)| ≤ (400*t)^2*exp (10*t*‖R‖+13) := by
    rw [show exp z-(1-2*t^2*inner ℝ R d) = exp z-(1+z)-(‖d‖*t)^2*1 by unfold z; /-> ⊢ rexp (-(t ^ 2 * (2 * inner ℝ R d + ‖d‖ ^ 2))) - (1 - 2 * t ^ 2 * inner ℝ R d) = rexp (-(t ^ 2 * (2 * inner ℝ R d + ‖d‖ ^ 2))) - (1 + -(t ^ 2 * (2 * inner ℝ R d + ‖d‖ ^ 2))) - (‖d‖ * t) ^ 2 * 1 -/ ring]
    --> ⊢ |rexp z - (1 + z) - (‖d‖ * t) ^ 2 * 1| ≤ (400 * t) ^ 2 * rexp (10 * t * ‖R‖ + 13)
    refine abs_sub_le_of_nonneg_of_le (by linarith [add_one_le_exp z]) ?_ (by positivity) (by gcongr; simp; /-> ⊢ 0 ≤ 10 * t * ‖R‖ + 13 -/ positivity)
    --> ⊢ rexp z - (1 + z) ≤ (400 * t) ^ 2 * rexp (10 * t * ‖R‖ + 13)
    grw [le_of_abs_le e, exp_le_exp.2 hz2, hz, add_one_le_exp, mul_pow, mul_assoc, ← exp_nat_mul, ← exp_add]; gcongr _*exp ?_; push_cast; /-> ⊢ 2 * (2 * t * ‖R‖ + 2) + (6 * t * ‖R‖ + 9) ≤ 10 * t * ‖R‖ + 13 -/ linarith
  grw [show -‖R+d‖^2*t^2 = -‖R‖^2*t^2+z by rw [norm_add_sq_real]; unfold z; ring, exp_add, ← mul_sub, abs_mul, l, abs_exp, mul_left_comm, mul_assoc (_^2), ← exp_add, ← exp_add]
  --> ⊢ (400 * t) ^ 2 * rexp (-‖R‖ ^ 2 * t ^ 2 + (10 * t * ‖R‖ + 13)) ≤ (400 * t) ^ 2 * rexp (63 + -(t ^ 2 / 2) * ‖R‖ ^ 2)
  gcongr _*exp ?_; /-> ⊢ -‖R‖ ^ 2 * t ^ 2 + (10 * t * ‖R‖ + 13) ≤ 63 + -(t ^ 2 / 2) * ‖R‖ ^ 2 -/ linarith [sq_nonneg (t*‖R‖-10)]
def cells (a b : ℤ) : Finset ZZ := Ico a b ×ˢ Ico a b
structure Sites (n : ℕ) (p : Fin (n^2) → ZZ) : Prop where
  inj : p.Injective
  im : univ.image p = cells 0 n
variable {n : ℕ} {p : Fin (n^2) → ZZ}
lemma Sites.sum (H : Sites n p) (f : ZZ → ℝ) : ∑ i, f (p i) = ∑ z ∈ cells 0 n, f z := by rw [← H.im, sum_image H.inj.injOn]
lemma Sites.sub (H : Sites n p) (f : ZZ → ℝ) (w) : ∑ i, f (w-p i) = ∑ z ∈ (cells 0 n).image (w-·), f z := by
  rw [sum_image sub_right_injective.injOn, ← H.sum]
abbrev Cl : Set R2 := Set.univ.pi fun _ => .Ico 0 1
instance : IsProbabilityMeasure (volume.restrict Cl) := ⟨by simp [volume_pi_Ico]⟩
lemma Cl_int {f : R2 → ℝ} (h : Continuous f) : Integrable f (volume.restrict Cl) := (h.integrableOn_Icc (a := 0) (b := 1)).congr_set_ae Measure.univ_pi_Ico_ae_eq_Icc
lemma Sites.int (H : Sites n p) {f : R2 → ℝ} (h : Continuous f) : ∫ t in Sq n, f t = ∫ t in Cl, ∑ i, f (zr (p i)+t) := by
  let S (z : ZZ) := {t : R2 | (⌊t 0⌋, ⌊t 1⌋) = z}
  have e : ⋃ z ∈ cells 0 n, S z = Set.univ.pi fun _ => .Ico (0:ℝ) n := by ext t; /-> t : R2  ⊢ t ∈ ⋃ z ∈ cells 0 ↑n, S z ↔ t ∈ Set.univ.pi fun x => Set.Ico 0 ↑n -/ simp [S, cells, Int.floor_nonneg, Int.floor_lt]
  --> e : ⋃ z ∈ cells 0 ↑n, S z = Set.univ.pi fun x => Set.Ico 0 ↑n
  have e : (⋃ z ∈ cells 0 n, S z) =ᵐ[volume] Sq n := e ▸ Measure.univ_pi_Ico_ae_eq_Icc
  rw [← setIntegral_congr_set e, integral_biUnion_finset _ (fun z _ => measurableSet_eq_fun (by fun_prop) measurable_const) (Set.pairwiseDisjoint_fiber _ _)
    (integrableOn_finset_iUnion.1 (h.integrableOn_Icc.congr_set_ae e)), ← H.sum, integral_finset_sum _ fun _ _ => Cl_int (by fun_prop)]
  --> ⊢ ∑ i, ∫ (x : R2) in {x | (⌊x 0⌋, ⌊x 1⌋) = p i}, f x ∂volume = ∑ i, ∫ (a : R2) in Cl, f (zr (p i) + a)
  congr! 1 with i
  --> i : Fin (n ^ 2);  a✝ : i ∈ univ
  --> ⊢ ∫ (x : R2) in {x | (⌊x 0⌋, ⌊x 1⌋) = p i}, f x ∂volume = ∫ (a : R2) in Cl, f (zr (p i) + a)
  rw [← (measurePreserving_add_left volume (zr (p i))).setIntegral_preimage_emb (measurableEmbedding_addLeft _)]
  --> ⊢ ∫ (x : R2) in (fun x => zr (p i) + x) ⁻¹' {x | (⌊x 0⌋, ⌊x 1⌋) = p i}, f (zr (p i) + x) = ∫ (a : R2) in Cl, f (zr (p i) + a)
  congr 2; ext t; simp only [Set.mem_preimage, Set.mem_ofPred_eq, S, Pi.add_apply]; /-> t : R2  ⊢ (⌊zr (p i) 0 + t 0⌋, ⌊zr (p i) 1 + t 1⌋) = p i ↔ t ∈ Cl -/ simp [zr, Prod.ext_iff]
lemma lat_sq (t) : ‖lat t‖^2 = 76.18^2*(t 0^2+t 0*t 1+t 1^2) := by
  rw [← dot_self, dot, lat0, lat1]; /-> ⊢ (76.18 * t 0 + 38.09 * t 1) * (76.18 * t 0 + 38.09 * t 1) + 38.09 * √3 * t 1 * (38.09 * √3 * t 1) = … -/ linear_combination (38.09*t 1)^2*(by simp : √3^2 = 3)
lemma lat_le {t : R2} (h : ∀ a, |t a| < 1) : ‖lat t‖ ≤ 200 :=
  le_of_sq_le_sq (by rw [lat_sq]; linarith [om (h 0), om (h 1), sq_nonneg (t 0-t 1)]) (by simp)
def CC := exp 63*(320000*rho*π+1)
lemma small_t (H : Sites n p) {t : ℝ} (t0 : 0 < t) (t1 : t ≤ 0.0075) {u : XX (n^2)} (hu : ∀ i, ‖u i‖ ≤ 200) :
    QB n (fun i => lat (zr (p i))+u i) (fun r => exp (-‖r‖^2*t^2)) ≤ 4*(n^2*CC) := by
  let G (r : Space) := exp (-‖r‖^2*t^2)
  have cG : Continuous G := by fun_prop
  let R (i j) := lat (zr (p i-p j))
  let F (u w : XX (n^2)) := ∑ i, ∑ j, G (lat (zr (p i))+u i-(lat (zr (p j))+w j))
  let L (u : XX (n^2)) := ∑ i, ∑ j, G (R i j)*(2*t^2*inner ℝ (R i j) (u i))
  have sw (u) : L u = -∑ i, ∑ j, G (R i j)*(2*t^2*inner ℝ (R i j) (u j)) := by
    rw [sum_comm]; simp only [L, ← sum_neg_distrib]; congr! 2 with i _ j
    --> i : Fin (n ^ 2);  a✝¹ : i ∈ univ;  j : Fin (n ^ 2);  a✝ : j ∈ univ
    --> ⊢ G (R i j) * (2 * t ^ 2 * inner ℝ (R i j) (u i)) = -(G (R j i) * (2 * t ^ 2 * inner ℝ (R j i) (u i)))
    rw [show R i j = -R j i by simp [R, zr_sub]]; /-> ⊢ G (-R j i) * (2 * t ^ 2 * inner ℝ (-R j i) (u i)) = -(G (R j i) * (2 * t ^ 2 * inner ℝ (R j i) (u i))) -/ simp [G]
  have L0 (c) : L (fun _ => c) = 0 := CharZero.eq_neg_self_iff.1 (sw _)
  --> L0 : ∀ (c : Space), (L fun x => c) = 0
  have key {u w : XX (n^2)} (hu : ∀ i, ‖u i‖ ≤ 200) (hw : ∀ i, ‖w i‖ ≤ 200) : |F u w-∑ i, ∑ j, G (R i j)+L u+L w| ≤ n^2*CC := by
    rw [sw w]; simp only [F, L, ← sum_neg_distrib, ← sum_sub_distrib, ← sum_add_distrib]
    --> ⊢ |∑ x, ∑ x_1, (G (lat (zr (p x)) + u x - (lat (zr (p x_1)) + w x_1)) - G (R x x_1) + G (R x x_1) * (2 * t ^ 2 * inner ℝ (R x x_1) (u x)) + -(G (R x x_1) * (2 * t ^ 2 * inner ℝ (R x x_1) (w x_1))))| ≤ ↑n ^ 2 * CC
    refine (abs_sum_le_sum_abs _ _).trans ((sum_le_card_nsmul _ _ CC fun i _ => ?_).trans (by simp))
    --> i : Fin (n ^ 2);  x✝ : i ∈ univ
    --> ⊢ |∑ x, (G (lat (zr (p i)) + u i - (lat (zr (p x)) + w x)) - G (R i x) + G (R i x) * (2 * t ^ 2 * inner ℝ (R i x) (u i)) + -(G (R i x) * (2 * t ^ 2 * inner ℝ (R i x) (w x))))| ≤ CC
    refine (abs_sum_le_sum_abs _ _).trans ((sum_le_sum fun j _ => Eq.trans_le ?_ (gauss_lin t0 t1 (R i j) (u i-w j) (by grw [norm_sub_le, hu, hw]; norm_num))).trans ?_)
    --> j : Fin (n ^ 2);  x✝ : j ∈ univ
    --> ⊢ |G (lat (zr (p i)) + u i - (lat (zr (p j)) + w j)) - G (R i j) + G (R i j) * (2 * t ^ 2 * inner ℝ (R i j) (u i)) + -(G (R i j) * (2 * t ^ 2 * inner ℝ (R i j) (w j)))| = |rexp (-‖R i j + (u i - w j)‖ ^ 2 * t ^ 2) - rexp (-‖R i j‖ ^ 2 * t ^ 2) * (1 - 2 * t ^ 2 * inner ℝ (R i j) (u i - w j))|
    · simp only [G, R, zr_sub, map_sub, add_sub_add_comm, inner_sub_right]; congr 1; ring
    --> ⊢ ∑ i_1, (400 * t) ^ 2 * rexp 63 * rexp (-(t ^ 2 / 2) * ‖R i i_1‖ ^ 2) ≤ CC
    have := (H.sub _ (p i)).trans_le (poisson2 (b := t^2/2) (by positivity) (by nlinarith only [t0, t1]) 0 _)
    --> this : ∑ i_1, rexp (-(t ^ 2 / 2) * ‖lat (zr (p i - p i_1)) + 0‖ ^ 2) ≤ rho * π / (t ^ 2 / 2) + 1e-7
    simp only [add_zero] at this
    --> this : ∑ x, rexp (-(t ^ 2 / 2) * ‖lat (zr (p i - p x))‖ ^ 2) ≤ rho * π / (t ^ 2 / 2) + 1e-7
    unfold R; grw [← mul_sum, this, CC]; field_simp; /-> ⊢ 400 ^ 2 * (rho * π * 2 + t ^ 2 * 1e-7) ≤ rho * π * 320000 + 1 -/ nlinarith only [t0, t1]
  have e : QB n (fun i => lat (zr (p i))+u i) G = F u u-2*(∫ c in Cl, F u fun _ => lat c)+∫ c in Cl, ∫ d in Cl, F (fun _ => lat c) fun _ => lat d := by
    have e (u : XX (n^2)) : ∑ i, ∫ y in Sq n, G (lat (zr (p i))+u i-lat y) = ∫ c in Cl, F u fun _ => lat c := by
      rw [integral_finset_sum _ fun _ _ => Cl_int (by fun_prop)]; congr! 1; rw [H.int (by fun_prop)]; /-> x✝ : Fin (n ^ 2);  a✝ : x✝ ∈ univ  ⊢ ∫ (t : R2) in Cl, ∑ i, G (lat (zr (p x✝)) + u x✝ - lat (zr (p i) + t)) = ∫ (a : R2) in Cl, ∑ j, G (lat (zr (p x✝)) + u x✝ - (lat (zr (p j)) + (fun x => lat a) j)) -/ simp only [map_add]
    --> e : ∀ (u : XX (n ^ 2)), ∑ i, ∫ (y : R2) in Sq n, G (lat (zr (p i)) + u i - lat y) = ∫ (c : R2) in Cl, F u fun x => lat c
    simp only [QB, Qf, one_mul, e]
    --> ⊢ (∑ x, ∑ x_1, G (lat (zr (p x)) + u x - (lat (zr (p x_1)) + u x_1)) - …) + ∫ (y : R2) (z : R2) in Sq n, G (lat y - lat z) = (F u u - 2 * ∫ (c : R2) in Cl, F u fun x => lat c) + …
    rw [H.int (continuous_parametric_integral_of_continuous (by fun_prop) isCompact_Icc)]; simp only [map_add, e]; /-> ⊢ (… + ∫ (t : R2) (c : R2) in Cl, F (fun i => lat t) fun x => lat c) = … + ∫ (t : R2) (c : R2) in Cl, F (fun i => lat t) fun x => lat c -/ rfl
  --> e : QB n (fun i => lat (zr (p i)) + u i) G = (F u u - 2 * ∫ (c : R2) in Cl, F u fun x => lat c) + ∫ (c : R2) (d : R2) in Cl, F (fun x => lat c) fun x => lat d
  have cF : Continuous fun q : XX _×XX _ => F q.1 q.2 := by unfold F; /-> ⊢ Continuous fun q => ∑ i, ∑ j, G (lat (zr (p i)) + q.1 i - (lat (zr (p j)) + q.2 j)) -/ fun_prop
  --> cF : Continuous fun q => F q.1 q.2
  refine e.trans_le ?_
  --> ⊢ ((F u u - 2 * ∫ (c : R2) in Cl, F u fun x => lat c) + ∫ (c : R2) (d : R2) in Cl, F (fun x => lat c) fun x => lat d) ≤ 4 * (↑n ^ 2 * CC)
  generalize ∑ i, ∑ j, G (R i j) = Z at key
  --> Z : ℝ
  --> key : ∀ {u w : XX (n ^ 2)}, (∀ (i : Fin (n ^ 2)), ‖u i‖ ≤ 200) → (∀ (i : Fin (n ^ 2)), ‖w i‖ ≤ 200) → |F u w - Z + L u + L w| ≤ ↑n ^ 2 * CC
  clear e sw; clear_value F L
  have b {c} (h : c ∈ Cl) (_ : Fin (n^2)) : ‖lat c‖ ≤ 200 := lat_le fun a => (abs_of_nonneg (h a trivial).1).trans_lt (h a trivial).2
  have I {f : R2 → ℝ} {M} (c : Continuous f) (h : ∀ c ∈ Cl, f c ≤ M) : ∫ c in Cl, f c ≤ M :=
    (setIntegral_mono_on (Cl_int c) (integrable_const M) (.univ_pi fun _ => measurableSet_Ico) h).trans (HI.const M).2.le
  have h1 := @I (fun c => -F u fun _ => lat c) (n^2*CC-Z+L u) (by fun_prop) fun c h => by linarith [abs_le.1 (key hu (b h)), L0 (lat c)]
  --> h1 : (∫ (c : R2) in Cl, -F u fun x => lat c) ≤ ↑n ^ 2 * CC - Z + L u
  have h2 := @I (fun c => ∫ d in Cl, F (fun _ => lat c) fun _ => lat d) (n^2*CC+Z) (by
    --> ⊢ Continuous fun c => ∫ (d : R2) in Cl, F (fun x => lat c) fun x => lat d
    rw [show volume.restrict Cl = volume.restrict (Set.Icc 0 1) from Measure.restrict_congr_set Measure.univ_pi_Ico_ae_eq_Icc]
    --> ⊢ Continuous fun c => ∫ (d : R2) in Set.Icc 0 1, F (fun x => lat c) fun x => lat d
    exact continuous_parametric_integral_of_continuous (by fun_prop) isCompact_Icc) fun c h => I (by fun_prop) fun d k => by
      --> c : R2;  h : c ∈ Cl;  d : R2;  k : d ∈ Cl  ⊢ (F (fun x => lat c) fun x => lat d) ≤ ↑n ^ 2 * CC + Z
      linarith [abs_le.1 (key (b h) (b k)), L0 (lat c), L0 (lat d)]
  --> h2 : (∫ (c : R2) (d : R2) in Cl, F (fun x => lat c) fun x => lat d) ≤ ↑n ^ 2 * CC + Z
  rw [integral_neg] at h1; /-> h1 : (-∫ (a : R2) in Cl, F u fun x => lat a) ≤ ↑n ^ 2 * CC - Z + L u -/ linarith [abs_le.1 (key hu hu)]
lemma small_a (H : Sites n p) {a : ℝ} (a0 : 0 < a) (a1 : a ≤ 0.0075) {u : XX (n^2)} (hu : ∀ i, ‖u i‖ ≤ 200) :
    QB n (fun i => lat (zr (p i))+u i) (Lk a) ≤ a*(2/√π*(4*(n^2*CC))) := by
  have this {f : ℝ → ℝ} {M} (m : 0 ≤ M) (h : ∀ t ∈ Set.Ioc 0 a, f t ≤ M) : ∫ t in Set.Ioc 0 a, f t ≤ a*M := by
    by_cases i : IntegrableOn f (Set.Ioc 0 a)
    --> i : IntegrableOn f (Set.Ioc 0 a) volume
    · exact (setIntegral_mono_on i (integrable_const M) measurableSet_Ioc h).trans (by simp [a0.le])
    --> i : ¬IntegrableOn f (Set.Ioc 0 a) volume
    · rw [integral_undef i]; /-> ⊢ 0 ≤ a * M -/ positivity
  rw [QB_Lk]; /-> ⊢ (∫ (t : ℝ) in Set.Ioc 0 a, 2 / √π * QB n (fun i => lat (zr (p i)) + u i) fun r => rexp (-‖r‖ ^ 2 * t ^ 2)) ≤ a * (2 / √π * (4 * (↑n ^ 2 * CC))) -/ exact this (by unfold CC rho; positivity) fun t h => by grw [small_t H h.1 (h.2.trans a1) hu]
lemma bulk (R : ℕ) (M A : ℝ) {ε : ℝ} (e0 : 0 < ε) : ∀ᶠ n : ℕ in atTop, ∀ f : ZZ → ℝ, (∀ z, f z ≤ M) → (∀ z ∈ cells R (n-R), f z ≤ A) → ∑ z ∈ cells 0 n, f z ≤ n^2*(A+ε) := by
  filter_upwards [ev_sq R (by linarith : M-A-ε < M-A)] with n ⟨h, k⟩ f a b
  --> n : ℕ;  h : 2 * R < n;  k : ↑n ^ 2 * (M - A - ε) ≤ (↑n - 2 * ↑R) ^ 2 * (M - A);  f : ZZ → ℝ
  --> a : ∀ (z : ZZ), f z ≤ M;  b : ∀ z ∈ cells (↑R) (↑n - ↑R), f z ≤ A
  have s : cells R (n-R) ⊆ cells 0 n := by intro; simp [cells]; /-> x✝ : ZZ  ⊢ ↑R ≤ x✝.1 → x✝.1 < ↑n - ↑R → ↑R ≤ x✝.2 → x✝.2 < ↑n - ↑R → (0 ≤ x✝.1 ∧ x✝.1 < ↑n) ∧ 0 ≤ x✝.2 ∧ x✝.2 < ↑n -/ omega
  grw [← sum_sdiff s, sum_le_sum b, sum_le_sum fun z _ => a z, sum_sdiff_eq_sub s]
  --> ⊢ ∑ x ∈ cells 0 ↑n, M - ∑ x ∈ cells (↑R) (↑n - ↑R), M + ∑ i ∈ cells (↑R) (↑n - ↑R), A ≤ ↑n ^ 2 * (A + ε)
  simp [cells, Nat.sub_sub, show R+R ≤ n by omega]; /-> ⊢ ↑n * ↑n * M - (↑n - (↑R + ↑R)) * (↑n - (↑R + ↑R)) * M + (↑n - (↑R + ↑R)) * (↑n - (↑R + ↑R)) * A ≤ ↑n ^ 2 * (A + ε) -/ linarith
lemma ex_sites (m : ℕ) : ∃ p, Sites (m*2) p ∧ ∀ i, i.1 < (m*2)^2/2 ↔ (p i).2%2 = 0 := by
  have h : (m*2)^2 = 2*m*(m*2) := by ring
  let e : (Fin 2×Fin m)×Fin (m*2) ≃ Fin ((m*2)^2) := (finProdFinEquiv.prodCongr (.refl _)).trans (finProdFinEquiv.trans (finCongr h.symm))
  let q (x : (Fin 2×Fin m)×Fin (m*2)) : ZZ := (x.2.1, 2*x.1.2.1+x.1.1.1)
  have i : q.Injective := fun x y h => by simp [q] at h; /-> x y : (Fin 2 × Fin m) × Fin (m * 2);  h : ↑x.2 = ↑y.2 ∧ 2 * ↑↑x.1.2 + ↑↑x.1.1 = 2 * ↑↑y.1.2 + ↑↑y.1.1  ⊢ x = y -/ ext <;> omega
  have i := i.comp e.symm.injective
  --> i : Function.Injective (q ∘ ⇑e.symm)
  refine ⟨_, ⟨i, eq_of_subset_of_card_le (image_subset_iff.2 fun x _ => by simp [cells, q]; omega) ?_⟩, e.surjective.forall.2 ?_⟩
  --> ⊢ #(cells 0 ↑(m * 2)) ≤ #(image (q ∘ ⇑e.symm) univ)
  · rw [card_image_of_injective _ i]; generalize m*2 = n; /-> n : ℕ  ⊢ #(cells 0 ↑n) ≤ #univ -/ simp [cells, sq]
  --> ⊢ ∀ (x : (Fin 2 × Fin m) × Fin (m * 2)), ↑(e x) < (m * 2) ^ 2 / 2 ↔ ((q ∘ ⇑e.symm) (e x)).2 % 2 = 0
  rintro ⟨⟨r, x⟩, y⟩
  --> y : Fin (m * 2);  r : Fin 2;  x : Fin m
  --> ⊢ ↑(e ((r, x), y)) < (m * 2) ^ 2 / 2 ↔ ((q ∘ ⇑e.symm) (e ((r, x), y))).2 % 2 = 0
  rw [Nat.div_eq_of_eq_mul_right two_pos (h.trans (mul_assoc ..)), Function.comp, e.symm_apply_apply]
  --> ⊢ ↑(e ((r, x), y)) < m * (m * 2) ↔ (q ((r, x), y)).2 % 2 = 0
  fin_cases r <;> simp [e, q] <;> nlinarith [x.2, y.2, Nat.zero_le (m*x)]
def box (K : ℕ) : Finset ZZ := cells (-K) (K+1)
lemma mem_box {K : ℕ} {z : ZZ} : z ∈ box K ↔ (-K ≤ z.1 ∧ z.1 ≤ K) ∧ -K ≤ z.2 ∧ z.2 ≤ K := by simp [box, cells]
def zi (K i j : ℕ) : ZZ := (i-K, j-K)
lemma box_ex {K z} : z ∈ box K ↔ ∃ i < 2*K+1, ∃ j < 2*K+1, z = zi K i j := by
  simp only [mem_box, zi, Prod.ext_iff]
  --> ⊢ (-↑K ≤ z.1 ∧ z.1 ≤ ↑K) ∧ -↑K ≤ z.2 ∧ z.2 ≤ ↑K ↔ ∃ i < 2 * K + 1, ∃ j < 2 * K + 1, z.1 = ↑i - ↑K ∧ z.2 = ↑j - ↑K
  exact ⟨fun h => ⟨(z.1+K).toNat, by omega, (z.2+K).toNat, by omega⟩, fun ⟨i, _, j, _⟩ => by omega⟩
def xt (K : ℕ) (F : M2) (z : ZZ) := if z ∈ box K then F (z.1+K).toNat (z.2+K).toNat else 0
lemma xt_zi {K i j F} (a : i < 2*K+1) (b : j < 2*K+1) : xt K F (zi K i j) = F i j := by
  rw [xt, if_pos (box_ex.2 ⟨i, a, j, b, rfl⟩)]; /-> ⊢ F ((zi K i j).1 + ↑K).toNat ((zi K i j).2 + ↑K).toNat = F i j -/ simp [zi]
lemma xt_sum (K F) (g : ZZ → ℝ) : HasSum (fun z => g z*xt K F z) (∑ i ∈ range (2*K+1), ∑ j ∈ range (2*K+1), g (zi K i j)*F i j) := by
  convert hasSum_sum_of_ne_finset_zero (s := box K) (L := .unconditional _) (f := fun z => g z*xt K F z) fun z h => by simp [xt, h]
  --> ⊢ ∑ i ∈ range (2 * K + 1), ∑ j ∈ range (2 * K + 1), g (zi K i j) * F i j = ∑ b ∈ box K, g b * xt K F b
  rw [← sum_product']
  --> ⊢ ∑ x ∈ range (2 * K + 1) ×ˢ range (2 * K + 1), g (zi K x.1 x.2) * F x.1 x.2 = ∑ b ∈ box K, g b * xt K F b
  exact sum_nbij' (fun x => zi K x.1 x.2) (fun z => ((z.1+K).toNat, (z.2+K).toNat)) (by simp [mem_box, zi]; omega) (by simp [mem_box]; omega) (by simp [zi])
    (by simp [mem_box, zi]; omega) (by simp +contextual [xt_zi])
open Numerics Matrix
def LZ (a c : Fin 2) := xt NM (LL a c)
lemma corr (K) (F : ℕ → M2) (a : Fin 2) (z) : HasSum (fun y => ∑ c, LZ a c (z+y)*xt K (F c) y)
    (xt (NM+K) (fun i j => ∑ c ∈ range 2, ∑ k ∈ range (2*K+1), ∑ l ∈ range (2*K+1), Ls a c K (i+k) (j+l)*F c k l) z) := by
  rw [xt, sum_range, ite_sum_zero]
  --> ⊢ HasSum … (∑ x, if z ∈ box (NM + K) then ∑ k ∈ range (2 * K + 1), ∑ l ∈ range (2 * K + 1), Ls (↑a) (↑x) K ((z.1 + ↑(NM + K)).toNat + k) ((z.2 + ↑(NM + K)).toNat + l) * F (↑x) k l else 0)
  refine hasSum_sum fun c _ => ?_
  --> c : Fin 2;  x✝ : c ∈ univ
  --> ⊢ HasSum (fun y => LZ a c (z + y) * xt K (F ↑c) y) (if z ∈ box (NM + K) then ∑ k ∈ range (2 * K + 1), ∑ l ∈ range (2 * K + 1), Ls (↑a) (↑c) K ((z.1 + ↑(NM + K)).toNat + k) ((z.2 + ↑(NM + K)).toNat + l) * F (↑c) k l else 0)
  convert xt_sum K (F c) fun y => LZ a c (z+y)
  --> ⊢ … = ∑ i ∈ range (2 * K + 1), ∑ j ∈ range (2 * K + 1), LZ a c (z + zi K i j) * F (↑c) i j
  simp only [ite_sum_zero]; congr! 2 with k hk l hl
  --> k : ℕ;  hk : k ∈ range (2 * K + 1);  l : ℕ;  hl : l ∈ range (2 * K + 1)
  --> ⊢ (if z ∈ box (NM + K) then … else 0) = LZ a c (z + zi K k l) * F (↑c) k l
  simp only [LZ, xt, Ls, mem_box, zi, Prod.fst_add, Prod.snd_add, mem_range] at *
  --> hk : k < 2 * K + 1;  hl : l < 2 * K + 1  ⊢ (long)
  split_ifs <;> first | omega | (congr 2 <;> omega) | simp
def cz (z : ZZ) (a b : ℕ) := xt NC (cv · · a b) z
def CM {N} (p : Fin N → ZZ) : Matrix (Fin N×Fin 2) (Fin N×Fin 2) ℝ := .of fun a b => cz (p a.1-p b.1) a.2 b.2+if a = b then eps a.2 else 0
lemma CM_ok {N} {p : Fin N → ZZ} (hp : p.Injective) (e0 : ∀ a : Fin 2, 0 < eps a) : (CM p).PosDef ∧ ∀ a, (CM p)⁻¹ a a ≤ qq a.2 := by
  have cr (K F a) (z w : ZZ) := (Equiv.addLeft w).hasSum_iff.2 (corr K F a (z-w))
  --> cr : ∀ (K : ℕ) (F : ℕ → M2) (a : Fin 2) (z w : ZZ), HasSum ((fun y => ∑ c, LZ a c (z - w + y) * xt K (F ↑c) y) ∘ ⇑(Equiv.addLeft w)) (xt (NM + K) (fun i j => ∑ c ∈ range 2, ∑ k ∈ range (2 * K + 1), ∑ l ∈ range (2 * K + 1), Ls (↑a) c K (i + k) (j + l) * F c k l) (z - w))
  simp only [Function.comp_def, Equiv.coe_addLeft, ← add_assoc, sub_add_cancel] at cr
  --> cr : ∀ (K : ℕ) (F : ℕ → M2) (a : Fin 2) (z w : ZZ), HasSum (fun x => ∑ x_1, LZ a x_1 (z + x) * xt K (F ↑x_1) (w + x)) …
  have h1 (a b : Fin N×Fin 2) : HasSum (fun y => ∑ c, LZ a.2 c (p a.1+y)*LZ b.2 c (p b.1+y)) (cz (p a.1-p b.1) a.2 b.2) := cr NM (LL b.2) ..
  have h2 (x : Fin N×Fin 2 → ℝ) : HasSum (fun y => ∑ c, (∑ a, x a*LZ a.2 c (p a.1+y))^2) (x ⬝ᵥ CM p *ᵥ x-∑ a : Fin N×Fin 2, eps a.2*x a^2) := by
    have cg {f g : ZZ → ℝ} {a b} (h : HasSum f a) (e : g = f) (k : b = a) : HasSum g b := e ▸ k ▸ h
    refine cg (hasSum_sum (s := univ) fun a _ => hasSum_sum (s := univ) fun b _ => (h1 a b).mul_left (x a*x b)) ?_ ?_
    --> ⊢ … = fun b => ∑ i, ∑ i_1, x i * x i_1 * ∑ c, LZ i.2 c (p i.1 + b) * LZ i_1.2 c (p i_1.1 + b)
    · ext; simp only [Fin.sum_univ_two, sq]; sums; congr! 1; /-> x✝³ : ZZ;  x✝² : Fin N × Fin 2;  x✝¹ : x✝² ∈ univ;  x✝ : Fin N × Fin 2;  a✝ : x✝ ∈ univ  ⊢ x x✝ * LZ x✝.2 0 (p x✝.1 + x✝³) * (x x✝² * LZ x✝².2 0 (p x✝².1 + x✝³)) + x x✝ * LZ x✝.2 1 (p x✝.1 + x✝³) * (x x✝² * LZ x✝².2 1 (p x✝².1 + x✝³)) = x x✝² * x x✝ * (LZ x✝².2 0 (p x✝².1 + x✝³) * LZ x✝.2 0 (p x✝.1 + x✝³) + LZ x✝².2 1 (p x✝².1 + x✝³) * LZ x✝.2 1 (p x✝.1 + x✝³)) -/ ring
    --> ⊢ x ⬝ᵥ CM p *ᵥ x - ∑ a, eps ↑a.2 * x a ^ 2 = ∑ i, ∑ i_1, x i * x i_1 * cz (p i.1 - p i_1.1) ↑i.2 ↑i_1.2
    · simp only [dotProduct, ← sum_sub_distrib]; congr! 1
      --> x✝ : Fin N × Fin 2;  a✝ : x✝ ∈ univ
      --> ⊢ x x✝ * (CM p *ᵥ x) x✝ - eps ↑x✝.2 * x x✝ ^ 2 = ∑ i, x x✝ * x i * cz (p x✝.1 - p i.1) ↑x✝.2 ↑i.2
      simp [CM, mulVec, dotProduct, add_mul, sum_add_distrib, mul_assoc, ← mul_sum]; simp only [mul_comm (cz ..)]; /-> ⊢ x x✝ * (∑ x_1, x x_1 * cz (p x✝.1 - p x_1.1) ↑x✝.2 ↑x_1.2 + eps ↑x✝.2 * x x✝) - eps ↑x✝.2 * x x✝ ^ 2 = x x✝ * ∑ i, x i * cz (p x✝.1 - p i.1) ↑x✝.2 ↑i.2 -/ ring
  have pd : (CM p).PosDef := by
    refine .of_dotProduct_mulVec_pos ?_ fun x hx => lt_of_lt_of_le ?_ (sub_nonneg.1 ((h2 x).nonneg fun _ => by positivity))
    --> ⊢ (CM p).IsHermitian
    · refine Matrix.ext fun a b => ?_; simp only [conjTranspose_apply, star_trivial, CM, of_apply]
      --> a b : Fin N × Fin 2
      --> ⊢ (cz (p b.1 - p a.1) ↑b.2 ↑a.2 + if b = a then eps ↑b.2 else 0) = cz (p a.1 - p b.1) ↑a.2 ↑b.2 + if a = b then eps ↑a.2 else 0
      rw [(h1 b a).unique (a₂ := cz (p a.1-p b.1) a.2 b.2) (by simpa only [mul_comm] using h1 a b)]
      --> ⊢ (cz (p a.1 - p b.1) ↑a.2 ↑b.2 + if b = a then eps ↑b.2 else 0) = …
      by_cases h : a = b; rw [h]; /-> h : ¬a = b -/ rw [if_neg h, if_neg (Ne.symm h)]
    --> x : Fin N × Fin 2 → ℝ;  hx : x ≠ 0  ⊢ 0 < ∑ a, eps ↑a.2 * x a ^ 2
    · obtain ⟨a, h : x a ≠ 0⟩ := Function.ne_iff.1 hx
      --> a : Fin N × Fin 2;  h : x a ≠ 0
      exact sum_pos' (fun a _ => mul_nonneg (e0 _).le (sq_nonneg _)) ⟨a, mem_univ a, mul_pos (e0 _) (by positivity)⟩
  refine ⟨pd, fun a => ?_⟩
  --> a : Fin N × Fin 2
  suffices ∀ x : _ → ℝ, 2*x a ≤ x ⬝ᵥ CM p *ᵥ x+qq a.2 by
    --> this : ∀ (x : Fin N × Fin 2 → ℝ), 2 * x a ≤ x ⬝ᵥ CM p *ᵥ x + qq ↑a.2
    have := this ((CM p)⁻¹ *ᵥ Pi.single a 1)
    --> this : 2 * ((CM p)⁻¹ *ᵥ Pi.single a 1) a ≤ (CM p)⁻¹ *ᵥ Pi.single a 1 ⬝ᵥ CM p *ᵥ (CM p)⁻¹ *ᵥ Pi.single a 1 + qq ↑a.2
    rw [mulVec_mulVec] at this; simp [pd.det_pos.ne', -mulVec_single] at this; simp at this; /-> this : 2 * (CM p)⁻¹ a a ≤ (CM p)⁻¹ a a + qq ↑a.2 -/ linarith
  --> ⊢ ∀ (x : Fin N × Fin 2 → ℝ), 2 * x a ≤ x ⬝ᵥ CM p *ᵥ x + qq ↑a.2
  intro x
  --> x : Fin N × Fin 2 → ℝ
  have nrm (K F) : HasSum (fun z => xt K F z^2) (∑ i ∈ range (2*K+1), ∑ j ∈ range (2*K+1), F i j^2) := by
    simpa +contextual only [xt_zi, ← mem_range, sq] using xt_sum K F (xt K F)
  let r (b : Fin N×Fin 2) := xt (NM+NQ) (rsd a.2 b.2) (p b.1-p a.1)
  have h3 (b : Fin N×Fin 2) : HasSum (fun y => ∑ c, LZ b.2 c (p b.1+y)*xt NQ (eta a.2 c) (p a.1+y)) ((if b = a then 1 else 0)-r b) := by
    convert cr NQ (eta a.2) b.2 (p b.1) (p a.1) using 1
    --> ⊢ (if b = a then 1 else 0) - r b = xt (NM + NQ) (fun i j => ∑ c ∈ range 2, ∑ k ∈ range (2 * NQ + 1), ∑ l ∈ range (2 * NQ + 1), Ls (↑b.2) c NQ (i + k) (j + l) * eta (↑a.2) c k l) (p b.1 - p a.1)
    have : b = a ↔ p b.1-p a.1 = 0 ∧ b.2 = a.2 := by rw [sub_eq_zero, hp.eq_iff, Prod.ext_iff]
    simp only [r, xt, rsd, this]; generalize p b.1-p a.1 = z
    --> z : ZZ  ⊢ (long)
    simp only [mem_box, Prod.ext_iff, Prod.fst_zero, Prod.snd_zero]
    split_ifs <;> first | omega | simp
  have h4 := hasSum_le (fun y => ?_) ((hasSum_sum (s := univ) fun b _ => (h3 b).mul_left (x b)).mul_left 2)
    ((h2 x).add (hasSum_sum (s := range 2) fun c _ => (Equiv.addLeft (p a.1)).hasSum_iff.2 (nrm NQ (eta a.2 c))))
  swap
  --> y : ZZ
  --> ⊢ 2 * ∑ i, x i * ∑ c, LZ i.2 c (p i.1 + y) * xt NQ (eta ↑a.2 ↑c) (p a.1 + y) ≤ ∑ c, (∑ a, x a * LZ a.2 c (p a.1 + y)) ^ 2 + ∑ i ∈ range 2, ((fun z => xt NQ (eta (↑a.2) i) z ^ 2) ∘ ⇑(Equiv.addLeft (p a.1))) y
  · simp only [Fin.sum_univ_two, sum_range, mul_add, sum_add_distrib, ← mul_assoc, ← sum_mul]
    --> ⊢ (2 * ∑ i, x i * LZ i.2 0 (p i.1 + y)) * xt NQ (eta ↑a.2 ↑0) (p a.1 + y) + (2 * ∑ i, x i * LZ i.2 1 (p i.1 + y)) * xt NQ (eta ↑a.2 ↑1) (p a.1 + y) ≤ (∑ a, x a * LZ a.2 0 (p a.1 + y)) ^ 2 + (∑ a, x a * LZ a.2 1 (p a.1 + y)) ^ 2 + (((fun z => xt NQ (eta ↑a.2 ↑0) z ^ 2) ∘ ⇑(Equiv.addLeft (p a.1))) y + ((fun z => xt NQ (eta ↑a.2 ↑1) z ^ 2) ∘ ⇑(Equiv.addLeft (p a.1))) y)
    rw [add_add_add_comm]; /-> ⊢ … ≤ … + … + ((∑ a, x a * LZ a.2 1 (p a.1 + y)) ^ 2 + …) -/ exact add_le_add (two_mul_le_add_sq ..) (two_mul_le_add_sq ..)
  --> h4 : 2 * ∑ i, x i * ((if i = a then 1 else 0) - r i) ≤ x ⬝ᵥ CM p *ᵥ x - ∑ a, eps ↑a.2 * x a ^ 2 + ∑ i ∈ range 2, ∑ i_1 ∈ range (2 * NQ + 1), ∑ j ∈ range (2 * NQ + 1), eta (↑a.2) i i_1 j ^ 2
  have h5 : ∑ b, 2*(x b*r b) ≤ ∑ b : Fin N×Fin 2, (eps b.2*x b^2+r b^2/eps b.2) := sum_le_sum fun b _ => by
    --> b : Fin N × Fin 2;  x✝ : b ∈ univ  ⊢ 2 * (x b * r b) ≤ eps ↑b.2 * x b ^ 2 + r b ^ 2 / eps ↑b.2
    have := e0 b.2; field_simp; /-> this : 0 < eps ↑b.2  ⊢ 2 * x b * r b * eps ↑b.2 ≤ x b ^ 2 * eps ↑b.2 ^ 2 + r b ^ 2 -/ linarith [sq_nonneg (eps b.2*x b-r b)]
  have h6 (b : Fin 2) := div_le_div_of_nonneg_right (sum_le_hasSum (univ.map ⟨_, (sub_left_injective (b := p a.1)).comp hp⟩) (fun _ _ => sq_nonneg _) (nrm (NM+NQ) (rsd a.2 b))) (e0 b).le
  --> h6 : ∀ (b : Fin 2), (∑ i ∈ Finset.map { toFun := (fun a_1 => a_1 - p a.1) ∘ p, inj' := ⋯ } univ, xt (NM + NQ) (rsd ↑a.2 ↑b) i ^ 2) / eps ↑b ≤ (∑ i ∈ range (2 * (NM + NQ) + 1), ∑ j ∈ range (2 * (NM + NQ) + 1), rsd (↑a.2) (↑b) i j ^ 2) / eps ↑b
  have h6 : ∑ b, r b^2/eps b.2 ≤ ∑ b ∈ range 2, (∑ i ∈ range (2*(NM+NQ)+1), ∑ j ∈ range (2*(NM+NQ)+1), rsd a.2 b i j^2)/eps b := by
    rw [Fintype.sum_prod_type_right, sum_range]; /-> ⊢ ∑ y, ∑ x, r (x, y) ^ 2 / eps ↑(x, y).2 ≤ ∑ i, (∑ i_1 ∈ range (2 * (NM + NQ) + 1), ∑ j ∈ range (2 * (NM + NQ) + 1), rsd (↑a.2) (↑i) i_1 j ^ 2) / eps ↑i -/ exact sum_le_sum fun b _ => le_trans (by simp [r, sum_div]) (h6 b)
  rw [sum_add_distrib, ← mul_sum] at h5
  --> h5 : 2 * ∑ i, x i * r i ≤ ∑ x_1, eps ↑x_1.2 * x x_1 ^ 2 + ∑ x, r x ^ 2 / eps ↑x.2
  simp [mul_sub] at h4; unfold qq; /-> h4 : 2 * x a ≤ … + 2 * ∑ x_1, x x_1 * r x_1  ⊢ 2 * x a ≤ x ⬝ᵥ CM p *ᵥ x + (∑ c ∈ range 2, ∑ k ∈ range (2 * NQ + 1), ∑ l ∈ range (2 * NQ + 1), eta (↑a.2) c k l ^ 2 + ∑ b ∈ range 2, (∑ i ∈ range (2 * (NM + NQ) + 1), ∑ j ∈ range (2 * (NM + NQ) + 1), rsd (↑a.2) b i j ^ 2) / eps b) -/ linarith
end WC
end

/-! ## The upper bound from the numerical facts -/
set_option maxHeartbeats 1000000
open MeasureTheory Filter Topology Real Finset
noncomputable section
namespace WC
open Numerics
variable {A B : Ax}
structure UOK (A B : Ax) : Prop where
  x : AX 0 A
  y : AX 1 B
  c : 0 < NL ∧ 1 ≤ NM ∧ 0 < alpha ∧ alpha ≤ 0.0075 ∧ 0 < core
  e : ∀ a : Fin 2, 0 < eps a
  d : ∀ a < 2, ∀ b < 2, cv NC NC a b = if a = b then 1-eps a else 0
  f : ∀ i < 2*NC+1, ∀ j < 2*NC+1, (i = NC ∧ j = NC) ∨ (fro (cv i j) ≤ 1/9 ∧ lev i j < 2)
  q : ∀ a < 2, 1 ≤ qq a
lemma far_le {z} (h : z ∉ box NC) (v) : far ≤ ‖DV A B (lat (zr z)) v‖ := by
  have b (i) := abs_lt.1 (Sm_mem ![A,B,A,B] v i)
  --> b : ∀ (i : Fin (Nat.succ 0).succ.succ.succ), -1 < Sm ![A, B, A, B] v i ∧ Sm ![A, B, A, B] v i < 1
  unfold DV; generalize Sm _ v = u at *
  --> u : Fin 4 → ℝ;  b : ∀ (i : Fin (Nat.succ 0).succ.succ.succ), -1 < u i ∧ u i < 1
  --> ⊢ far ≤ ‖DU (lat (zr z)) u‖
  have l (t : R2) : |65*t 0| ≤ ‖lat t‖ ∧ |65*t 1| ≤ ‖lat t‖ := by
    constructor <;> refine abs_le_of_sq_le_sq ?_ (norm_nonneg _) <;> rw [lat_sq] <;> linarith only [sq_nonneg (t 0+2*t 1), sq_nonneg (2*t 0+t 1), sq_nonneg (t 0), sq_nonneg (t 1)]
  have l := l ![z.1+(u 0-u 2-u 1+u 3)/2, z.2+u 1-u 3]
  --> l : |65 * ![↑z.1 + (u 0 - u 2 - u 1 + u 3) / 2, ↑z.2 + u 1 - u 3] 0| ≤ ‖lat ![↑z.1 + (u 0 - u 2 - u 1 + u 3) / 2, ↑z.2 + u 1 - u 3]‖ ∧ |65 * ![↑z.1 + (u 0 - u 2 - u 1 + u 3) / 2, ↑z.2 + u 1 - u 3] 1| ≤ ‖lat ![↑z.1 + (u 0 - u 2 - u 1 + u 3) / 2, ↑z.2 + u 1 - u 3]‖
  rw [show lat _ = DU (lat (zr z)) u by ext a; fin_cases a <;> simp [DU, lat0, lat1, zr, wd] <;> ring] at l
  --> l : … ≤ ‖DU (lat (zr z)) u‖ ∧ … ≤ ‖DU (lat (zr z)) u‖
  simp only [abs_le, Matrix.cons_val_zero, Matrix.cons_val_one] at l
  --> l : (-‖DU (lat (zr z)) u‖ ≤ 65 * (↑z.1 + (u 0 - u 2 - u 1 + u 3) / 2) ∧ 65 * (↑z.1 + (u 0 - u 2 - u 1 + u 3) / 2) ≤ ‖DU (lat (zr z)) u‖) ∧ -‖DU (lat (zr z)) u‖ ≤ 65 * (↑z.2 + u 1 - u 3) ∧ 65 * (↑z.2 + u 1 - u 3) ≤ ‖DU (lat (zr z)) u‖
  have : z.1+1 ≤ -NC ∨ NC+1 ≤ z.1 ∨ z.2+1 ≤ -NC ∨ NC+1 ≤ z.2 := by rw [mem_box] at h; /-> h : ¬((-↑NC ≤ z.1 ∧ z.1 ≤ ↑NC) ∧ -↑NC ≤ z.2 ∧ z.2 ≤ ↑NC) -/ omega
  rify at this; unfold far
  --> this : ↑z.1 + 1 ≤ -↑NC ∨ ↑NC + 1 ≤ ↑z.1 ∨ ↑z.2 + 1 ≤ -↑NC ∨ ↑NC + 1 ≤ ↑z.2
  --> ⊢ 65 * (↑NC - 1) ≤ ‖DU (lat (zr z)) u‖
  rcases this with h | h | h | h <;> linarith [b 0, b 1, b 2, b 3]
def tau := exp (-0.9*alpha^2*far^2)/far
def mid (a r) := Lk alpha r-Lk a r+tau*exp (-(alpha^2/10)*‖r‖^2)
lemma UOK.far (H : UOK A B) : 0 < far := by have := H.c.2.1; rify at this; simp only [Numerics.far, NC, Nat.cast_add]; /-> this : 1 ≤ ↑NM  ⊢ 0 < 65 * (↑NM + ↑NM - 1) -/ linarith
lemma UOK.tau (H : UOK A B) : 0 < tau := div_pos (exp_pos _) H.far
lemma mid_ig (H : UOK A B) {a} (a0 : 0 < a) (R) : Integrable (fun v => mid a (DV A B R v)) (gm 1) :=
  ((Lk_ig H.c.2.2.1.le ..).sub (Lk_ig a0.le ..)).add (.const_mul (.of_bound (Continuous.aestronglyMeasurable (by fun_prop)) 1 (ae_of_all _ fun _ => by simp; positivity)) _)
def TZ (A B a) (z : ZZ) := if z = 0 then 0 else ∫ v, Kk a (DV A B (lat (zr z)) v) ∂gm (C4 (cz z))
lemma pair_le (H : UOK A B) {a} (a0 : 0 < a) (z) : (z ≠ 0 → Integrable (fun v => Kk a (DV A B (lat (zr z)) v)) (gm (C4 (cz z)))) ∧
    TZ A B a z ≤ xt NC (fun i j => JJ i j+a*(2/√π)) z+∫ v, mid a (DV A B (lat (zr z)) v) ∂gm 1 := by
  obtain ⟨n0, -, b0, -, r0⟩ := H.c
  --> n0 : 0 < NL;  b0 : 0 < alpha;  r0 : 0 < core
  have t0 := H.tau; have f0 := H.far
  --> t0 : 0 < tau;  f0 : 0 < far
  unfold TZ
  --> ⊢ … ∧ (if z = 0 then 0 else ∫ (v : Fin 4 → ℝ), Kk a (DV A B (lat (zr z)) v) ∂gm (C4 (cz z))) ≤ …
  by_cases h : z ∈ box NC
  swap
  --> h : z ∉ box NC
  · have e : C4 (cz z) = 1 := by rw [← C4_zero]; congr 1; ext; /-> x✝¹ x✝ : ℕ  ⊢ cz z x✝¹ x✝ = 0 x✝¹ x✝ -/ simp [cz, xt, h]
    have i : Integrable (fun v => Kk a (DV A B (lat (zr z)) v)) (gm 1) :=
      .sub (.of_mem_Icc 0 (1/far) (by fun_prop) (ae_of_all _ fun v => ⟨by positivity, by grw [← far_le h]⟩)) (Lk_ig a0.le ..)
    rw [e, xt, if_neg h, if_neg (by rintro rfl; simp [mem_box] at h), zero_add]
    --> ⊢ (z ≠ 0 → Integrable … (gm 1)) ∧ ∫ (v : Fin 4 → ℝ), Kk a (DV A B (lat (zr z)) v) ∂gm 1 ≤ …
    refine ⟨fun _ => i, integral_mono i (mid_ig H a0 _) fun v => ?_⟩
    --> v : Fin 4 → ℝ  ⊢ Kk a (DV A B (lat (zr z)) v) ≤ mid a (DV A B (lat (zr z)) v)
    have := Kk_far b0 f0 (@far_le A B z h v)
    --> this : Kk alpha (DV A B (lat (zr z)) v) ≤ rexp (-0.9 * alpha ^ 2 * far ^ 2) / far * rexp (-(alpha ^ 2 / 10) * ‖DV A B (lat (zr z)) v‖ ^ 2)
    simp only [Kk, mid, tau] at this ⊢; /-> this : 1 / ‖DV A B (lat (zr z)) v‖ - Lk alpha (DV A B (lat (zr z)) v) ≤ …  ⊢ 1 / ‖DV A B (lat (zr z)) v‖ - Lk a (DV A B (lat (zr z)) v) ≤ Lk alpha (DV A B (lat (zr z)) v) - Lk a (DV A B (lat (zr z)) v) + rexp (-0.9 * alpha ^ 2 * far ^ 2) / far * rexp (-(alpha ^ 2 / 10) * ‖DV A B (lat (zr z)) v‖ ^ 2) -/ linarith
  --> h : z ∈ box NC
  obtain ⟨i, hi, j, hj, rfl⟩ := box_ex.1 h
  --> i : ℕ;  hi : i < 2 * NC + 1;  j : ℕ;  hj : j < 2 * NC + 1;  h : zi NC i j ∈ box NC
  --> ⊢ (zi NC i j ≠ 0 → Integrable (fun v => Kk a (DV A B (lat (zr (zi NC i j))) v)) (gm (C4 (cz (zi NC i j))))) ∧ (if zi NC i j = 0 then 0 else ∫ (v : Fin 4 → ℝ), Kk a (DV A B (lat (zr (zi NC i j))) v) ∂gm (C4 (cz (zi NC i j)))) ≤ xt NC (fun i j => JJ i j + a * (2 / √π)) (zi NC i j) + ∫ (v : Fin 4 → ℝ), mid a (DV A B (lat (zr (zi NC i j))) v) ∂gm 1
  have e0 : lat (zr (zi NC i j)) 0 = site 0 (2*i+j) := by simp [lat0, zr, zi, site, wd]; /-> ⊢ 76.18 * (↑i - ↑NC) + 38.09 * (↑j - ↑NC) = 38.09 * (2 * ↑i + ↑j - 3 * ↑NC) -/ ring
  have e1 : lat (zr (zi NC i j)) 1 = site 1 (j+2*NC) := by simp [lat1, zr, zi, site, wd, -mul_eq_mul_left_iff]; /-> ⊢ 38.09 * √3 * (↑j - ↑NC) = 38.09 * √3 * (↑j + 2 * ↑NC - 3 * ↑NC) -/ ring
  generalize lat _ = R at *
  --> R : Space;  e0 : R.ofLp 0 = site 0 (2 * i + j);  e1 : R.ofLp 1 = site 1 (j + 2 * NC)
  --> ⊢ (zi NC i j ≠ 0 → Integrable (fun v => Kk a (DV A B R v)) (gm (C4 (cz (zi NC i j))))) ∧ (if zi NC i j = 0 then 0 else ∫ (v : Fin 4 → ℝ), Kk a (DV A B R v) ∂gm (C4 (cz (zi NC i j)))) ≤ … + ∫ (v : Fin 4 → ℝ), mid a (DV A B R v) ∂gm 1
  have l := long_le H.x H.y b0 n0 e0 e1
  --> l : long i j ≤ ∫ (v : Fin 4 → ℝ), Lk alpha (DV A B R v) ∂gm 1
  have I := HI.sub ⟨@Lk_ig A B _ b0.le 1 R, rfl⟩ (.const (a*(2/√π)))
  --> I : HI (gm 1) (fun t => Lk alpha (DV A B R t) - a * (2 / √π)) (∫ (t : R4), Lk alpha (DV A B R t) ∂gm 1 - a * (2 / √π))
  have m := I.2.ge.trans (integral_mono I.1 (mid_ig H a0 R) fun v => le_add_of_le_of_nonneg (sub_le_sub_left (Lk_bd a0.le _).2 _) (by positivity))
  --> m : ∫ (t : R4), Lk alpha (DV A B R t) ∂gm 1 - a * (2 / √π) ≤ ∫ (x : R4), mid a (DV A B R x) ∂gm 1
  have z : zi NC i j = 0 ↔ i = NC ∧ j = NC := by simp [zi, sub_eq_zero]
  rw [show cz (zi NC i j) = cv i j by ext; exact xt_zi hi hj, xt_zi hi hj, JJ]
  --> ⊢ (zi NC i j ≠ 0 → Integrable (fun v => Kk a (DV A B R v)) (gm (C4 (cv i j)))) ∧ (if zi NC i j = 0 then 0 else ∫ (v : Fin 4 → ℝ), Kk a (DV A B R v) ∂gm (C4 (cv i j))) ≤ (if i = NC ∧ j = NC then 0 else shell i j (lev i j) (site 0 (2 * i + j)) (site 1 (j + 2 * NC)) + sing (site 0 (2 * i + j)) (site 1 (j + 2 * NC))) - long i j + a * (2 / √π) + …
  simp only [Ne, z]
  --> ⊢ (¬(i = NC ∧ j = NC) → …) ∧ (if i = NC ∧ j = NC then 0 else …) ≤ …
  split_ifs with c
  --> c : i = NC ∧ j = NC  ⊢ … ∧ 0 ≤ 0 - long i j + a * (2 / √π) + …
  · exact ⟨fun h => (h c).elim, by linarith⟩
  --> c : ¬(i = NC ∧ j = NC)  ⊢ … ∧ … ≤ … - long i j + a * (2 / √π) + …
  obtain ⟨f, hl⟩ := (H.f i hi j hj).resolve_left c
  --> f : fro (cv i j) ≤ 1 / 9;  hl : lev i j < 2
  obtain ⟨x, hx, I⟩ := coul_le H.x H.y f hl r0 R
  --> x : ℝ;  hx : x ≤ shell i j (lev i j) (R.ofLp 0) (R.ofLp 1) + sing (R.ofLp 0) (R.ofLp 1)
  --> I : HI (gm (C4 (cv i j))) (fun v => 1 / ‖DV A B R v‖) x
  have k : Integrable (fun v => Kk a (DV A B R v)) _ := I.1.sub (Lk_ig a0.le ..)
  --> k : Integrable (fun v => Kk a (DV A B R v)) (gm (C4 (cv i j)))
  refine ⟨fun _ => k, (integral_mono k I.1 fun v => sub_le_self _ (Lk_bd a0.le _).1).trans ?_⟩
  --> ⊢ ∫ (x : R4), 1 / ‖DV A B R x‖ ∂gm (C4 (cv i j)) ≤ …
  rw [I.2, ← e0, ← e1]; /-> ⊢ x ≤ shell i j (lev i j) (R.ofLp 0) (R.ofLp 1) + sing (R.ofLp 0) (R.ofLp 1) - long i j + a * (2 / √π) + … -/ linarith
lemma mid_le (H : UOK A B) {a} (a0 : 0 < a) (a1 : a ≤ alpha) (S : Finset ZZ) : ∑ z ∈ S, ∫ v, mid a (DV A B (lat (zr z)) v) ∂gm 1 ≤ k0 a+rest := by
  obtain ⟨-, -, b0, b1, -⟩ := H.c
  --> b0 : 0 < alpha;  b1 : alpha ≤ 75e-4
  have t0 := H.tau
  --> t0 : 0 < tau
  have I := HI.sum S fun z _ => ⟨mid_ig H a0 (lat (zr z)), rfl⟩
  --> I : HI (gm 1) (fun t => ∑ i ∈ S, mid a (DV A B (lat (zr i)) t)) (∑ i ∈ S, ∫ (t : R4), mid a (DV A B (lat (zr i)) t) ∂gm 1)
  refine I.2.ge.trans ((integral_mono I.1 (integrable_const _) fun v => ?_).trans (HI.const _).2.le)
  --> v : R4  ⊢ ∑ i ∈ S, mid a (DV A B (lat (zr i)) v) ≤ k0 a + rest
  simp only [mid, DV, DU, sum_add_distrib, ← mul_sum]
  grw [mid_sum a0 a1 b1, poisson2 (by positivity) (by nlinarith only [b0, b1])]
  --> ⊢ k0 a - k0 alpha + 1e-8 + tau * (rho * π / (alpha ^ 2 / 10) + 1e-7) ≤ k0 a + rest
  simp only [rest, tau, k0, show dens = rho from rfl]; /-> ⊢ rho * (2 * √π / a) - rho * (2 * √π / alpha) + 1e-8 + rexp (-0.9 * alpha ^ 2 * far ^ 2) / far * (rho * π / (alpha ^ 2 / 10) + 1e-7) ≤ rho * (2 * √π / a) + (1e-8 - rho * (2 * √π / alpha) + rexp (-0.9 * alpha ^ 2 * far ^ 2) / far * (rho * π / (alpha ^ 2 / 10) + 1e-7)) -/ linarith
lemma sum_le (H : UOK A B) {a ε : ℝ} (a0 : 0 < a) (a1 : a ≤ alpha) (e0 : 0 < ε) : ∀ᶠ n : ℕ in atTop, ∀ p, Sites n p →
    ∑ i, ∑ j, TZ A B a (p i-p j) ≤ n^2*(2*pe+k0 a+(2*NC+1)^2*(a*(2/√π))+ε) := by
  have s := xt_sum NC (fun i j => JJ i j+a*(2/√π)) fun _ => 1
  --> s : HasSum (fun z => 1 * xt NC (fun i j => JJ i j + a * (2 / √π)) z) (∑ i ∈ range (2 * NC + 1), ∑ j ∈ range (2 * NC + 1), 1 * (JJ i j + a * (2 / √π)))
  simp only [one_mul] at s
  --> s : HasSum (fun z => …) (∑ x ∈ range (2 * NC + 1), ∑ x_1 ∈ range (2 * NC + 1), (JJ x x_1 + a * (2 / √π)))
  filter_upwards [bulk NC (∑' z, |xt NC (fun i j => JJ i j+a*(2/√π)) z|+(k0 a+rest)) (2*pe+k0 a+(2*NC+1)^2*(a*(2/√π))) e0] with n h p S
  --> n : ℕ
  --> h : ∀ (f : ZZ → ℝ), (∀ (z : ZZ), f z ≤ ∑' (z : ZZ), |xt NC (fun i j => JJ i j + a * (2 / √π)) z| + (k0 a + rest)) → (∀ z ∈ cells (↑NC) (↑n - ↑NC), f z ≤ 2 * pe + k0 a + (2 * ↑NC + 1) ^ 2 * (a * (2 / √π))) → ∑ z ∈ cells 0 ↑n, f z ≤ ↑n ^ 2 * (2 * pe + k0 a + (2 * ↑NC + 1) ^ 2 * (a * (2 / √π)) + ε)
  --> p : Fin (n ^ 2) → ZZ;  S : Sites n p
  rw [S.sum fun z => ∑ j, TZ A B a (z-p j)]
  --> ⊢ ∑ z ∈ cells 0 ↑n, ∑ j, TZ A B a (z - p j) ≤ ↑n ^ 2 * (2 * pe + k0 a + (2 * ↑NC + 1) ^ 2 * (a * (2 / √π)) + ε)
  refine h _ (fun z => ?_) (fun z hz => ?_) <;> grw [S.sub, (pair_le H a0 _).2, sum_add_distrib, mid_le H a0 a1]
  --> z : ZZ
  --> ⊢ ∑ x ∈ image (fun x => z - x) (cells 0 ↑n), xt NC (fun i j => JJ i j + a * (2 / √π)) x + (k0 a + rest) ≤ ∑' (z : ZZ), |xt NC (fun i j => JJ i j + a * (2 / √π)) z| + (k0 a + rest)
  · gcongr; /-> ⊢ ∑ x ∈ image (fun x => z - x) (cells 0 ↑n), xt NC (fun i j => JJ i j + a * (2 / √π)) x ≤ ∑' (z : ZZ), |xt NC (fun i j => JJ i j + a * (2 / √π)) z| -/ exact (sum_le_sum fun _ _ => le_abs_self _).trans (s.summable.abs.sum_le_tsum _ fun _ _ => abs_nonneg _)
  --> z : ZZ;  hz : z ∈ cells (↑NC) (↑n - ↑NC)
  --> ⊢ ∑ x ∈ image (fun x => z - x) (cells 0 ↑n), xt NC (fun i j => JJ i j + a * (2 / √π)) x + (k0 a + rest) ≤ …
  rw [← s.unique (hasSum_sum_of_ne_finset_zero fun w hw => if_neg fun k => hw (mem_image.2 ⟨z-w, ?_, by simp⟩))]
  --> ⊢ ∑ x ∈ range (2 * NC + 1), ∑ x_1 ∈ range (2 * NC + 1), (JJ x x_1 + a * (2 / √π)) + (k0 a + rest) ≤ …
  · simp [pe, sum_add_distrib]; /-> ⊢ ∑ x ∈ range (2 * NC + 1), ∑ x_1 ∈ range (2 * NC + 1), JJ x x_1 + (2 * ↑NC + 1) * ((2 * ↑NC + 1) * (a * (2 / √π))) + (k0 a + rest) ≤ 2 * ((∑ x ∈ range (2 * NC + 1), ∑ x_1 ∈ range (2 * NC + 1), JJ x x_1 + rest) / 2) + k0 a + (2 * ↑NC + 1) ^ 2 * (a * (2 / √π)) -/ linarith
  --> w : ZZ;  hw : w ∉ image (fun x => z - x) (cells 0 ↑n);  k : w ∈ box NC  ⊢ z - w ∈ cells 0 ↑n
  · simp [mem_box, cells] at hz k ⊢; /-> hz : (↑NC ≤ z.1 ∧ z.1 < ↑n - ↑NC) ∧ ↑NC ≤ z.2 ∧ z.2 < ↑n - ↑NC;  k : (-↑NC ≤ w.1 ∧ w.1 ≤ ↑NC) ∧ -↑NC ≤ w.2 ∧ w.2 ≤ ↑NC  ⊢ (w.1 ≤ z.1 ∧ z.1 - w.1 < ↑n) ∧ w.2 ≤ z.2 ∧ z.2 - w.2 < ↑n -/ omega
lemma WL_lat {N} (u) (i : Fin N) : WL u i = lat ![(u (i,0)-u (i,1))/2, u (i,1)] := by
  ext a; fin_cases a <;> simp [WL_ap, lat0, lat1, ww]; /-> ⊢ 38.09 * u (i, 0) = 76.18 * ((u (i, 0) - u (i, 1)) / 2) + 38.09 * u (i, 1) -/ ring
lemma coulomb_le {a ε : ℝ} (a0 : 0 < a) (a1 : a ≤ 0.0075) (e0 : 0 < ε) : ∀ᶠ n : ℕ in atTop, ∀ p, Sites n p → ∀ u ∈ Bx _, ∀ x : XX (n^2), x = (fun i => lat (zr (p i)))+WL u →
    coulomb n x ≤ 1/2*∑ i, ∑ j ∈ univ.erase i, Kk a (x i-x j)+n^2*(2*ε-k0 a/2+a*(4/√π*CC)) := by
  obtain ⟨R, hR⟩ := pot_far a0 e0
  --> R : ℕ
  --> hR : ∀ (n : ℕ) (p : R2), ((∀ (i : Fin 2), ↑R ≤ p i ∧ p i + ↑R ≤ ↑n) → k0 a - ε ≤ pot a n (lat p)) ∧ ((∃ i, ↑n / 2 + ↑R < |p i - ↑n / 2|) → pot a n (lat p) ≤ ε)
  filter_upwards [bulk (R+1) 0 (ε-k0 a) e0] with n h p S u hu x hx
  --> n : ℕ
  --> h : ∀ (f : ZZ → ℝ), (∀ (z : ZZ), f z ≤ 0) → (∀ z ∈ cells (↑(R + 1)) (↑n - ↑(R + 1)), f z ≤ ε - k0 a) → ∑ z ∈ cells 0 ↑n, f z ≤ ↑n ^ 2 * (ε - k0 a + ε)
  --> p : Fin (n ^ 2) → ZZ;  S : Sites n p;  u : Fin (n ^ 2) × Fin 2 → ℝ;  hu : u ∈ Bx (Fin (n ^ 2) × Fin 2)
  --> x : XX (n ^ 2);  hx : x = (fun i => lat (zr (p i))) + WL u
  have b (i a) : |![(u (i,0)-u (i,1))/2, u (i,1)] a| < 1 := by
    fin_cases a
    --> a : ℝ;  a0 : 0 < a;  a1 : a ≤ 75e-4
    --> hR : ∀ (n : ℕ) (p : R2), (… → k0 a - ε ≤ pot a n (lat p)) ∧ ((∃ i, ↑n / 2 + ↑R < |p i - ↑n / 2|) → pot a n (lat p) ≤ ε)
    --> h : ∀ (f : ZZ → ℝ), (∀ (z : ZZ), f z ≤ 0) → (∀ z ∈ cells (↑(R + 1)) (↑n - ↑(R + 1)), f z ≤ ε - k0 a) → ∑ z ∈ cells 0 ↑n, f z ≤ ↑n ^ 2 * (ε - k0 a + ε)
    --> ⊢ |![(u (i, 0) - u (i, 1)) / 2, u (i, 1)] ((fun i => i) ⟨0, ⋯⟩)| < 1
    · simp [abs_lt]; /-> ⊢ -1 < (u (i, 0) - u (i, 1)) / 2 ∧ (u (i, 0) - u (i, 1)) / 2 < 1 -/ constructor <;> linarith [abs_lt.1 (hu (i,0)), abs_lt.1 (hu (i,1))]
    --> a : ℝ;  a0 : 0 < a;  a1 : a ≤ 75e-4
    --> hR : ∀ (n : ℕ) (p : R2), (… → k0 a - ε ≤ pot a n (lat p)) ∧ ((∃ i, ↑n / 2 + ↑R < |p i - ↑n / 2|) → pot a n (lat p) ≤ ε)
    --> h : ∀ (f : ZZ → ℝ), (∀ (z : ZZ), f z ≤ 0) → (∀ z ∈ cells (↑(R + 1)) (↑n - ↑(R + 1)), f z ≤ ε - k0 a) → ∑ z ∈ cells 0 ↑n, f z ≤ ↑n ^ 2 * (ε - k0 a + ε)
    --> ⊢ |![(u (i, 0) - u (i, 1)) / 2, u (i, 1)] ((fun i => i) ⟨1, ⋯⟩)| < 1
    · exact hu _
  have h1 : QB n x (Lk a) ≤ a*(2/√π*(4*(n^2*CC))) := by rw [hx]; /-> ⊢ QB n ((fun i => lat (zr (p i))) + WL u) (Lk a) ≤ a * (2 / √π * (4 * (↑n ^ 2 * CC))) -/ exact small_a S a0 a1 (u := WL u) fun i => WL_lat u i ▸ lat_le (b i)
  have h2 := h (fun z => if z ∈ cells (R+1:ℕ) (n-(R+1:ℕ)) then min 0 (ε-k0 a) else 0) (fun z => by split_ifs <;> simp) fun z h => by rw [if_pos h]; /-> z : ZZ;  h : z ∈ cells (↑(R + 1)) (↑n - ↑(R + 1))  ⊢ min 0 (ε - k0 a) ≤ ε - k0 a -/ simp
  --> h2 : (∑ z ∈ cells 0 ↑n, if z ∈ cells (↑(R + 1)) (↑n - ↑(R + 1)) then min 0 (ε - k0 a) else 0) ≤ ↑n ^ 2 * (ε - k0 a + ε)
  rw [← S.sum] at h2
  --> h2 : (∑ i, if p i ∈ cells (↑(R + 1)) (↑n - ↑(R + 1)) then min 0 (ε - k0 a) else 0) ≤ ↑n ^ 2 * (ε - k0 a + ε)
  have h2 := (sum_le_sum (f := fun i => -pot a n (x i)) fun i _ => ?_).trans h2
  --> h2 : ∑ i, -pot a n (x i) ≤ ↑n ^ 2 * (ε - k0 a + ε)
  · have : 0 ≤ (n^2:ℕ)*(a/√π) := by positivity
    rw [sum_neg_distrib] at h2; rw [coulomb_eq a0]; /-> h2 : -∑ x_1, pot a n (x x_1) ≤ ↑n ^ 2 * (ε - k0 a + ε)  ⊢ … - ∑ i, pot a n (x i) + (bb a n / 2 + QB n x (Lk a) / 2 - ↑(n ^ 2) * (a / √π)) ≤ 1 / 2 * ∑ i, ∑ j ∈ univ.erase i, Kk a (x i - x j) + … -/ linear_combination h1/2+h2+bb_le a0 n/2+this
  --> i : Fin (n ^ 2);  x✝ : i ∈ univ
  --> ⊢ -pot a n (x i) ≤ if p i ∈ cells (↑(R + 1)) (↑n - ↑(R + 1)) then min 0 (ε - k0 a) else 0
  have z := neg_nonpos.2 (pot_bd a0 n (x i)).1
  --> z : -pot a n (x i) ≤ 0
  split_ifs with c
  swap
  --> c : p i ∉ cells (↑(R + 1)) (↑n - ↑(R + 1))  ⊢ -pot a n (x i) ≤ 0
  · exact z
  --> c : p i ∈ cells (↑(R + 1)) (↑n - ↑(R + 1))  ⊢ -pot a n (x i) ≤ min 0 (ε - k0 a)
  refine le_min z ?_
  --> ⊢ -pot a n (x i) ≤ ε - k0 a
  rw [neg_le, neg_sub, hx, Pi.add_apply, WL_lat, ← map_add]
  --> ⊢ k0 a - ε ≤ pot a n (lat (zr (p i) + ![(u (i, 0) - u (i, 1)) / 2, u (i, 1)]))
  refine (hR _ _).1 fun a => ?_
  --> a0 : 0 < a✝;  a1 : a✝ ≤ 75e-4
  --> hR : ∀ (n : ℕ) (p : R2), (… → k0 a✝ - ε ≤ pot a✝ n (lat p)) ∧ ((∃ i, ↑n / 2 + ↑R < |p i - ↑n / 2|) → pot a✝ n (lat p) ≤ ε)
  --> h : ∀ (f : ZZ → ℝ), (∀ (z : ZZ), f z ≤ 0) → (∀ z ∈ cells (↑(R + 1)) (↑n - ↑(R + 1)), f z ≤ ε - k0 a✝) → ∑ z ∈ cells 0 ↑n, f z ≤ ↑n ^ 2 * (ε - k0 a✝ + ε)
  --> h1 : QB n x (Lk a✝) ≤ a✝ * (2 / √π * (4 * (↑n ^ 2 * CC)))
  --> h2 : (∑ i, if p i ∈ cells (↑(R + 1)) (↑n - ↑(R + 1)) then min 0 (ε - k0 a✝) else 0) ≤ ↑n ^ 2 * (ε - k0 a✝ + ε)
  --> z : -pot a✝ n (x i) ≤ 0;  a : Fin 2
  --> ⊢ ↑R ≤ … a ∧ (zr (p i) + ![(u (i, 0) - u (i, 1)) / 2, u (i, 1)]) a + ↑R ≤ ↑n
  have : R+1 ≤ zr (p i) a ∧ zr (p i) a < n-(R+1) := by
    simp only [cells, mem_product, mem_Ico] at c; rify at c; fin_cases a; exacts [c.1, c.2]
  rw [Pi.add_apply]; /-> ⊢ ↑R ≤ zr (p i) a + … a ∧ zr (p i) a + … a + ↑R ≤ ↑n -/ constructor <;> linarith only [this, abs_lt.1 (b i a)]
lemma coulomb_perm (n) {N} (σ : Equiv.Perm (Fin N)) (x : XX N) : coulomb n (x ∘ σ) = coulomb n x := by
  have a (f : Space → ℝ) : ∑ i, f ((x ∘ σ) i) = ∑ i, f (x i) := Equiv.sum_comp σ fun i => f (x i)
  have b (f : Space → ℝ) : ∑ i, ∑ j, f ((x ∘ σ) i-(x ∘ σ) j) = ∑ i, ∑ j, f (x i-x j) := Fintype.sum_equiv σ _ _ fun i => Fintype.sum_equiv σ _ _ fun _ => rfl
  simp only [coulomb_eq one_pos, QB, Qf, sum_erase_eq_sub (mem_univ _), sub_self, sum_sub_distrib, b, a (pot 1 n), a fun r => ∫ y in Sq n, 1*Lk 1 (r-lat y)]
lemma UOK.cz (H : UOK A B) (a b : Fin 2) : cz 0 a b = if a = b then 1-eps a else 0 := by simp [WC.cz, xt, mem_box, H.d a a.2 b b.2, Fin.ext_iff]
lemma pair_HI (H : UOK A B) {a} (a0 : 0 < a) {N} {p : Fin N → ZZ} (hp : p.Injective) {i j} (h : j ≠ i) :
    HI (gm (CM p)) (fun v => Kk a (lat (zr (p i))+WL (Sm (fun a => ![A,B] a.2) v) i-(lat (zr (p j))+WL (Sm (fun a => ![A,B] a.2) v) j))) (TZ A B a (p i-p j)) := by
  have z : p i-p j ≠ 0 := sub_ne_zero.2 (hp.ne h.symm)
  have pd := (CM_ok hp H.e).1
  --> pd : (CM p).PosDef
  have m := gm_sub pd.posSemidef ![(i,0),(i,1),(j,0),(j,1)]
  --> m : MeasurePreserving (fun v k => v (![(i, 0), (i, 1), (j, 0), (j, 1)] k)) (gm (CM p)) (gm ((CM p).submatrix ![(i, 0), (i, 1), (j, 0), (j, 1)] ![(i, 0), (i, 1), (j, 0), (j, 1)]))
  have e0 (i a b) : CM p (i,a) (i,b) = if a = b then 1 else 0 := by by_cases h : a = b <;> simp [CM, H.cz, h]
  have e1 (a b) : CM p (i,a) (j,b) = cz (p i-p j) a b := by simp [CM, h.symm]
  have e2 (a b) : CM p (j,b) (i,a) = cz (p i-p j) a b := (pd.1.apply (i,a) (j,b)).trans (e1 a b)
  rw [show (CM p).submatrix _ _ = C4 (cz (p i-p j)) by ext a b; fin_cases a <;> fin_cases b <;> simp [C4, e0, e1, e2]] at m
  --> m : MeasurePreserving (fun v k => v (![(i, 0), (i, 1), (j, 0), (j, 1)] k)) (gm (CM p)) (gm (C4 (cz (p i - p j))))
  refine (HI.mp ⟨(pair_le H a0 _).1 z, rfl⟩ m).cg (fun v => ?_) (if_neg z).symm
  --> v : Fin N × Fin 2 → ℝ
  --> ⊢ Kk a (DV A B (lat (zr (p i - p j))) fun k => v (![(i, 0), (i, 1), (j, 0), (j, 1)] k)) = …
  congr 1; ext a; /-> a0 : 0 < a✝;  a : Fin 2  ⊢ ….ofLp a = ….ofLp a -/ fin_cases a <;> simp [DV, DU, Sm, WL_ap, zr_sub, wd, ww] <;> ring
theorem upper (H : UOK A B) {E} (hE : ke+pe < E) : ¬Claim E := by
  obtain ⟨a, a0, -, ha⟩ := small (f := fun a => max (a-alpha) (ke+pe-E+a*(3+4/√π*CC+(2*NC+1)^2/√π))) (c := 0) (by fun_prop) (by simp [hE, H.c.2.2.1])
  --> a : ℝ;  a0 : 0 < a
  --> ha : max (a - alpha) (ke + pe - E + a * (3 + 4 / √π * CC + (2 * ↑NC + 1) ^ 2 / √π)) < 0
  obtain ⟨a1, ha⟩ := max_lt_iff.1 ha
  --> a1 : a - alpha < 0;  ha : ke + pe - E + a * (3 + 4 / √π * CC + (2 * ↑NC + 1) ^ 2 / √π) < 0
  have a1 := (sub_neg.1 a1).le
  --> a1 : a ≤ alpha
  intro C
  --> C : Claim E  ⊢ False
  obtain ⟨m, hm⟩ := eventually_atTop.1 (Eventually.and C ((sum_le H a0 a1 a0).and ((coulomb_le a0 (a1.trans H.c.2.2.2.1) a0).and (eventually_gt_atTop 0))))
  --> m : ℕ
  obtain ⟨p, S, sp⟩ := ex_sites m
  --> p : Fin ((m * 2) ^ 2) → ZZ;  S : Sites (m * 2) p
  --> sp : ∀ (i : Fin ((m * 2) ^ 2)), ↑i < (m * 2) ^ 2 / 2 ↔ (p i).2 % 2 = 0
  obtain ⟨C, h1, h2, n0⟩ := hm (m*2) (by omega)
  --> C : ∀ (ψ : (Fin ((m * 2) ^ 2) → Space) → ℝ), IsState ((m * 2) ^ 2) ((m * 2) ^ 2 / 2) ψ → ↑(m * 2) ^ 2 * E ≤ energy (coulomb (m * 2)) ψ
  --> h1 : ∀ (p : Fin ((m * 2) ^ 2) → ZZ), Sites (m * 2) p → ∑ i, ∑ j, TZ A B a (p i - p j) ≤ ↑(m * 2) ^ 2 * (2 * pe + k0 a + (2 * ↑NC + 1) ^ 2 * (a * (2 / √π)) + a)
  --> h2 : ∀ (p : Fin ((m * 2) ^ 2) → ZZ), Sites (m * 2) p → ∀ u ∈ Bx (Fin ((m * 2) ^ 2) × Fin 2), ∀ (x : XX ((m * 2) ^ 2)), x = (fun i => lat (zr (p i))) + WL u → coulomb (m * 2) x ≤ 1 / 2 * ∑ i, ∑ j ∈ univ.erase i, Kk a (x i - x j) + ↑(m * 2) ^ 2 * (2 * a - k0 a / 2 + a * (4 / √π * CC))
  --> n0 : 0 < m * 2
  clear hm; revert p C h1 h2 n0; generalize m*2 = n; intro p S sp C h1 h2 n0
  --> n : ℕ;  p : Fin (n ^ 2) → ZZ;  S : Sites n p
  --> sp : ∀ (i : Fin (n ^ 2)), ↑i < n ^ 2 / 2 ↔ (p i).2 % 2 = 0
  --> C : ∀ (ψ : (Fin (n ^ 2) → Space) → ℝ), IsState (n ^ 2) (n ^ 2 / 2) ψ → ↑n ^ 2 * E ≤ energy (coulomb n) ψ
  --> h1 : ∀ (p : Fin (n ^ 2) → ZZ), Sites n p → ∑ i, ∑ j, TZ A B a (p i - p j) ≤ ↑n ^ 2 * …
  --> h2 : ∀ (p : Fin (n ^ 2) → ZZ), Sites n p → ∀ u ∈ Bx (Fin (n ^ 2) × Fin 2), ∀ (x : XX (n ^ 2)), … → coulomb n x ≤ … + ↑n ^ 2 * …
  --> n0 : 0 < n
  obtain ⟨pd, hq⟩ := CM_ok S.inj H.e
  --> pd : (CM p).PosDef;  hq : ∀ (a : Fin (n ^ 2) × Fin 2), (CM p)⁻¹ a a ≤ qq ↑a.2
  let P : XX (n^2) := fun i => lat (zr (p i))
  let V (x : XX (n^2)) := 1/2*∑ i, ∑ j ∈ univ.erase i, Kk a (x i-x j)+n^2*(2*a-k0 a/2+a*(4/√π*CC)-E)
  obtain ⟨f, f1, f2, f3⟩ := trial (fun a => ![A,B] a.2) pd (K := fun a => kB a.2+(qq a.2-1)*kA a.2) (m := fun a => 1/(2*ww a.2^2))
    (fun a => by simp [CM, H.cz]) hq (fun (_,a) => kin (by fin_cases a; exacts [H.x, H.y]) (H.q a a.2)) (fun _ => by positivity) (fun u => V (P+WL u))
    (((HI.sum univ fun i _ => HI.sum (univ.erase i) fun j h => pair_HI H a0 S.inj (ne_of_mem_erase h)).mul (1/2)).add (.const (n^2*(2*a-k0 a/2+a*(4/√π*CC)-E)))) (by
      --> ⊢ ∑ a, 1 / (2 * ww ↑a.2 ^ 2) * ((kB ↑a.2 + (qq ↑a.2 - 1) * kA ↑a.2) / 2 ^ 2) + (1 / 2 * ∑ i, ∑ i_1 ∈ univ.erase i, TZ A B a (p i - p i_1) + ↑n ^ 2 * (2 * a - k0 a / 2 + a * (4 / √π * CC) - E)) < 0
      have e : ∑ a : Fin 2, 1/(2*ww a^2)*((kB a+(qq a-1)*kA a)/2^2) = ke := by rw [ke, sum_range]; /-> ⊢ … = ∑ i, 1 / (2 * wd ↑i ^ 2) * ((kB ↑i + (qq ↑i - 1) * kA ↑i) / 2 ^ 2) -/ rfl
      have z : TZ A B a 0 = 0 := if_pos rfl
      simp only [Fintype.sum_prod_type, e, sum_erase_eq_sub (mem_univ _), sub_self, z, sub_zero, sum_const, card_univ, Fintype.card_fin, nsmul_eq_mul, Nat.cast_pow]
      --> ⊢ ↑n ^ 2 * ke + (1 / 2 * ∑ x, ∑ i, TZ A B a (p x - p i) + …) < 0
      linear_combination h1 p S/2+(n:ℝ)^2*ha+(n:ℝ)^2/2*a0)
  --> f : SF (Fin (n ^ 2) × Fin 2 → ℝ);  f1 : CS f;  f2 : tsupport ⇑f ⊆ Bx (Fin (n ^ 2) × Fin 2)
  --> f3 : (∑ a, 1 / (2 * ww ↑a.2 ^ 2) * ∫ (u : Fin (n ^ 2) × Fin 2 → ℝ), ((dd (Pi.single a 1)) f) u ^ 2) + ∫ (u : Fin (n ^ 2) × Fin 2 → ℝ), V (P + WL u) * f u ^ 2 < 0
  obtain ⟨g, g1, g2, g3⟩ := to_x P V f1 f2 f3
  --> g : SF (XX (n ^ 2));  g1 : CS g;  g2 : ∀ x ∈ tsupport ⇑g, ∃ u ∈ Bx (Fin (n ^ 2) × Fin 2), x = P + WL u
  --> g3 : energy V ⇑g < 0
  obtain ⟨ψ, s, l⟩ := antisym (up := n^2/2) (V := coulomb n) (E := n^2*E) g1 (fun g h => coulomb_int n g.cont h) (coulomb_perm n) (by
    --> ⊢ energy (fun x => coulomb n x - ↑n ^ 2 * E) ⇑g < 0
    have c : HasCompactSupport fun x => g x^2 := HasCompactSupport.comp_left (g := (·^2)) g1 (by simp)
    have k : Continuous fun x => g x^2 := by fun_prop
    have i := k.integrable_of_hasCompactSupport (μ := volume) c
    --> i : Integrable (fun x => g x ^ 2) volume
    refine lt_of_le_of_lt (add_le_add le_rfl (integral_mono ?_ ?_ fun x => ?_)) g3
    --> ⊢ Integrable (fun x => (fun x => coulomb n x - ↑n ^ 2 * E) x * g x ^ 2) volume
    · simp only [sub_mul]; /-> ⊢ Integrable (fun x => coulomb n x * g x ^ 2 - ↑n ^ 2 * E * g x ^ 2) volume -/ exact (coulomb_int n k c).sub (i.const_mul _)
    --> ⊢ Integrable (fun x => V x * g x ^ 2) volume
    · simp only [V, add_mul (1/2*_:ℝ), mul_assoc (1/2:ℝ), sum_mul]
      --> ⊢ Integrable (fun x => 1 / 2 * ∑ x_1, ∑ i ∈ univ.erase x_1, Kk a (x x_1 - x i) * g x ^ 2 + ↑n ^ 2 * (2 * a - k0 a / 2 + a * (4 / √π * CC) - E) * g x ^ 2) volume
      exact .add (.const_mul (integrable_finset_sum _ fun i _ => integrable_finset_sum _ fun j h => pair_int (ne_of_mem_erase h) (Kk_int a0).1 k c) _) (i.const_mul _)
    --> x : Fin (n ^ 2) → Space  ⊢ (fun x => coulomb n x - ↑n ^ 2 * E) x * g x ^ 2 ≤ V x * g x ^ 2
    by_cases z : g x = 0
    --> z : g x = 0
    · simp [z]
    --> z : ¬g x = 0
    obtain ⟨u, hu, e⟩ := g2 x (subset_tsupport _ z)
    --> u : Fin (n ^ 2) × Fin 2 → ℝ;  hu : u ∈ Bx (Fin (n ^ 2) × Fin 2);  e : x = P + WL u
    exact mul_le_mul_of_nonneg_right (by simp only [V]; linear_combination h2 p S u hu x e) (sq_nonneg _)) (fun σ hσ x a b => by
    --> a0 : 0 < a✝
    --> ha✝ : max (a✝ - alpha) (ke + pe - E + a✝ * (3 + 4 / √π * CC + (2 * ↑NC + 1) ^ 2 / √π)) < 0
    --> a1✝ : a✝ - alpha < 0;  ha : ke + pe - E + a✝ * (3 + 4 / √π * CC + (2 * ↑NC + 1) ^ 2 / √π) < 0
    --> a1 : a✝ ≤ alpha
    --> h1 : ∀ (p : Fin (n ^ 2) → ZZ), Sites n p → ∑ i, ∑ j, TZ A B a✝ (p i - p j) ≤ ↑n ^ 2 * (2 * pe + k0 a✝ + (2 * ↑NC + 1) ^ 2 * (a✝ * (2 / √π)) + a✝)
    --> h2 : ∀ (p : Fin (n ^ 2) → ZZ), Sites n p → ∀ u ∈ Bx (Fin (n ^ 2) × Fin 2), ∀ (x : XX (n ^ 2)), … → coulomb n x ≤ 1 / 2 * ∑ i, ∑ j ∈ univ.erase i, Kk a✝ (x i - x j) + ↑n ^ 2 * (2 * a✝ - k0 a✝ / 2 + a✝ * (4 / √π * CC))
    --> σ : Equiv.Perm (Fin (n ^ 2));  hσ : ∀ (i : Fin (n ^ 2)), ↑(σ i) < n ^ 2 / 2 ↔ ↑i < n ^ 2 / 2
    --> x : XX (n ^ 2);  a : x ∈ tsupport ⇑g;  b : x ∘ ⇑σ ∈ tsupport ⇑g  ⊢ σ = 1
    obtain ⟨u, hu, rfl⟩ := g2 _ a
    --> u : Fin (n ^ 2) × Fin 2 → ℝ;  hu : u ∈ Bx (Fin (n ^ 2) × Fin 2);  a : P + WL u ∈ tsupport ⇑g
    --> b : (P + WL u) ∘ ⇑σ ∈ tsupport ⇑g
    obtain ⟨w, hw, e⟩ := g2 _ b
    --> w : Fin (n ^ 2) × Fin 2 → ℝ;  hw : w ∈ Bx (Fin (n ^ 2) × Fin 2);  e : (P + WL u) ∘ ⇑σ = P + WL w
    refine Equiv.ext fun i => S.inj (?_ : p (σ i) = p i)
    --> i : Fin (n ^ 2)  ⊢ p (σ i) = p i
    have e0 := congrArg (· i 0) e; have e1 := congrArg (· i 1) e
    --> e0 : (((P + WL u) ∘ ⇑σ) i).ofLp 0 = ((P + WL w) i).ofLp 0
    --> e1 : (((P + WL u) ∘ ⇑σ) i).ofLp 1 = ((P + WL w) i).ofLp 1
    simp [P, WL_ap, lat0, lat1, zr, ww, ← mul_add] at e0 e1
    --> e0 : 76.18 * ↑(p (σ i)).1 + 38.09 * ↑(p (σ i)).2 + 38.09 * u (σ i, 0) = 76.18 * ↑(p i).1 + 38.09 * ↑(p i).2 + 38.09 * w (i, 0)
    --> e1 : ↑(p (σ i)).2 + u (σ i, 1) = ↑(p i).2 + w (i, 1) ∨ 38.09 = 0
    have e1 := e1.resolve_right (by norm_num)
    --> e1 : ↑(p (σ i)).2 + u (σ i, 1) = ↑(p i).2 + w (i, 1)
    have s := hσ i
    --> s : ↑(σ i) < n ^ 2 / 2 ↔ ↑i < n ^ 2 / 2
    rw [sp, sp] at s
    --> s : (p (σ i)).2 % 2 = 0 ↔ (p i).2 % 2 = 0
    have : (p (σ i)).2 < (p i).2+2 ∧ (p i).2 < (p (σ i)).2+2 := by
      rify; /-> ⊢ ↑(p (σ i)).2 < ↑(p i).2 + 2 ∧ ↑(p i).2 < ↑(p (σ i)).2 + 2 -/ constructor <;> linarith only [e1, abs_lt.1 (hu (σ i,1)), abs_lt.1 (hw (i,1))]
    have y : (p (σ i)).2 = (p i).2 := by omega
    rw [y] at e0
    --> e0 : 76.18 * ↑(p (σ i)).1 + 38.09 * ↑(p i).2 + 38.09 * u (σ i, 0) = …
    have : (p (σ i)).1 < (p i).1+1 ∧ (p i).1 < (p (σ i)).1+1 := by
      rify; /-> ⊢ ↑(p (σ i)).1 < ↑(p i).1 + 1 ∧ ↑(p i).1 < ↑(p (σ i)).1 + 1 -/ constructor <;> linarith only [e0, abs_lt.1 (hu (σ i,0)), abs_lt.1 (hw (i,0))]
    exact Prod.ext (by omega) y)
  --> ψ : (Fin (n ^ 2) → Space) → ℝ;  s : IsState (n ^ 2) (n ^ 2 / 2) ψ
  --> l : energy (coulomb n) ψ < ↑n ^ 2 * E
  exact (C ψ s).not_gt l
theorem upper_main (H : Facts) {E} (hE : ke+pe < E) : ¬Claim E := by
  obtain ⟨-, -, -, -, -, -, -, -, -, -, -, -, -, c, h, e, d, f, q, -⟩ := H
  --> c : 1000000 ≤ NU ∧ 0 < NL ∧ 1 ≤ NM ∧ 0 < alpha ∧ alpha ≤ 75e-4 ∧ 0 < core
  --> h : ∀ a < 2, 1 ≤ tl a ∧ (∀ j < NE, 0 ≤ tc a j) ∧ tl a + ∑ j ∈ range NE, tc a j * (↑(2 * te j + 3) * ↑(2 * te j + 2)) ≤ 100000 ∧ 0 < ec a ∧ rexp (ec a) ≤ 1000000000 * eA a ∧ 0 < eps a ∧ ∀ l < 2, NG l a * NH l a = NU
  --> e : ∀ a < 2, ∀ b < NU, b = 0 ∨ NU ≤ b + 1 ∨ rexp (ec a * uhi b ^ 2) * tt1 a (uhi b) ≤ eA a * rexp (3 / 8 * tt0 a (ulo b) ^ 2)
  --> d : ∀ a < 2, ∀ b < 2, cv NC NC a b = if a = b then 1 - eps a else 0
  --> f : ∀ i < 2 * NC + 1, ∀ j < 2 * NC + 1, i = NC ∧ j = NC ∨ frob i j ≤ 1 / 9 ∧ lev i j < 2
  --> q : ∀ a < 2, 1 ≤ qq a
  have k (a) (ha : a < 2) : ∃ A, AX a A := by
    obtain ⟨h1, h2, h3, h4, h5, -, h6⟩ := h a ha
    --> h1 : 1 ≤ tl a;  h2 : ∀ j < NE, 0 ≤ tc a j
    --> h3 : tl a + ∑ j ∈ range NE, tc a j * (↑(2 * te j + 3) * ↑(2 * te j + 2)) ≤ 100000;  h4 : 0 < ec a
    --> h5 : rexp (ec a) ≤ 1000000000 * eA a;  h6 : ∀ l < 2, NG l a * NH l a = NU
    have : AOK a := ⟨c.1, h1, by simpa using h2, h3, h4, h5, h6, e a ha⟩
    exact (ex_ax this).imp fun _ h => ⟨this, h⟩
  obtain ⟨A, hA⟩ := k 0 (by simp)
  --> A : Ax;  hA : AX 0 A
  obtain ⟨B, hB⟩ := k 1 (by simp)
  --> B : Ax;  hB : AX 1 B
  exact upper ⟨hA, hB, c.2, fun a => (h a a.2).2.2.2.2.2.1, d, f, q⟩ hE
end WC
end

theorem main : Facts → Claim (-0.025375289) ∧ ¬Claim (-0.024195670) := by
  intro H
  --> H : Facts
  have ⟨_, _, _, _, _, _, _, _, _, _, _, lo, _, _, _, _, _, _, _, up, _⟩ := H
  --> left✝¹⁷ : 0 < Numerics.NT ∧ 2 < Numerics.NB ∧ 5 ≤ Numerics.NO ∧ 0 < Numerics.NJ ∧ 0 < Numerics.NF ∧ 0 < Numerics.gk 0
  --> left✝¹⁶ : ∀ j < Numerics.NB, 0 < Numerics.ex 0 j ∧ 0 < Numerics.ex 1 j
  --> left✝¹⁵ : ∀ sp < 2, Numerics.gs sp 0 = 0 ∧ 0 < Numerics.gs sp Numerics.NI ∧ ∀ i < Numerics.NI, 0 < Numerics.gd sp i ∧ 0 ≤ Numerics.gs sp i
  --> left✝¹⁴ : (∀ j < Numerics.NB, Numerics.co 0 0 j = 0) ∧ ∀ j < Numerics.NK, Numerics.gk j < Numerics.gk (j + 1)
  --> left✝¹³ : ∀ t < Numerics.NT, 0 < Numerics.hc t ∧ 0 ≤ Numerics.tot t ∧ 0 ≤ Numerics.th t
  --> left✝¹² : ∀ t < Numerics.NT, Numerics.bad t 0 0 1 = 0 ∧ 0 ≤ Numerics.cq t 0 1 ∧ (∀ u < 8, Numerics.bad t (u + 1) 0 1 = 0 ∧ Numerics.cp t (u + 1) 1 = 0 ∧ Numerics.cq t (u + 1) 1 = 0) ∧ ∑ u ∈ range 4, Numerics.tb t (2 * u + 1) 0 1 * Numerics.tb t (2 * u + 2) 0 1 ≤ Numerics.lead t 0 0 1
  --> left✝¹¹ : ∀ t < Numerics.NT, ∀ u < 5, Numerics.bad t (u + 9) 1 0 = 0 ∧ 0 ≤ Numerics.cq t (u + 9) 0 ∧ 0 ≤ Numerics.lead t (u + 9) 1 0
  --> left✝¹⁰ : Numerics.bad 0 14 0 2 = 0 ∧ 0 ≤ Numerics.cq 0 14 2 ∧ 0 ≤ Numerics.lead 0 14 0 2
  --> left✝⁹ : ∀ i < Numerics.NI, ∀ j < Numerics.NF, (∑ k ∈ range (Numerics.NO + 2), |Numerics.fy i k| * if k < Numerics.NO + 1 then ↑k / ↑Numerics.NF else 1) ≤ ∑ k ∈ range (Numerics.NO + 1), Numerics.fy i k * (↑j / ↑Numerics.NF) ^ k
  --> left✝⁸ : ∀ t < Numerics.NT, ∀ i < Numerics.NI, ↑Numerics.NJ * 1000000000000 - 10 ^ 60 < Numerics.gi t i
  --> left✝⁷ : Numerics.mu Numerics.NT ≤ Numerics.dens * (2 * √π / Numerics.gk 0)
  --> lo : -25375289e-9 < Numerics.en Numerics.NT - Numerics.dens * (2 * √π / Numerics.gk 0) / 2 - Numerics.gk 0 / √π
  --> left✝⁶ : ∀ t < Numerics.NT, ∀ i < Numerics.NI, 0 ≤ Numerics.res t i
  --> left✝⁵ : 1000000 ≤ Numerics.NU ∧ 0 < Numerics.NL ∧ 1 ≤ Numerics.NM ∧ 0 < Numerics.alpha ∧ Numerics.alpha ≤ 75e-4 ∧ 0 < Numerics.core
  --> left✝⁴ : ∀ a < 2, 1 ≤ Numerics.tl a ∧ (∀ j < Numerics.NE, 0 ≤ Numerics.tc a j) ∧ Numerics.tl a + ∑ j ∈ range Numerics.NE, Numerics.tc a j * (↑(2 * Numerics.te j + 3) * ↑(2 * Numerics.te j + 2)) ≤ 100000 ∧ 0 < Numerics.ec a ∧ rexp (Numerics.ec a) ≤ 1000000000 * Numerics.eA a ∧ 0 < Numerics.eps a ∧ ∀ l < 2, Numerics.NG l a * Numerics.NH l a = Numerics.NU
  --> left✝³ : ∀ a < 2, ∀ b < Numerics.NU, b = 0 ∨ Numerics.NU ≤ b + 1 ∨ rexp (Numerics.ec a * Numerics.uhi b ^ 2) * Numerics.tt1 a (Numerics.uhi b) ≤ Numerics.eA a * rexp (3 / 8 * Numerics.tt0 a (Numerics.ulo b) ^ 2)
  --> left✝² : ∀ a < 2, ∀ b < 2, Numerics.cv Numerics.NC Numerics.NC a b = if a = b then 1 - Numerics.eps a else 0
  --> left✝¹ : ∀ i < 2 * Numerics.NC + 1, ∀ j < 2 * Numerics.NC + 1, i = Numerics.NC ∧ j = Numerics.NC ∨ Numerics.frob i j ≤ 1 / 9 ∧ Numerics.lev i j < 2
  --> left✝ : ∀ a < 2, 1 ≤ Numerics.qq a;  up : Numerics.ke + Numerics.pe < -24195670e-9;  right✝ : True
  exact ⟨WC.lower_main H lo, WC.upper_main H up⟩
```
